# Two isomers of CH₂BeN: bounds proved in Lean

## Problem

I want rigorous lower and upper bounds on the ground-state energy of CH₂BeN at a geometry A minus that at a geometry B, in hartree. A is the radical CH₂BeN (SMILES [Be]=[C]N). B is the radical CH₂BeN (SMILES [BeH][N]=[CH]). The Hamiltonian is the nonrelativistic Coulomb one, with fixed point nuclei, and each energy includes their repulsion. The Lean file below gives their positions in bohr. Each energy is the infimum over states of every spin.

## Result

The exact value is between -2.72498 and 2.73951.

## The claim in Lean 4

```lean
import Mathlib

open MeasureTheory

abbrev Space := EuclideanSpace ℝ (Fin 3)

/-- `N` quantum particles: their masses, their potential energy, and a condition on their wave function. -/
structure Particles (N : ℕ) where
  mass : Fin N → ℝ
  potential : (Fin N → Space) → ℝ
  Allowed : ((Fin N → Space) → ℝ) → Prop

def Particles.IsState {N : ℕ} (S : Particles N) (ψ : (Fin N → Space) → ℝ) : Prop :=
  ContDiff ℝ (⊤ : ℕ∞) ψ ∧ HasCompactSupport ψ ∧ S.Allowed ψ ∧ ∫ x, ψ x ^ 2 = 1

noncomputable def kinetic {N : ℕ} (mass : Fin N → ℝ) (ψ : (Fin N → Space) → ℝ)
    (x : Fin N → Space) : ℝ :=
  ∑ i, ∑ k, fderiv ℝ ψ x (Pi.single i (EuclideanSpace.single k 1)) ^ 2 / (2 * mass i)

noncomputable def Particles.energy {N : ℕ} (S : Particles N) (ψ : (Fin N → Space) → ℝ) : ℝ :=
  ∫ x, (kinetic S.mass ψ x + S.potential x * ψ x ^ 2)

noncomputable def Particles.groundEnergy {N : ℕ} (S : Particles N) : ℝ :=
  sInf (S.energy '' {ψ | S.IsState ψ})

/-- The Pauli principle for electrons, of which the first `up` have spin up and the rest spin down. -/
def Pauli {N : ℕ} (up : ℕ) (ψ : (Fin N → Space) → ℝ) : Prop :=
  ∀ i j : Fin N, i ≠ j → (i.val < up ↔ j.val < up) → ∀ x, ψ (x ∘ Equiv.swap i j) = -ψ x

/-- The Coulomb energy of electrons at `x`, among nuclei given as (charge, position). -/
noncomputable def coulomb {N : ℕ} (nuclei : List (ℝ × Space)) (x : Fin N → Space) : ℝ :=
  ∑ i, ((∑ j ∈ Finset.Iio i, 1 / ‖x i - x j‖) - (nuclei.map fun n => n.1 / ‖x i - n.2‖).sum)

/-- The Coulomb repulsion of the nuclei, with each pair counted once. -/
noncomputable def nuclearRepulsion : List (ℝ × Space) → ℝ
  | [] => 0
  | n :: rest => (rest.map fun m => n.1 * m.1 / ‖n.2 - m.2‖).sum + nuclearRepulsion rest

/-- `N` electrons, `up` of them with spin up, among fixed nuclei. -/
noncomputable def molecule (N up : ℕ) (nuclei : List (ℝ × Space)) : Particles N where
  mass _ := 1
  potential x := coulomb nuclei x + nuclearRepulsion nuclei
  Allowed := Pauli up

/-- The same particles, with a further condition on their wave function. -/
def Particles.restrict {N : ℕ} (S : Particles N) (P : ((Fin N → Space) → ℝ) → Prop) : Particles N :=
  { S with Allowed := fun ψ => S.Allowed ψ ∧ P ψ }

/-- The same particles, with `V` added to their potential energy. -/
def Particles.perturb {N : ℕ} (S : Particles N) (V : (Fin N → Space) → ℝ) : Particles N :=
  { S with potential := fun x => S.potential x + V x }

/-- The energy levels, by the min-max principle. They are counted from 0, with multiplicity. -/
noncomputable def Particles.level {N : ℕ} (S : Particles N) (k : ℕ) : ℝ :=
  sInf {E | ∃ ψ : Fin (k + 1) → (Fin N → Space) → ℝ, ∀ c : Fin (k + 1) → ℝ, ∑ a, c a ^ 2 = 1 →
    S.IsState (∑ a, c a • ψ a) ∧ S.energy (∑ a, c a • ψ a) ≤ E}

noncomputable def mean {N : ℕ} (f ψ : (Fin N → Space) → ℝ) : ℝ :=
  ∫ x, f x * ψ x ^ 2

/-- The value of `A` in the ground state, or its least value if there are several: the lower limit of
`A ψ` as the energy of `ψ` tends to the lowest. -/
noncomputable def Particles.groundValue {N : ℕ} (S : Particles N) (A : ((Fin N → Space) → ℝ) → ℝ) : ℝ :=
  sSup {a | ∃ ε > 0, ∀ ψ, S.IsState ψ → S.energy ψ ≤ S.groundEnergy + ε → a ≤ A ψ}

noncomputable def geometryA : List (ℝ × Space) :=
  [(4, !₂[-3.638, -0.015, 0]), (6, !₂[-0.621, 0.024, 0]), (7, !₂[1.789, -0.006, 0]),
   (1, !₂[2.896, 1.6, 0]), (1, !₂[2.855, -1.64, 0])]

noncomputable def geometryB : List (ℝ × Space) :=
  [(4, !₂[-2.889, 0.032, 0]), (7, !₂[-0.037, 0.042, 0]), (6, !₂[2.243, -0.28, 0]),
   (1, !₂[-5.385, 0.062, 0]), (1, !₂[3.741, 1.197, 0])]

noncomputable def quantity : ℝ :=
  (molecule 19 10 geometryA).groundEnergy
    - (molecule 19 10 geometryB).groundEnergy

def Claim (bound : ℝ) : Prop :=
  bound ≤ quantity
```

## Numerical facts

These assertions were checked in ball arithmetic. The proof assumes them, as the proposition `Facts` about exact real numbers, with their definitions in the namespace `Numerics`. A body of `...` stands for an array in the certificate.

```python
# Left out here: 93 repetitive lines, which define qm_gauss_derivative, qm_gauss_coefficient, qm_boys_down, qm_hermite_coulomb, qm_expansion, qm_product, qm_overlap, qm_slopes, qm_triple, qm_oscillator, qm_cell, qm_below_gaussian and more.

gPi0 = pi
def gF(x: Real) -> Real:
    return sqrt(gPi0 / x) / 2 * erf(sqrt(x)) if 0.000000000001 < x else boys(0, x)
def gLA(g: Nat, j: Nat) -> Real: ...
def gX(g: Nat, j: Nat, k: Nat) -> Real: ...
def gN() -> Nat: ...
@table(4, gN())
def gA(g: Nat, j: Nat) -> Real:
    return exp(gLA(g, j))
@table(4, gN(), 2, 3)
def gP(g: Nat, j: Nat, u: Nat, k: Nat) -> Real:
    return -gX(g, j, k) if k == 2 and u == 1 else gX(g, j, k)
def gD(g: Nat, j: Nat, u: Nat, l: Nat, v: Nat) -> Real:
    return (gP(g, j, u, 0) - gP(g, l, v, 0)) ** 2 + (gP(g, j, u, 1) - gP(g, l, v, 1)) ** 2 + (gP(g, j, u, 2) - gP(g, l, v, 2)) ** 2
def gC(g: Nat, j: Nat, u: Nat, l: Nat, v: Nat, k: Nat) -> Real:
    return (gA(g, j) * gP(g, j, u, k) + gA(g, l) * gP(g, l, v, k)) / (gA(g, j) + gA(g, l))
def gK(a: Real, b: Real, d: Real) -> Real:
    return exp(-(a * b / (a + b)) * d)
def gO(a: Real, b: Real, d: Real) -> Real:
    return sqrt(gPi0 / (a + b)) ** 3 * gK(a, b, d)
def nZ(g: Nat, a: Nat) -> Real:
    return real(4) if a == 0 else (real(6) if g == 0 else real(7)) if a == 1 else (real(7) if g == 0 else real(6)) if a == 2 else real(1)
@table(2, 5, 3)
def nX(g: Nat, a: Nat, k: Nat) -> Real:
    return ((real(-3.638) if a == 0 else real(-0.621) if a == 1 else real(1.789) if a == 2 else real(2.896) if a == 3 else real(2.855)) if g == 0 else (real(-2.889) if a == 0 else real(-0.037) if a == 1 else real(2.243) if a == 2 else real(-5.385) if a == 3 else real(3.741))) if k == 0 else ((real(-0.015) if a == 0 else real(0.024) if a == 1 else real(-0.006) if a == 2 else real(1.6) if a == 3 else real(-1.64)) if g == 0 else (real(0.032) if a == 0 else real(0.042) if a == 1 else real(-0.28) if a == 2 else real(0.062) if a == 3 else real(1.197))) if k == 1 else real(0)
def nE(g: Nat) -> Real:
    return sum(sum(nZ(g, a) * nZ(g, b) / sqrt(sum((nX(g, a, k) - nX(g, b, k)) ** 2 for k in range(3))) for b in range(a)) for a in range(5))
def nD(g: Nat, a: Nat, x: Real, y: Real, z2: Real) -> Real:
    return (x - nX(g, a, 0)) ** 2 + (y - nX(g, a, 1)) ** 2 + z2
def sgn(s: Nat) -> Real:
    return real(1) if s % 2 == 0 else -real(1)

def vLa(k: Nat) -> Real: ...
def vLd(k: Nat) -> Real: ...
def vSh(k: Nat) -> Real: ...
def vSc(k: Nat) -> Real: ...
def vWi(k: Nat) -> Real: ...
def vBe() -> Real: ...
def vQ(g: Nat, a: Nat, i: Nat) -> Real: ...
beta = exp(vBe())
@table(7)
def la(k: Nat) -> Real:
    return exp(vLa(k))
@table(7)
def ld(k: Nat) -> Real:
    return exp(vLd(k))
@table(6)
def sh(k: Nat) -> Real:
    return exp(vSh(k))
@table(6)
def sc(k: Nat) -> Real:
    return exp(vSc(k))
def wid(k: Nat) -> Real:
    return exp(vWi(k))
def lK(k: Nat, w: Real) -> Real:
    return ld(k) / sqrt(1 + la(k) * w) ** 3
def lE(k: Nat, w: Real) -> Real:
    return la(k) / (1 + la(k) * w)
def pN0(c: Nat) -> Nat: ...
def pC0(g: Nat, a: Nat, c: Nat, t: Nat) -> Real: ...
def pE0(g: Nat, a: Nat, c: Nat, t: Nat) -> Real: ...
def pY0(g: Nat, a: Nat) -> Real: ...
def pL(g: Nat, a: Nat, c: Nat) -> Nat: ...
def pM0(g: Nat, a: Nat, c: Nat, i: Nat) -> Real: ...
def pN(c: Nat) -> Nat:
    return 22 if c == 3 else 1 if c == 4 else 7 if c == 5 else pN0(c)
@table(2, 5, 6, 48)
def pC(g: Nat, a: Nat, c: Nat, t: Nat) -> Real:
    return (-(vQ(g, a, t // 7) * lK(t % 7, wid(t // 7))) if t < 21 else 0.02) if c == 3 else 1 if c == 4 else ld(t % 7) if c == 5 else pC0(g, a, c, t)
@table(2, 5, 6, 48)
def pE(g: Nat, a: Nat, c: Nat, t: Nat) -> Real:
    return (lE(t % 7, wid(t // 7)) if t < 21 else 0) if c == 3 else 0 if c == 4 else la(t % 7) if c == 5 else pE0(g, a, c, t) ** 2
def pY(g: Nat, a: Nat) -> Real:
    return exp(pY0(g, a))
def pM(g: Nat, a: Nat, c: Nat, i: Nat) -> Real:
    return 0 if i == 0 or i == pL(g, a, c) + 1 else pM0(g, a, c, i)
def pG0(g: Nat, a: Nat, w: Real, c: Nat, d: Nat, r: Real, R: Real, k: Nat) -> Real:
    return sum(qm_cell(8, r, R, k, w * pC(g, a, c, t) * pC(g, a, d, u) if k == 0 else 0, w * pC(g, a, c, t) * pC(g, a, d, u) if k == 0 else 0) if pE(g, a, c, t) + pE(g, a, d, u) == 0 else qm_below_gaussian(w * pC(g, a, c, t) * pC(g, a, d, u), pE(g, a, c, t) + pE(g, a, d, u), 8, r, R, k) for t in range(pN(c)) for u in range(pN(d)))
def pCut(k: Nat, d: Real) -> Real:
    return d if k < 8 else min(0, d)
def pG1(g: Nat, a: Nat, w: Real, c: Nat, d: Nat, r: Real, k: Nat) -> Real:
    @table(pN(c))
    def e(t: Nat) -> Real:
        return w * pC(g, a, c, t) * exp(-pE(g, a, c, t) * r ** 2)
    @table(pN(d))
    def f(u: Nat) -> Real:
        return pC(g, a, d, u) * exp(-pE(g, a, d, u) * r ** 2)
    return sum(pCut(k, e(t) * f(u) * (-(pE(g, a, c, t) + pE(g, a, d, u))) ** k) for t in range(pN(c)) for u in range(pN(d)))
def pG(g: Nat, a: Nat, w: Real, c: Nat, d: Nat, r: Real, R: Real, k: Nat) -> Real:
    return pG1(g, a, w, c, d, r, k) * (R ** 2 - r ** 2) ** k / factorial(k) if r < R else pG0(g, a, w, c, d, r, R, k)
def pR(j: Nat, r: Real, R: Real, k: Nat) -> Real:
    X = r ** 2 + beta * r ** 4 + sh(j)
    return -(sc(j) / X) if k == 0 else sc(j) / X - sc(j) / (X + (1 + 2 * beta * r ** 2) * (R ** 2 - r ** 2)) if k == 1 and r < R else 0
def pP(g: Nat, a: Nat, c: Nat, r: Real, R: Real, k: Nat) -> Real:
    return (pG(g, a, nZ(g, a), 0, 4, r, R, k) + pG(g, a, 1, 3, 4, r, R, k) if c == 0 else
        pG(g, a, nZ(g, a), 0, 1, r, R, k) + pG(g, a, 1, 3, 1, r, R, k) if c == 1 else
        qm_below_poles(0, 1, 8, r, R, k) + pG(g, a, -real(1), 0, 4, r, R, k) if c == 2 else
        qm_below_poles(pY(g, a), -nZ(g, a), 8, r, R, k) + pG(g, a, 1, 2, 4, r, R, k) + pG(g, a, -real(1), 3, 4, r, R, k) if c == 3 else
        qm_below_poles(0, 1, 8, r, R, k) + pG(g, a, -real(1), 5, 4, r, R, k) + sum(pR(j, r, R, k) for j in range(6)))
def pB(c: Nat) -> Real:
    return 0.001 if c == 0 else 1 if c == 1 else -0.00000001 if c == 4 else 0
assert all(pB(c) <= pP(g, a, c, pM(g, a, c, i), pM(g, a, c, i + 1), 0) + sum(min(0, pP(g, a, c, pM(g, a, c, i), pM(g, a, c, i + 1), k + 1)) for k in range(8)) for g in range(2) for a in range(5) for c in range(5) for i in range(pL(g, a, c) + 1))
def nS(s: Nat) -> Nat: ...
def cN0() -> Nat: ...
def cW0(g: Nat, j: Nat) -> Real: ...
def cPar(g: Nat, i: Nat) -> Real: ...
def cTh0(g: Nat, c: Nat, j: Nat) -> Real: ...
def cBit(g: Nat, c: Nat, i: Nat) -> Nat: ...
def cBits() -> Nat: ...
cN = cN0()
cT = 2 * cN + 5 * pN(2)
def cKap(g: Nat) -> Real:
    return exp(cPar(g, 2))
@table(2, cT)
def cA(g: Nat, j: Nat) -> Real:
    return gA(g, nS(0) + j // 2) if j < 2 * cN else pE(g, (j - 2 * cN) // pN(2), 2, (j - 2 * cN) % pN(2))
@table(2, cT, 3)
def cX(g: Nat, j: Nat, k: Nat) -> Real:
    return gP(g, nS(0) + j // 2, j % 2, k) if j < 2 * cN else nX(g, (j - 2 * cN) // pN(2), k)
@table(2, 2, cT)
def cW(g: Nat, c: Nat, j: Nat) -> Real:
    return exp(cW0(g, j // 2)) * (1 if c == 0 else -cA(g, j)) if j < 2 * cN else 0 if c == 0 else cKap(g) * pC(g, (j - 2 * cN) // pN(2), 2, (j - 2 * cN) % pN(2))
@table(2, 2, cT)
def cFar(g: Nat, c: Nat, j: Nat) -> Real:
    return max(cW(g, c, j), 0) * exp(-cA(g, j) * (cTh0(g, c, j) / 2))
@table(2, 2, cBits())
def cKid(g: Nat, c: Nat, i: Nat) -> Nat:
    return 6912 if i == 0 else cKid(g, c, i - 1) + 2 * cBit(g, c, i - 1)
def cOne(w: Real, e: Real, a: Real, U: Real, r2: Real) -> Real:
    return e * (exp(U) - U) if 0 < w else e * (1 - a * r2)
def cBound(g: Nat, c: Nat, x: Real, y: Real, z: Real, hx: Real, hy: Real, hz: Real) -> Real:
    r2 = hx ** 2 + hy ** 2 + hz ** 2
    r4 = 2 * r2
    def far(j: Nat) -> Nat:
        u = x - cX(g, j, 0)
        d = u * u - r4
        return 1 if cTh0(g, c, j) < d or cTh0(g, c, j) < d + (y - cX(g, j, 1)) ** 2 + (z - cX(g, j, 2)) ** 2 else 0
    @table(cT)
    def f(j: Nat) -> Nat:
        return far(j)
    @table(cT)
    def e(j: Nat) -> Real:
        return 0 if f(j) == 1 else cW(g, c, j) * exp(-cA(g, j) * ((x - cX(g, j, 0)) ** 2 + (y - cX(g, j, 1)) ** 2 + (z - cX(g, j, 2)) ** 2))
    def gr(k: Nat, t: Real) -> Real:
        return sum(0 if f(j) == 1 else e(j) * cA(g, j) * (t - cX(g, j, k)) for j in range(cT))
    return sum(cFar(g, c, j) if f(j) == 1 else cOne(cW(g, c, j), e(j), cA(g, j), 2 * cA(g, j) * (abs(x - cX(g, j, 0)) * hx + abs(y - cX(g, j, 1)) * hy + abs(z - cX(g, j, 2)) * hz), r2) for j in range(cT)) + 2 * (abs(gr(0, x)) * hx + abs(gr(1, y)) * hy + abs(gr(2, z)) * hz)
def cCover(d: Nat, g: Nat, c: Nat, i: Nat, x: Real, y: Real, z: Real, hx: Real, hy: Real, hz: Real) -> Nat:
    return 1 if d == 0 else (0 if cBound(g, c, x, y, z, hx, hy, hz) < cPar(g, c) else 1) if cBit(g, c, i) == 0 else (
        cCover(d - 1, g, c, cKid(g, c, i), x - hx / 2, y, z, hx / 2, hy, hz) + cCover(d - 1, g, c, cKid(g, c, i) + 1, x + hx / 2, y, z, hx / 2, hy, hz) if d % 3 == 0 else
        cCover(d - 1, g, c, cKid(g, c, i), x, y - hy / 2, z, hx, hy / 2, hz) + cCover(d - 1, g, c, cKid(g, c, i) + 1, x, y + hy / 2, z, hx, hy / 2, hz) if d % 3 == 2 else
        cCover(d - 1, g, c, cKid(g, c, i), x, y, z - hz / 2, hx, hy, hz / 2) + cCover(d - 1, g, c, cKid(g, c, i) + 1, x, y, z + hz / 2, hx, hy, hz / 2))
def cTop(g: Nat, c: Nat, i: Nat) -> Nat:
    return cCover(75, g, c, i, real(i % 24) - 11.5, real(i // 24 % 24) - 11.5, real(i // 576) + 0.5, 0.5, 0.5, 0.5)
assert all(cTop(i % 2, i // 2 % 2, i // 4) == 0 for i in range(27648))
assert all(abs(cX(g, j, k)) < 12 for g in range(2) for j in range(cT) for k in range(3))
assert all(sum(max(cW(g, c, j), 0) * exp(-cA(g, j) * (12 - abs(cX(g, j, k))) ** 2) for j in range(cT)) < cPar(g, c) for g in range(2) for c in range(2) for k in range(3))

n0 = nS(0)
def oC(g: Nat, s: Nat, i: Nat, j: Nat) -> Real: ...
def oGs(g: Nat, a: Nat, c: Nat, p: Real, d: Real) -> Real:
    return sum(pC(g, a, c, t) * gO(p, pE(g, a, c, t), d) for t in range(pN(c)))
def oCore(g: Nat, o: Nat, a: Real, b: Real, d: Real, x: Real, y: Real, z: Real) -> Real:
    return (gK(a, b, d) * oGs(g, o, 1, a + b, nD(g, o, x, y, z)) if o < 5 else
        1 / (2 * gPi0) * (2 * gPi0 ** 2 * sqrt(gPi0 / (a + b)) / (a * b) * gF(a * b / (a + b) * d)) if o == 5 else
        gO(a, b, d) if o == 6 else a * b / (a + b) * (3 - 2 * (a * b / (a + b)) * d) * gO(a, b, d) if o == 7 else
        gK(a, b, d) * sum(nZ(g, A) * (2 * gPi0 / (a + b) * gF((a + b) * nD(g, A, x, y, z))) + oGs(g, A, 3, a + b, nD(g, A, x, y, z)) for A in range(5)))
def oRf(g: Nat, o: Nat, j: Nat, u: Nat, l: Nat, v: Nat) -> Real:
    return oCore(g, o, gA(g, j), gA(g, l), gD(g, j, u, l, v), gC(g, j, u, l, v, 0), gC(g, j, u, l, v, 1), gC(g, j, u, l, v, 2) ** 2)
def oPf(g: Nat, o: Nat, s: Nat, j: Nat, l: Nat) -> Real:
    return 2 * (oRf(g, o, j, 0, l, 0) + sgn(s) * oRf(g, o, j, 0, l, 1))
@table(2, 9, n0, n0, 2)
def oRaw(g: Nat, o: Nat, j: Nat, l: Nat, v: Nat) -> Real:
    return oRf(g, o, j, 0, l, v) if l <= j else 0
@table(2, 9, 2, n0, n0)
def oPr(g: Nat, o: Nat, s: Nat, j: Nat, l: Nat) -> Real:
    return 2 * (oRaw(g, o, max(j, l), min(j, l), 0) + sgn(s) * oRaw(g, o, max(j, l), min(j, l), 1))
@table(2, 9, 2, n0, n0)
def oH(g: Nat, o: Nat, s: Nat, i: Nat, l: Nat) -> Real:
    return sum(oC(g, s, i, j) * oPr(g, o, s, l, j) for j in range(nS(s))) if i < nS(s) and l < nS(s) else 0
@table(2, 9, 2, n0, n0)
def oT0(g: Nat, o: Nat, s: Nat, i: Nat, k: Nat) -> Real:
    return sum(oC(g, s, k, l) * oH(g, o, s, i, l) for l in range(nS(s))) if i < nS(s) and k <= i else 0
@table(2, 9, 2, n0, n0)
def oT(g: Nat, o: Nat, s: Nat, i: Nat, k: Nat) -> Real:
    return oT0(g, o, s, max(i, k), min(i, k))
def oGI(g: Nat, o: Nat, s: Nat, i: Nat, k: Nat) -> Nat: ...
def oGJ(g: Nat, o: Nat, s: Nat, i: Nat, k: Nat) -> Nat: ...
def oGS(g: Nat, o: Nat, s: Nat, i: Nat) -> Real: ...
def zig(u: Nat) -> Real:
    return real(u // 2) if u % 2 == 0 else -real((u + 1) // 2)
def oG0(g: Nat, o: Nat, s: Nat, i: Nat, k: Nat) -> Real:
    return zig(oGI(g, o, s, i, k) + 256 * oGJ(g, o, s, i, k)) * oGS(g, o, s, i) * oGS(g, o + o // 7, s, k)
@table(2, 7, 2, n0, n0)
def oG(g: Nat, o: Nat, s: Nat, i: Nat, k: Nat) -> Real:
    return oG0(g, o, s, max(i, k), min(i, k))
@table(2, 2, n0, n0)
def oD(g: Nat, s: Nat, i: Nat, k: Nat) -> Real:
    return oG0(g, 7, s, i, k)
@table(2, 6, 2, n0, n0)
def oGF(g: Nat, o: Nat, s: Nat, i: Nat, l: Nat) -> Real:
    return sum(oG(g, o, s, i, j) * oT(g, o, s, l, j) for j in range(nS(s))) if i < nS(s) and l < nS(s) else 0
@table(2, 6, 2, n0, n0)
def oL0(g: Nat, o: Nat, s: Nat, i: Nat, k: Nat) -> Real:
    return 2 * oG(g, o, s, i, k) - sum(oG(g, o, s, k, l) * oGF(g, o, s, i, l) for l in range(nS(s))) if i < nS(s) and k <= i else 0
@table(2, 6, 2, n0, n0)
def oL(g: Nat, o: Nat, s: Nat, i: Nat, k: Nat) -> Real:
    return oL0(g, o, s, max(i, k), min(i, k))
@table(2, 2, cN, n0)
def oDp(g: Nat, s: Nat, c: Nat, j: Nat) -> Real:
    return oPf(g, 5, s, nS(0) + c, j) if j < nS(s) else 0
@table(2, 2, cN, n0)
def oDg(g: Nat, s: Nat, c: Nat, i: Nat) -> Real:
    return sum(oC(g, s, i, j) * oDp(g, s, c, j) for j in range(nS(s))) if i < nS(s) else 0
@table(2, 2, cN, n0)
def oA(g: Nat, s: Nat, c: Nat, i: Nat) -> Real:
    return sum(oDg(g, s, c, j) * oL(g, 5, s, i, j) for j in range(nS(s))) if i < nS(s) else 0
@table(2, 2, cN, cN)
def oDh(g: Nat, s: Nat, c: Nat, d: Nat) -> Real:
    return oPf(g, 5, s, nS(0) + c, nS(0) + d) - sum(oDg(g, s, d, l) * oA(g, s, c, l) for l in range(nS(s))) if d <= c else 0
def oMu(g: Nat, j: Nat) -> Real:
    return exp(cW0(g, j)) * gA(g, nS(0) + j) * sqrt(gA(g, nS(0) + j) / pi) ** 3 / 2
assert all(psd(cN + nS(s), lambda i, j: (((cPar(g, 3) ** 2 / oMu(g, i) if i == j else 0) - cPar(g, 3) * oDh(g, s, max(i, j), min(i, j))) if j < cN else cPar(g, 3) * oA(g, s, i, j - cN)) if i < cN else (cPar(g, 3) * oA(g, s, j, i - cN) if j < cN else oG(g, 6, s, i - cN, j - cN))) for g in range(2) for s in range(2))
@table(2)
def oGam(g: Nat) -> Real:
    return cPar(g, 0) + 8 * cKap(g) * sum(pY(g, a) for a in range(5))
@table(2, 3)
def oWt(g: Nat, i: Nat) -> Real:
    return (oGam(g) + cPar(g, 3)) * 1 / (1 - (oGam(g) + cPar(g, 3))) if i == 0 else -cKap(g) * -real(1) / (-real(1) - -cKap(g)) if i == 1 else cPar(g, 1) * cPar(g, 4) / (cPar(g, 4) - cPar(g, 1))
def oI(i: Nat, k: Nat) -> Real:
    return real(1) if i == k else real(0)
def oWl(g: Nat, s: Nat, i: Nat, k: Nat) -> Real:
    return sum(oL(g, a, s, i, k) for a in range(5))
@table(2, 2, n0, n0)
def oN(g: Nat, s: Nat, i: Nat, k: Nat) -> Real:
    return oGam(g) * oL(g, 5, s, i, k) - cKap(g) * oWl(g, s, i, k) + cPar(g, 1) * oI(i, k) + oG(g, 6, s, i, k)
@table(2, 2, n0, n0)
def oKb(g: Nat, s: Nat, i: Nat, k: Nat) -> Real:
    return oWt(g, 0) * oT(g, 7, s, i, k) + oWt(g, 1) * oT(g, 8, s, i, k) + oWt(g, 2) * oT(g, 6, s, i, k)
@table(2, 2, n0, n0)
def oKl(g: Nat, s: Nat, i: Nat, k: Nat) -> Real:
    return oWt(g, 0) * oL(g, 5, s, i, k) + oWt(g, 1) * oWl(g, s, i, k) + oWt(g, 2) * oI(i, k) - oN(g, s, i, k)
@table(2, 2, n0, n0)
def oE(g: Nat, s: Nat, i: Nat, l: Nat) -> Real:
    return sum(oD(g, s, i, j) * oT(g, 6, s, l, j) for j in range(nS(s))) if i < nS(s) and l < nS(s) else 0
@table(2, 2, n0, n0)
def oKD(g: Nat, s: Nat, i: Nat, l: Nat) -> Real:
    return sum(oD(g, s, i, j) * oKb(g, s, l, j) for j in range(nS(s))) if i < nS(s) and l < nS(s) else 0
@table(2, 2, n0, n0)
def oKE(g: Nat, s: Nat, i: Nat, l: Nat) -> Real:
    return sum(oE(g, s, i, j) * oKl(g, s, l, j) for j in range(nS(s))) + 2 * oN(g, s, i, l) if i < nS(s) and l < nS(s) else 0
def mS(s: Nat) -> Nat: ...
def oMI(g: Nat, s: Nat, i: Nat, k: Nat) -> Real: ...
def oKa(g: Nat, s: Nat, i: Nat) -> Real: ...
def oMt(g: Nat, s: Nat, i: Nat, k: Nat) -> Real:
    return (oMI(g, s, i, k) if k < mS(s) else 0) + (oKa(g, s, i) if i == k else 0)
assert all(psd(nS(s), lambda i, k: oL(g, 5, s, i, k) - oWl(g, s, i, k) + cPar(g, 4) * oI(i, k) - oN(g, s, i, k) - sum(oD(g, s, k, l) * oKD(g, s, i, l) for l in range(nS(s))) + sum(oE(g, s, k, l) * oKE(g, s, i, l) for l in range(nS(s))) - oMt(g, s, i, k)) for g in range(2) for s in range(2))
assert all(psd(nS(s), lambda i, k: oI(i, k) - oT(g, 6, s, i, k)) for g in range(2) for s in range(2))
assert all(0 < cPar(g, 3) and oGam(g) + cPar(g, 3) < 1 and 1 < cKap(g) and cPar(g, 1) < cPar(g, 4) for g in range(2))

def xn(L: Nat) -> Nat:
    return (1 if L == 0 else 1 if L == 1 else 1 if L == 2 else 1 if L == 3 else 3 if L == 4 else 2 if L == 5 else 3 if L == 6 else 1 if L == 7 else 1 if L == 8 else 1 if L == 9 else 9 if L == 10 else 4 if L == 11 else 4 if L == 12 else 4)
def xe(L: Nat, t: Nat) -> Nat:
    return ((0) if L == 0 else (100) if L == 1 else (10) if L == 2 else (1) if L == 3 else (200 if t == 0 else 20 if t == 1 else 2) if L == 4 else (200 if t == 0 else 20) if L == 5 else (200 if t == 0 else 20 if t == 1 else 2) if L == 6 else (110) if L == 7 else (101) if L == 8 else (11) if L == 9 else (200 if t == 0 else 20 if t == 1 else 2 if t == 2 else 400 if t == 3 else 40 if t == 4 else 4 if t == 5 else 220 if t == 6 else 202 if t == 7 else 22) if L == 10 else (100 if t == 0 else 300 if t == 1 else 120 if t == 2 else 102) if L == 11 else (10 if t == 0 else 210 if t == 1 else 30 if t == 2 else 12) if L == 12 else (1 if t == 0 else 201 if t == 1 else 21 if t == 2 else 3))
@table(14, 9)
def xc(L: Nat, t: Nat) -> Real:
    return ((real(1)) if L == 0 else (real(1)) if L == 1 else (real(1)) if L == 2 else (real(1)) if L == 3 else (real(1) if t == 0 else real(1) if t == 1 else real(1)) if L == 4 else (real(1) if t == 0 else -real(1)) if L == 5 else (real(1) if t == 0 else real(1) if t == 1 else -real(2)) if L == 6 else (real(1)) if L == 7 else (real(1)) if L == 8 else (real(1)) if L == 9 else (real(1) if t == 0 else real(1) if t == 1 else real(1) if t == 2 else beta if t == 3 else beta if t == 4 else beta if t == 5 else 2 * beta if t == 6 else 2 * beta if t == 7 else 2 * beta) if L == 10 else (real(1) if t == 0 else 4 * beta if t == 1 else 4 * beta if t == 2 else 4 * beta) if L == 11 else (real(1) if t == 0 else 4 * beta if t == 1 else 4 * beta if t == 2 else 4 * beta) if L == 12 else (real(1) if t == 0 else 4 * beta if t == 1 else 4 * beta if t == 2 else 4 * beta))
def xp(L: Nat) -> Nat:
    return 1 if L == 3 or L == 8 or L == 9 or L == 13 else 0
def xl(L: Nat) -> Nat:
    return L + 10 if L < 4 else L
def xw(L: Nat) -> Real:
    return real(1) if L == 0 else -real(1) if L < 4 else 5 * beta / 3 if L == 4 else beta if L == 5 else beta / 3 if L == 6 else 4 * beta
def xO(g: Nat) -> Real: ...
@table(2, n0, n0, 2, 3, 5)
def x1(g: Nat, j: Nat, l: Nat, v: Nat, k: Nat, d: Nat) -> Real:
    return qm_overlap(0, xO(g) if k == 0 else 0, d, gA(g, j) + gA(g, l), gC(g, j, 0, l, v, k), 0)
@table(2, 14, n0, n0, 2)
def xR(g: Nat, L: Nat, j: Nat, l: Nat, v: Nat) -> Real:
    return gK(gA(g, j), gA(g, l), gD(g, j, 0, l, v)) * sum(xc(L, t) * (x1(g, j, l, v, 0, xe(L, t) // 100) * x1(g, j, l, v, 1, xe(L, t) // 10 % 10) * x1(g, j, l, v, 2, xe(L, t) % 10)) for t in range(xn(L)))
@table(2, 14, 2, n0, n0)
def xP(g: Nat, L: Nat, t: Nat, l: Nat, j: Nat) -> Real:
    return 2 * (xR(g, L, j, l, 0) + sgn(t) * xR(g, L, j, l, 1))
def tU0(g: Nat, s: Nat, a: Nat, c: Nat) -> Nat: ...
def tUn(g: Nat, s: Nat, a: Nat, c: Nat) -> Nat:
    return 1073741824 if a < mS(s) and mS(s) <= c else tU0(g, s, a, c) + 1073709056
@table(2, 2, n0, n0)
def tU(g: Nat, s: Nat, a: Nat, c: Nat) -> Real:
    return real(min(tUn(g, s, a, c), 2147483647)) - 1073741824
@table(2, 2, n0, n0)
def xC(g: Nat, s: Nat, a: Nat, j: Nat) -> Real:
    return sum(tU(g, s, a, c) * oC(g, s, c, j) for c in range(nS(s))) if a < nS(s) and j < nS(s) else 0
@table(2, 14, 2, n0, n0)
def xH(g: Nat, L: Nat, s: Nat, a: Nat, l: Nat) -> Real:
    t = (s + xp(L)) % 2
    return sum(xC(g, s, a, j) * xP(g, L, t, l, j) for j in range(nS(s))) if a < nS(s) and l < nS(t) and t <= s else 0
@table(2, 14, 2, n0, n0)
def xT(g: Nat, L: Nat, s: Nat, a: Nat, b: Nat) -> Real:
    t = (s + xp(L)) % 2
    return sum(xC(g, t, b, l) * xH(g, L, s, a, l) for l in range(nS(t))) if a < nS(s) and b < nS(t) and (t < s or t == s and b <= a) else 0
def xM(g: Nat, L: Nat, s: Nat, a: Nat, b: Nat) -> Real:
    t = (s + xp(L)) % 2
    return xT(g, L, s, a, b) if t < s or t == s and b <= a else xT(g, L, t, b, a)

mm = mS(0) + mS(1)
def mE0() -> Nat: ...
mA = min(mE0(), mS(0))
mB = mS(1)
def mE(q: Nat) -> Nat:
    return 2 * q if q < mA else 2 * (q - mA) + 1 if q < mA + mB else 2 * (q - mB)
def kN() -> Nat: ...
def kZ0(g: Nat, z: Nat, k: Nat) -> Real: ...
def kY0(g: Nat, z: Nat, p: Nat, q: Nat) -> Real: ...
def kT0(g: Nat, z: Nat) -> Real: ...
@table(2, 2 * kN(), 3)
def kZ(g: Nat, L: Nat, k: Nat) -> Real:
    return sgn(L) * kZ0(g, L // 2, k) if k == 2 else kZ0(g, L // 2, k)
def kI(t: Nat) -> Nat:
    return 0 if t < 1 else 1 if t < 3 else 2 if t < 6 else 3
def kJ(t: Nat) -> Nat:
    return t if t < 1 else t - 1 if t < 3 else t - 3 if t < 6 else t - 6
def kn(c: Nat) -> Nat:
    return 4 if c == 0 else 10
def kc(c: Nat, t: Nat) -> Real:
    return ld(t % 4) if c == 0 else (1 if kI(t) == kJ(t) else 2) * (ld(kI(t)) * ld(kJ(t)))
def ke(c: Nat, t: Nat) -> Real:
    return la(t % 4) if c == 0 else la(kI(t)) + la(kJ(t))
def kP(g: Nat, j: Nat, l: Nat, v: Nat, k: Nat) -> Real:
    return gC(g, j, 0, l, v, k) if k < 3 else gK(gA(g, j), gA(g, l), gD(g, j, 0, l, v))
def kW(g: Nat, c: Nat, j: Nat, l: Nat, t: Nat, i: Nat) -> Real:
    p = gA(g, j) + gA(g, l)
    return kc(c, t) * sqrt(gPi0 / (p + ke(c, t))) ** 3 if i == 0 else -(p * ke(c, t) / (p + ke(c, t)))
def kRf(g: Nat, L: Nat, c: Nat, j: Nat, l: Nat, v: Nat) -> Real:
    d = (kP(g, j, l, v, 0) - kZ(g, L, 0)) ** 2 + (kP(g, j, l, v, 1) - kZ(g, L, 1)) ** 2 + (kP(g, j, l, v, 2) - kZ(g, L, 2)) ** 2
    return kP(g, j, l, v, 3) * sum(kW(g, c, j, l, t, 0) * exp(kW(g, c, j, l, t, 1) * d) for t in range(kn(c)))
def kRaw(g: Nat, L: Nat, j: Nat, l: Nat, v: Nat) -> Real:
    return kRf(g, L, 0, j, l, v) if l <= j else kRf(g, L, 1, l - 1, j, v)
def kR(g: Nat, L: Nat, c: Nat, j: Nat, l: Nat, v: Nat) -> Real:
    return kRaw(g, L, j, l, v) if c == 0 else kRaw(g, L, l, j + 1, v)
def pm(s: Nat, a: Real, b: Real) -> Real:
    return a + b if s % 2 == 0 else a - b
def kA0(g: Nat, z: Nat, c: Nat, s: Nat, j: Nat, t: Nat, l: Nat) -> Real:
    return pm(s + t, pm(t, kR(g, 2 * z, c, j, l, 0), kR(g, 2 * z, c, j, l, 1)), pm(t, kR(g, 2 * z + 1, c, j, l, 0), kR(g, 2 * z + 1, c, j, l, 1)))
def kA1(g: Nat, z: Nat, c: Nat, s: Nat, j: Nat, t: Nat, l: Nat) -> Real:
    return kA0(g, z, c, s, j, t, l) if l <= j else kA0(g, z, c, t, l, s, j)
def kA(g: Nat, z: Nat, c: Nat, u: Nat, v: Nat) -> Real:
    return kA1(g, z, c, u // n0, u % n0, v // n0, v % n0)
def kH(g: Nat, z: Nat, c: Nat, u: Nat, q: Nat) -> Real:
    s = mE(q) % 2
    i = mE(q) // 2
    return sum(oC(g, s, i, j) * kA(g, z, c, u, j + n0 * s) for j in range(nS(s)))
def kF0(g: Nat, z: Nat, c: Nat, q: Nat, s: Nat, i: Nat) -> Real:
    return sum(oC(g, s, i, j) * kH(g, z, c, j + n0 * s, q) for j in range(nS(s))) if i < (nS(s) if c == 0 else mS(s)) else 0
def kF(g: Nat, L: Nat, q: Nat, s: Nat, i: Nat) -> Real:
    return sgn(L % 2 * (s + mE(q) % 2)) * kF0(g, L // 2, 0, q, s, i)
def kLam(g: Nat, L: Nat, p: Nat, q: Nat) -> Real:
    return sgn(L % 2 * (mE(p) % 2 + mE(q) % 2)) * kF0(g, L // 2, 1, q, mE(p) % 2, mE(p) // 2) - sum(kF(g, L, p, s, i) * kF(g, L, q, s, i) for s in range(2) for i in range(nS(s)))
def kS(p: Nat, q: Nat) -> Real:
    return real(1) if q < p else -real(1) if p < q else real(0)
def kY1(g: Nat, L: Nat, p: Nat, q: Nat) -> Real:
    return sgn(L * (mE(p) + mE(q))) * kY0(g, L // 2, p, q)
@table(2, 2 * kN(), mm, mm)
def kY(g: Nat, L: Nat, p: Nat, q: Nat) -> Real:
    return kS(p, q) * kY1(g, L, max(p, q), min(p, q))
def kM(g: Nat, p: Nat, s: Nat, i: Nat) -> Real:
    return sum(kY(g, L, p, q) * kF(g, L, q, s, i) for L in range(2 * kN()) for q in range(mm))
def kYL(g: Nat, L: Nat, p: Nat, l: Nat) -> Real:
    return sum(kY(g, L, p, j) * kLam(g, L, l, j) for j in range(mm))
def kTau(g: Nat, L: Nat) -> Real:
    return exp(kT0(g, L // 2))
def kLeak(g: Nat, p: Nat, q: Nat) -> Real:
    return sum(1 / (4 * kTau(g, L)) * sum(kY(g, L, q, l) * kYL(g, L, p, l) for l in range(mm)) for L in range(2 * kN()))
@table(2, 2 * kN(), 2 * kN())
def kK(g: Nat, L: Nat, M: Nat) -> Real:
    return sum(ld(k) * exp(-la(k) * ((kZ(g, L, 0) - kZ(g, M, 0)) ** 2 + (kZ(g, L, 1) - kZ(g, M, 1)) ** 2 + (kZ(g, L, 2) - kZ(g, M, 2)) ** 2)) for k in range(4))
@table(2, mm, mm, 2 * kN(), 2)
def kKY(g: Nat, r: Nat, s: Nat, L: Nat, i: Nat) -> Real:
    return kY1(g, L, r, s) if i == 0 else sum(kK(g, L, M) * kY1(g, M, r, s) for M in range(2 * kN()))
@table(2, mm, mm, mm, mm)
def kYY0(g: Nat, p: Nat, q: Nat, r: Nat, s: Nat) -> Real:
    return sum(kKY(g, p, q, L, 0) * kKY(g, r, s, L, 1) for L in range(2 * kN())) if q <= p and s <= r else 0
def kYY(g: Nat, p: Nat, q: Nat, r: Nat, s: Nat) -> Real:
    return kS(p, q) * kS(r, s) * kYY0(g, max(p, q), min(p, q), max(r, s), min(r, s))
def kOv(g: Nat, q: Nat, s: Nat) -> Real:
    return oT(g, 6, mE(q) % 2, mE(q) // 2, mE(s) // 2) if mE(q) % 2 == mE(s) % 2 else 0
@table(2, mm, mm)
def kYS(g: Nat, p: Nat, r: Nat) -> Real:
    return sum(kYY(g, p, q, r, s) * kOv(g, q, s) for q in range(mm) for s in range(mm))
def kJJ(g: Nat, k: Nat) -> Real:
    return sum(vQ(g, a, i) * (lK(k, wid(i) + wid(j)) * exp(-lE(k, wid(i) + wid(j)) * ((nX(g, a, 0) - nX(g, b, 0)) ** 2 + (nX(g, a, 1) - nX(g, b, 1)) ** 2 + (nX(g, a, 2) - nX(g, b, 2)) ** 2))) * vQ(g, b, j) for a in range(5) for i in range(3) for b in range(5) for j in range(3))
def kC0(g: Nat) -> Real:
    return nE(g) - sum(kJJ(g, k) / 2 + 19 * (ld(k) / 2) for k in range(7)) - 19 * (cPar(g, 4) + sum(kTau(g, L) for L in range(2 * kN())) - 0.1) - 171 * 0.00000001
assert all(mS(s) <= nS(s) and nS(s) <= n0 for s in range(2))
def kMd(g: Nat, p: Nat, s: Nat, i: Nat) -> Real: ...
def kLd(g: Nat, p: Nat, q: Nat) -> Real: ...
def kErr(g: Nat) -> Real:
    return sum(abs(kM(g, p, s, i) - kMd(g, p, s, i)) for s in range(2) for i in range(nS(s)) for p in range(mm)) + sum(abs(kLeak(g, p, q) - kLd(g, p, q)) for p in range(mm) for q in range(mm))
def kErw(g: Nat) -> Real:
    @table(n0, n0, 2, 4)
    def kP_(j: Nat, l: Nat, v: Nat, k: Nat) -> Real:
        return gC(g, j, 0, l, v, k) if k < 3 else gK(gA(g, j), gA(g, l), gD(g, j, 0, l, v))
    @table(2, n0, n0, 10, 2)
    def kW_(c: Nat, j: Nat, l: Nat, t: Nat, i: Nat) -> Real:
        p = gA(g, j) + gA(g, l)
        return kc(c, t) * sqrt(gPi0 / (p + ke(c, t))) ** 3 if i == 0 else -(p * ke(c, t) / (p + ke(c, t)))
    def kRf_(L: Nat, c: Nat, j: Nat, l: Nat, v: Nat) -> Real:
        d = (kP_(j, l, v, 0) - kZ(g, L, 0)) ** 2 + (kP_(j, l, v, 1) - kZ(g, L, 1)) ** 2 + (kP_(j, l, v, 2) - kZ(g, L, 2)) ** 2
        return kP_(j, l, v, 3) * sum(kW_(c, j, l, t, 0) * exp(kW_(c, j, l, t, 1) * d) for t in range(kn(c)))
    @table(2 * kN(), n0, n0 + 1, 2)
    def kRaw_(L: Nat, j: Nat, l: Nat, v: Nat) -> Real:
        return kRf_(L, 0, j, l, v) if l <= j else kRf_(L, 1, l - 1, j, v)
    def kR_(L: Nat, c: Nat, j: Nat, l: Nat, v: Nat) -> Real:
        return kRaw_(L, j, l, v) if c == 0 else kRaw_(L, l, j + 1, v)
    def kA0_(z: Nat, c: Nat, s: Nat, j: Nat, t: Nat, l: Nat) -> Real:
        return pm(s + t, pm(t, kR_(2 * z, c, j, l, 0), kR_(2 * z, c, j, l, 1)), pm(t, kR_(2 * z + 1, c, j, l, 0), kR_(2 * z + 1, c, j, l, 1)))
    def kA1_(z: Nat, c: Nat, s: Nat, j: Nat, t: Nat, l: Nat) -> Real:
        return kA0_(z, c, s, j, t, l) if l <= j else kA0_(z, c, t, l, s, j)
    @table(kN(), 2, n0 + nS(1), n0 + nS(1))
    def kA_(z: Nat, c: Nat, u: Nat, v: Nat) -> Real:
        return kA1_(z, c, u // n0, u % n0, v // n0, v % n0)
    @table(kN(), 2, n0 + nS(1), mm)
    def kH_(z: Nat, c: Nat, u: Nat, q: Nat) -> Real:
        s = mE(q) % 2
        i = mE(q) // 2
        return sum(oC(g, s, i, j) * kA_(z, c, u, j + n0 * s) for j in range(nS(s)))
    @table(kN(), 2, mm, 2, n0)
    def kF0_(z: Nat, c: Nat, q: Nat, s: Nat, i: Nat) -> Real:
        return sum(oC(g, s, i, j) * kH_(z, c, j + n0 * s, q) for j in range(nS(s))) if i < (nS(s) if c == 0 else mS(s)) else 0
    @table(2 * kN(), mm, 2, n0)
    def kF_(L: Nat, q: Nat, s: Nat, i: Nat) -> Real:
        return sgn(L % 2 * (s + mE(q) % 2)) * kF0_(L // 2, 0, q, s, i)
    @table(2 * kN(), mm, mm)
    def kLam_(L: Nat, p: Nat, q: Nat) -> Real:
        return sgn(L % 2 * (mE(p) % 2 + mE(q) % 2)) * kF0_(L // 2, 1, q, mE(p) % 2, mE(p) // 2) - sum(kF_(L, p, s, i) * kF_(L, q, s, i) for s in range(2) for i in range(nS(s)))
    @table(mm, 2, n0)
    def kM_(p: Nat, s: Nat, i: Nat) -> Real:
        return sum(kY(g, L, p, q) * kF_(L, q, s, i) for L in range(2 * kN()) for q in range(mm))
    @table(2 * kN(), mm, mm)
    def kYL_(L: Nat, p: Nat, l: Nat) -> Real:
        return sum(kY(g, L, p, j) * kLam_(L, l, j) for j in range(mm))
    @table(mm, mm)
    def kLeak_(p: Nat, q: Nat) -> Real:
        return sum(1 / (4 * kTau(g, L)) * sum(kY(g, L, q, l) * kYL_(L, p, l) for l in range(mm)) for L in range(2 * kN()))
    def kErr_() -> Real:
        return sum(abs(kM_(p, s, i) - kMd(g, p, s, i)) for s in range(2) for i in range(nS(s)) for p in range(mm)) + sum(abs(kLeak_(p, q) - kLd(g, p, q)) for p in range(mm) for q in range(mm))
    return kErr_()
@table(2)
def kEr(g: Nat) -> Real:
    return show(kErw(g))

def macA(u: Nat, v: Nat) -> Nat:
    return u % 4194304 * (v % 2147483648) + (4194304 - u % 4194304) * (2147483648 - v % 2147483648) + (u // 4294967296 % 4194304 * (v // 4294967296 % 2147483648) + (4194304 - u // 4294967296 % 4194304) * (2147483648 - v // 4294967296 % 2147483648))
def macB(u: Nat, v: Nat) -> Nat:
    return u % 2147483648 * (v % 2147483648) + (2147483648 - u % 2147483648) * (2147483648 - v % 2147483648) + (u // 4294967296 % 2147483648 * (v // 4294967296 % 2147483648) + (2147483648 - u // 4294967296 % 2147483648) * (2147483648 - v // 4294967296 % 2147483648))
def macC(u: Nat, v: Nat) -> Nat:
    return u % 134217728 * (v % 134217728) + (134217728 - u % 134217728) * (134217728 - v % 134217728) + (u // 4294967296 % 134217728 * (v // 4294967296 % 134217728) + (134217728 - u // 4294967296 % 134217728) * (134217728 - v // 4294967296 % 134217728))
def pk(a: Nat, b: Nat) -> Nat:
    return min(a, 2147483647) + 4294967296 * min(b, 2147483647)
def un(u: Nat, k: Nat) -> Nat:
    return u if k % 2 == 0 else u // 4294967296
def nd(a: Nat, b: Nat) -> Nat:
    return a - b + (b - a)
@table(32)
def n2(k: Nat) -> Nat:
    return 2 ** k
@table(32)
def p2(k: Nat) -> Real:
    return real(n2(k))
def qz(k: Nat, x: Real) -> Nat:
    return 0 if k == 0 else qz(k - 1, x) if x < p2(k - 1) else n2(k - 1) + qz(k - 1, x - p2(k - 1))

def tNB() -> Nat: ...
nB = tNB()
def tTy(g: Nat, B: Nat) -> Nat: ...
def tN0(y: Nat, s: Nat) -> Nat: ...
def tM0(y: Nat, s: Nat) -> Nat: ...
def tSz(c: Nat) -> Nat: ...
def tOff(g: Nat, c: Nat, B: Nat) -> Nat: ...
def tOwn(g: Nat, c: Nat, x: Nat) -> Nat: ...
def tBase(g: Nat, B: Nat) -> Nat: ...
def tRow(y: Nat, w: Nat, s: Nat, a: Nat) -> Nat: ...
def tLo(i: Nat) -> Nat: ...
def tHi(i: Nat) -> Nat: ...
def tStep(g: Nat, s: Nat, t: Nat, a: Nat, b: Nat) -> Nat: ...
def tCap(g: Nat, B: Nat) -> Nat: ...
def tDv(g: Nat, B: Nat) -> Nat: ...
def tDy(g: Nat, o: Nat, B: Nat) -> Nat: ...
def tSc0(g: Nat, i: Nat) -> Real: ...
@table(2, nB, 2)
def tN(g: Nat, B: Nat, s: Nat) -> Nat:
    return tN0(tTy(g, B), s)
@table(2, 2, nB, 2)
def tR(g: Nat, c: Nat, B: Nat, s: Nat) -> Nat:
    return 2 * tN(g, B, s) if c == 0 else mS(s) if tTy(g, B) < 2 else nS(s)
def tAd(g: Nat, c: Nat, B: Nat, s: Nat, i: Nat) -> Nat:
    return 1024 * tOff(g, c, B) + tN(g, B, 0) * (i + tR(g, c, B, 0) * s)
def tLen(g: Nat, B: Nat, s: Nat, a: Nat) -> Nat:
    return tN(g, B, (s + B) % 2) if a < 2 * tM0(tTy(g, B), s) else tM0(tTy(g, B), (s + B) % 2)
def tGet(g: Nat, B: Nat, s: Nat, a: Nat, b: Nat, e: Nat) -> Nat:
    i = tBase(g, B) + tRow(tTy(g, B), B % 2, s, a) + b
    u = tLo(i) + 256 * tHi(i)
    v = (u + 1) // 2 * max(1, tStep(g, s, (s + B) % 2, a, b) // tCap(g, B))
    return 2097152 + v if (u + e) % 2 == 0 else 2097152 - v
def tTf(g: Nat, B: Nat, s: Nat, a: Nat, b: Nat) -> Nat:
    t = (s + B) % 2
    return (tGet(g, B, s, a, b, 0) if t < s or t == s and b <= a else tGet(g, B, t, b, a, B // 2)) if b < 2 * tLen(g, B, s, a) else 2097152
def tTp(g: Nat, B: Nat, s: Nat, i: Nat, k: Nat) -> Nat:
    return pk(tTf(g, B, s, i, 2 * k), tTf(g, B, s, i, 2 * k + 1))
@table(2, 1024 * tSz(0))
def tT(g: Nat, x: Nat) -> Nat:
    B = tOwn(g, 0, x // 1024)
    y = x - 1024 * tOff(g, 0, B)
    r = y // tN(g, B, 0)
    return tTp(g, B, r // tR(g, 0, B, 0), r % tR(g, 0, B, 0), y % tN(g, B, 0)) if r < tR(g, 0, B, 0) + tR(g, 0, B, 1) else 0
def tTn(g: Nat, B: Nat, s: Nat, a: Nat, b: Nat) -> Nat:
    return un(tT(g, tAd(g, 0, B, s, a) + b // 2), b) % 4194304
@table(2, 12)
def tSc(g: Nat, i: Nat) -> Real:
    return exp(tSc0(g, i))
def tnL(o: Nat) -> Nat:
    return 1 if o == 1 else 10
@table(2, 3, 10)
def tMs(g: Nat, o: Nat, L: Nat) -> Real:
    return xw(L) * tSc(g, 10) / tSc(g, L) if o == 0 else tSc(g, 11) / tSc(g, L) if o == 1 else tSc(g, L)
def tMr(g: Nat, o: Nat, L: Nat, s: Nat, a: Nat, b: Nat) -> Real:
    return tMs(g, o, L) * xM(g, xl(L) if o == 0 else L, s, a, b)
@table(2, 3, 10, 2, n0, n0 // 2)
def tMq(g: Nat, o: Nat, L: Nat, s: Nat, a: Nat, k: Nat) -> Nat:
    return pk(qz(31, tMr(g, o, L, s, a, 2 * k) + 1073741824.5000013), qz(31, tMr(g, o, L, s, a, 2 * k + 1) + 1073741824.5000013)) if L < tnL(o) and a < nS(s) and 2 * k < nS((s + xp(L)) % 2) else 0
@table(128 * 512 * 256)
def tMf(x: Nat) -> Nat:
    r = x // 262144
    return tMq(r // 30, r // 10 % 3, r % 10, x // 131072 % 2, x // 256 % 512, x % 256) if r < 60 and x // 256 % 512 < n0 and x % 256 < n0 // 2 else 0
def tMa(g: Nat, o: Nat, L: Nat, s: Nat, a: Nat) -> Nat:
    return (((30 * g + 10 * o + L) * 2 + s) * 512 + a) * 256
def tZf(g: Nat, L: Nat, B: Nat, t: Nat, b: Nat, k: Nat) -> Nat:
    h = tLen(g, B, (t + xp(L) + B) % 2, k)
    u = tAd(g, 0, B, (t + xp(L) + B) % 2, k)
    v = tMa(g, 2, L, t, b)
    return (sum(macA(tT(g, u + l), tMf(v + l)) for l in range(h)) + tDv(g, B) * 1073741824 + tDv(g, B) // 2 - h * 9007199254740992) // tDv(g, B) if k < 2 * tN(g, B, (t + xp(L) + B) % 2) else 0
def tZp(g: Nat, L: Nat, B: Nat, s: Nat, i: Nat, k: Nat) -> Nat:
    return pk(tZf(g, L, B, s, i, 2 * k), tZf(g, L, B, s, i, 2 * k + 1))
@table(2, 10, 1024 * tSz(0))
def tZ(g: Nat, L: Nat, x: Nat) -> Nat:
    B = tOwn(g, 0, x // 1024)
    y = x - 1024 * tOff(g, 0, B)
    r = y // tN(g, B, 0)
    return tZp(g, L, B, r // tR(g, 0, B, 0), r % tR(g, 0, B, 0), y % tN(g, B, 0)) if r < tR(g, 0, B, 0) + tR(g, 0, B, 1) else 0
def tYL(g: Nat, o: Nat, L: Nat, B: Nat, s: Nat, a: Nat, v: Nat) -> Nat:
    u = tMa(g, o, L, s, a)
    return sum(macB(tMf(u + l), tZ(g, L, v + l)) // 8192 for l in range(tN(g, B, (s + xp(L)) % 2)))
@table(2, 2, nB, 2)
def tHH(g: Nat, o: Nat, B: Nat, s: Nat) -> Nat:
    return sum(tN(g, B, (s + xp(L)) % 2) for L in range(tnL(o)))
def tYf(g: Nat, o: Nat, B: Nat, s: Nat, a: Nat, b: Nat) -> Nat:
    v = tAd(g, 0, B, (s + B) % 2, b)
    return (sum(tYL(g, o, L, B, s, a, v) for L in range(tnL(o))) + tDy(g, o, B) * 1073741824 - tHH(g, o, B, s) * 562949953421312) // tDy(g, o, B) if b < 2 * tLen(g, B, s, a) else 0
def tYp(g: Nat, o: Nat, B: Nat, s: Nat, i: Nat, k: Nat) -> Nat:
    return pk(tYf(g, o, B, s, i, 2 * k), tYf(g, o, B, s, i, 2 * k + 1))
@table(2, 2, 1024 * tSz(0))
def tY(g: Nat, o: Nat, x: Nat) -> Nat:
    B = tOwn(g, 0, x // 1024)
    y = x - 1024 * tOff(g, 0, B)
    r = y // tN(g, B, 0)
    return tYp(g, o, B, r // tR(g, 0, B, 0), r % tR(g, 0, B, 0), y % tN(g, B, 0)) if r < tR(g, 0, B, 0) + tR(g, 0, B, 1) else 0
@table(2, 2, n0, n0 // 2)
def tUp(g: Nat, t: Nat, d: Nat, k: Nat) -> Nat:
    return pk(tUn(g, t, 2 * k, d), tUn(g, t, 2 * k + 1, d))
def tVf(g: Nat, B: Nat, t: Nat, d: Nat, k: Nat) -> Nat:
    u = tAd(g, 0, B, (t + B) % 2, k)
    return (sum(macA(tT(g, u + l), tUp(g, t, d, l)) for l in range(tN(g, B, t))) + 1073741824 - tN(g, B, t) * 9007199254740992) // 1 if k < 2 * tN(g, B, (t + B) % 2) else 0
def tVp(g: Nat, B: Nat, s: Nat, i: Nat, k: Nat) -> Nat:
    return pk(tVf(g, B, s, i, 2 * k), tVf(g, B, s, i, 2 * k + 1))
@table(2, 1024 * tSz(1))
def tV(g: Nat, x: Nat) -> Nat:
    B = tOwn(g, 1, x // 1024)
    y = x - 1024 * tOff(g, 1, B)
    r = y // tN(g, B, 0)
    return tVp(g, B, r // tR(g, 1, B, 0), r % tR(g, 1, B, 0), y % tN(g, B, 0)) if r < tR(g, 1, B, 0) + tR(g, 1, B, 1) else 0
@table(2, 2, n0, n0 // 2)
def tUq(g: Nat, t: Nat, d: Nat, k: Nat) -> Nat:
    return pk(tUn(g, t, 2 * k, d) - 1071644672, tUn(g, t, 2 * k + 1, d) - 1071644672)
def tG(g: Nat, B: Nat, s: Nat, c: Nat, d: Nat) -> Real:
    v = tAd(g, 1, B, (s + B) % 2, d)
    return (real(sum(macA(tUq(g, s, c, l), tV(g, v + l)) for l in range(tN(g, B, s)))) - real(tN(g, B, s) * 9007199254740992)) * 0.25
def bad(u: Nat, k: Nat) -> Nat:
    return 0 if nd(un(u, k) % 2147483648, 1073741824) < 1073741823 else 1
def tBadZ(g: Nat, L: Nat, v: Nat, n: Nat) -> Nat:
    return sum(bad(tZ(g, L, v + k // 2), k) for k in range(n))
def tBadY(g: Nat, o: Nat, v: Nat, n: Nat) -> Nat:
    return sum(bad(tY(g, o, v + k // 2), k) for k in range(n))
def tBadV(g: Nat, v: Nat, n: Nat) -> Nat:
    return sum(bad(tV(g, v + k // 2), k) for k in range(n))
assert all(tM0(y, s) <= tN0(y, s) and tN0(y, s) <= tN0(y, 0) and 2 * tN0(y, s) <= nS(s) and mS(s) <= mS(0) and (1 < y or 2 * tM0(y, s) <= mS(s)) and 2 * tN0(0, s) <= mS(s) and all(tN0(z, s) <= tN0(y, s) and tM0(z, s) <= tM0(y, s) for z in range(y + 1)) for y in range(4) for s in range(2))
assert all(tTy(g, B) < 4 and all(C % 4 != B % 4 or tTy(g, B) <= tTy(g, C) for C in range(B + 1)) and all(tOwn(g, c, tOff(g, c, B) + i) == B for c in range(2) for i in range(tN(g, B, 0) * (tR(g, c, B, 0) + tR(g, c, B, 1)) // 1024 + 1)) for g in range(2) for B in range(nB))
assert all((tTn(g, B, (s + B) % 2, b, a) == tTn(g, B, s, a, b) if B // 2 % 2 == 0 else tTn(g, B, (s + B) % 2, b, a) + tTn(g, B, s, a, b) == 4194304) for g in range(2) for B in range(nB) for s in range(2) for a in range(2 * tN(g, B, s)) for b in range(2 * tN(g, B, (s + B) % 2)))
assert all(abs(tMr(g, o, L, s, a, b) - (real(un(tMf(tMa(g, o, L, s, a) + b // 2), b) % 2147483648) - 1073741824)) <= 0.501 for g in range(2) for o in range(3) for L in range(tnL(o)) for s in range(2) for a in range(nS(s)) for b in range(nS((s + xp(L)) % 2)))
assert all(all(tBadZ(g, L, tAd(g, 0, B, s, a), 2 * tN(g, B, (s + xp(L) + B) % 2)) == 0 for L in range(10)) and all(tBadY(g, o, tAd(g, 0, B, s, a), 2 * tLen(g, B, s, a)) == 0 for o in range(2)) for g in range(2) for B in range(nB) for s in range(2) for a in range(2 * tN(g, B, s)))
assert all(tBadV(g, tAd(g, 1, B, s, a), 2 * tN(g, B, (s + B) % 2)) == 0 for g in range(2) for B in range(nB) for s in range(2) for a in range(tR(g, 1, B, s)))
assert all(tU(g, s, a, c) == real(un(tUq(g, s, c, a // 2), a) % 4194304) - 2097152 for g in range(2) for s in range(2) for c in range(nS(s)) for a in range(nS(s)))
@table(2, nB, 2, n0)
def tL1(g: Nat, B: Nat, s: Nat, a: Nat) -> Real:
    return real(sum(nd(tTn(g, B, s, a, b), 2097152) for b in range(2 * tN(g, B, (s + B) % 2)))) if a < 2 * tN(g, B, s) else 0
@table(2, nB, 2, n0)
def tEz(g: Nat, B: Nat, s: Nat, a: Nat) -> Real:
    return 0.501 * tL1(g, B, s, a) + tDv(g, B) / 4
@table(2, 2, 2, 2, n0, n0)
def tAb(g: Nat, o: Nat, p: Nat, s: Nat, a: Nat, k: Nat) -> Real:
    return sum(abs(tMr(g, o, L, s, a, k)) if xp(L) == p else 0 for L in range(tnL(o)))
def tEa(g: Nat, o: Nat, B: Nat, s: Nat, a: Nat) -> Real:
    return sum(tAb(g, o, p, s, a, k) * tEz(g, B, (s + p) % 2, k) for p in range(2) for k in range(2 * tN(g, B, (s + p) % 2))) + 2048 * real(tDv(g, B)) * (real(tDy(g, o, B)) + real(tHH(g, o, B, s)))
def tEb(g: Nat, o: Nat, B: Nat, t: Nat, b: Nat) -> Real:
    v = tAd(g, 0, B, t, b)
    return sum(0.501 * (tDv(g, B) / 2 * real(sum(nd(un(tZ(g, L, v + k // 2), k) % 2147483648, 1073741824) for k in range(2 * tN(g, B, (t + xp(L) + B) % 2))))) for L in range(tnL(o)))
@table(2, 2, nB, 2, n0)
def tEr(g: Nat, o: Nat, B: Nat, s: Nat, a: Nat) -> Real:
    return tEa(g, o, B, s, a) + tEb(g, o, B, s, a) if a < 2 * tN(g, B, s) else 0
def tGr(g: Nat, o: Nat, B: Nat, C: Nat, s: Nat, a: Nat) -> Real:
    u = tAd(g, 0, B, s, a)
    v = tAd(g, 0, C, s, a)
    h = tLen(g, B, s, a)
    return real(sum(macA(tT(g, u + l), tY(g, o, v + l)) for l in range(h))) - real(h * 9007199254740992)
def tGv(g: Nat, o: Nat, B: Nat, C: Nat) -> Real:
    return (2 if o == 0 else 1) / tSc(g, 10 + o) * (1024 * real(tDv(g, C)) * real(tDy(g, o, C)) * sum(tGr(g, o, B, C, s, a) for s in range(2) for a in range(2 * tN(g, B, s))))
def tGe(g: Nat, o: Nat, B: Nat, C: Nat) -> Real:
    return (2 if o == 0 else 1) / tSc(g, 10 + o) * sum(tL1(g, B, s, a) * tEr(g, o, C, s, a) for s in range(2) for a in range(2 * tN(g, B, s)))
def tD0(g: Nat, B: Nat, k: Nat) -> Real: ...
def tGc(g: Nat, B: Nat) -> Real: ...
def tW0(g: Nat, B: Nat) -> Real: ...
@table(2, nB, 6)
def tD(g: Nat, B: Nat, k: Nat) -> Real:
    return tD0(g, B, k) + (tGc(g, B) - sum(sc(j) * tD0(g, B, j) for j in range(6))) / sum(sc(j) for j in range(6))
@table(2, 2, nB, 6)
def tDs(g: Nat, o: Nat, B: Nat, k: Nat) -> Real:
    return (sc(k) if o == 0 else sc(k) * sh(k)) * tD(g, B, k)
def tWo(g: Nat, o: Nat, B: Nat, C: Nat) -> Real:
    return sum(tDs(g, o, B, k) * tD(g, C, k) for k in range(6))
@table(2, nB)
def tWt(g: Nat, B: Nat) -> Real:
    return exp(tW0(g, B))
def tHf(g: Nat, e: Nat, B: Nat, C: Nat) -> Real:
    return sum(tWo(g, o, B, C) * tGv(g, o, B, C) if e == 0 else abs(tWo(g, o, B, C)) * tGe(g, o, B, C) for o in range(2))
@table(2, 2, nB, nB // 4)
def tH0(g: Nat, e: Nat, B: Nat, i: Nat) -> Real:
    return tHf(g, e, B, 4 * i + B % 4) if i <= B // 4 else 0
def tH1(g: Nat, e: Nat, B: Nat, C: Nat) -> Real:
    return tH0(g, e, max(B, C), min(B, C) // 4) if B % 4 == C % 4 else 0
@table(2, nB)
def tHd(g: Nat, B: Nat) -> Real:
    return sum(tH1(g, 1, B, C) * tWt(g, C) for C in range(nB)) / tWt(g, B)
def tH(g: Nat, B: Nat, C: Nat) -> Real:
    return tH1(g, 0, B, C) + (tHd(g, B) if B == C else 0)

def tO() -> Nat: ...
oo = tO()
def tId(g: Nat, r: Nat, s: Nat, j: Nat) -> Nat: ...
def tCo(g: Nat, r: Nat, s: Nat, j: Nat) -> Real: ...
def tNE() -> Nat: ...
def tMain(g: Nat, i: Nat) -> Nat: ...
def tMi(g: Nat, B: Nat) -> Nat: ...
def eH(s: Nat) -> Nat: ...
def fK0(g: Nat, c: Nat, x: Nat) -> Real: ...
def eX(s: Nat, a: Nat) -> Nat:
    return 2 * (mS(s) + a) + s
@table(2, 4, 2 * n0)
def fKa(g: Nat, c: Nat, x: Nat) -> Real:
    return exp(fK0(g, c, x))
@table(2, mm, mm, 6)
def fCg(g: Nat, r: Nat, s: Nat, j: Nat) -> Real:
    return tCo(g, r, s, j) * tGc(g, tId(g, r, s, j))
def fGm(g: Nat, B: Nat, p: Nat, q: Nat) -> Real:
    return tG(g, B, p % 2, p // 2, q // 2) if (p % 2 + B) % 2 == q % 2 else 0
def fG(g: Nat, p: Nat, q: Nat, r: Nat, s: Nat) -> Real:
    return sum(0 if fCg(g, r, s, j) == 0 else fCg(g, r, s, j) * fGm(g, tId(g, r, s, j), p, q) for j in range(6))
def fH(g: Nat, p: Nat, q: Nat, r: Nat, s: Nat) -> Real:
    return sum(0 if tCo(g, p, q, i) == 0 else sum(0 if tCo(g, r, s, j) == 0 else tCo(g, p, q, i) * tCo(g, r, s, j) * tH(g, tId(g, p, q, i), tId(g, r, s, j)) for j in range(6)) for i in range(6))
@table(2, tNE(), 2, 2 * eH(0), 2 * eH(0))
def fX(g: Nat, i: Nat, s: Nat, a: Nat, b: Nat) -> Real:
    t = (s + tMain(g, i)) % 2
    return tG(g, tMain(g, i), s, mS(s) + a, mS(t) + b) if a < 2 * eH(s) and b < 2 * eH(t) else 0
def fWf(g: Nat, w: Nat, x: Nat, y: Nat) -> Real:
    return (fKa(g, 2, x) + fKa(g, 2, y) if w == 0 else fKa(g, 2, x) / fKa(g, 3, y) + fKa(g, 2, y) / fKa(g, 3, x)) / (2 * (fKa(g, 2, x) + fKa(g, 2, y)) ** 2)
@table(2, 2, 2, 2, 2 * eH(0), 2 * eH(0))
def fWt(g: Nat, w: Nat, s: Nat, t: Nat, a: Nat, b: Nat) -> Real:
    return fWf(g, w, eX(s, a), eX(t, b))
@table(2, 2, tNE(), tNE())
def fE0(g: Nat, w: Nat, i: Nat, j: Nat) -> Real:
    B = tMain(g, i)
    return sum(fWt(g, w, s, (s + B) % 2, a, b) * (fX(g, i, s, a, b) * fX(g, j, s, a, b)) for s in range(2) for a in range(2 * eH(s)) for b in range(2 * eH((s + B) % 2))) if j <= i and B % 4 == tMain(g, j) % 4 else 0
def fE1(g: Nat, w: Nat, B: Nat, C: Nat) -> Real:
    return fE0(g, w, max(tMi(g, B), tMi(g, C)), min(tMi(g, B), tMi(g, C))) if 2 <= tTy(g, B) and 2 <= tTy(g, C) else 0
@table(2, 2, oo, oo, oo, oo)
def fE(g: Nat, w: Nat, p: Nat, q: Nat, r: Nat, s: Nat) -> Real:
    return sum(fCg(g, p, q, i) * fCg(g, r, s, j) * fE1(g, w, tId(g, p, q, i), tId(g, r, s, j)) for i in range(6) for j in range(6))
assert all(tId(g, r, s, j) < nB and tId(g, s, r, j) == tId(g, r, s, j) and tCo(g, s, r, j) == sgn(tId(g, r, s, j) // 2) * tCo(g, r, s, j) and (r < oo and s < oo or tTy(g, tId(g, r, s, j)) == 0) for g in range(2) for r in range(mm) for s in range(mm) for j in range(6))
assert all(tTy(g, B) < 2 or tGc(g, B) == 0 or tMain(g, tMi(g, B)) == B for g in range(2) for B in range(nB))
assert oo <= mm and all(nS(s) == mS(s) + 2 * eH(s) for s in range(2))

def fKd(g: Nat, s: Nat, i: Nat) -> Real:
    return oKa(g, s, i) + sum(kTau(g, L) for L in range(2 * kN()))
def fPar(g: Nat, i: Nat) -> Real: ...
def fLp(g: Nat, x: Nat, p: Nat) -> Real: ...
def fP(q: Nat, r: Nat, s: Nat) -> Nat:
    return (mE(q) + mE(r) + mE(s)) % 2
def fQf(g: Nat, q: Nat, r: Nat, s: Nat, a: Nat) -> Nat:
    x = eX(fP(q, r, s), a)
    return qz(27, fG(g, x, mE(q), r, s) / (fKa(g, 0, x) * fPar(g, 0)) + 67108864.5000013)
def fAd(g: Nat, q: Nat, r: Nat, s: Nat) -> Nat:
    return (((g * mm + q) * oo + r) * oo + s) * 256
@table(2 * mm * oo * oo * 256)
def fQ(x: Nat) -> Nat:
    s = x // 256 % oo
    r = x // 256 // oo % oo
    q = x // 256 // oo // oo % mm
    g = x // 256 // oo // oo // mm
    return pk(fQf(g, q, r, s, 2 * (x % 256)), fQf(g, q, r, s, 2 * (x % 256) + 1)) if x % 256 < eH(fP(q, r, s)) else 0
@table(2, mm, oo, oo, 2 * eH(0))
def fT(g: Nat, q: Nat, r: Nat, s: Nat, a: Nat) -> Real:
    return fPar(g, 0) * (real(un(fQ(fAd(g, q, r, s) + a // 2), a) % 134217728) - 67108864)
def ft(g: Nat, x: Nat, q: Nat, r: Nat, s: Nat) -> Real:
    return fT(g, q, r, s, x // 2 - mS(x % 2)) if x % 2 == fP(q, r, s) else 0
def fN(g: Nat, q: Nat, r: Nat, s: Nat, Q: Nat, R: Nat, S: Nat) -> Real:
    u = fAd(g, q, r, s)
    v = fAd(g, Q, R, S)
    p = fP(Q, R, S)
    return fPar(g, 0) ** 2 * 0.5 * (real(sum(macC(fQ(u + l), fQ(v + l)) for l in range(eH(p)))) - real(eH(p) * 18014398509481984)) if p == fP(q, r, s) else 0
def fMi(g: Nat, x: Nat, p: Nat) -> Real:
    return (oMI(g, x % 2, x // 2, mE(p) // 2) if x % 2 == mE(p) % 2 else 0) + kMd(g, p, x % 2, x // 2)
@table(2, 2 * n0, mm)
def fL(g: Nat, x: Nat, p: Nat) -> Real:
    return fMi(g, x, p) / (2 * fKa(g, 0, x))
@table(2, mm, 2, 2 * eH(0))
def fLd(g: Nat, p: Nat, s: Nat, a: Nat) -> Real:
    return fL(g, eX(s, a), p) - fLp(g, eX(s, a), p)
def fNL(g: Nat, p: Nat, q: Nat, r: Nat, s: Nat) -> Real:
    t = fP(q, r, s)
    return sum(fLd(g, p, t, a) * fT(g, q, r, s, a) for a in range(2 * eH(t)))
def fDe(g: Nat, x: Nat) -> Real:
    return sum(abs(fG(g, x, mE(q), r, s) - fKa(g, 0, x) * ft(g, x, q, r, s)) for q in range(mm) for r in range(oo) for s in range(oo))
assert all(show(4 * sum(fE(g, 1, r, s, r, s) + fE(g, 1, s, r, s, r) - fE(g, 1, r, s, s, r) for r in range(oo) for s in range(oo))) <= fPar(g, 1) for g in range(2))
assert all(fKa(g, 0, eX(s, a)) ** 2 + fKa(g, 1, eX(s, a)) ** 2 + fKa(g, 2, eX(s, a)) + fPar(g, 1) * fKa(g, 3, eX(s, a)) <= fKd(g, eX(s, a) % 2, eX(s, a) // 2) for g in range(2) for s in range(2) for a in range(2 * eH(s)))
def sLo(i: Nat) -> Nat: ...
def sHi(i: Nat) -> Nat: ...
def sBase(g: Nat, c: Nat, i: Nat) -> Nat: ...
def sNeg(g: Nat, c: Nat, i: Nat) -> Nat: ...
def sH(g: Nat, c: Nat, b: Nat) -> Nat: ...
def sB(i: Nat) -> Nat: ...
def sSc(g: Nat, c: Nat, i: Nat) -> Real: ...
def sGet(g: Nat, c: Nat, i: Nat, k: Nat) -> Nat:
    u = sLo(sBase(g, c, i) + k) + 256 * sHi(sBase(g, c, i) + k)
    return 67108864 + (u + 1) // 2 if (u + (0 if k < sNeg(g, c, i) else 1)) % 2 == 0 else 67108864 - (u + 1) // 2
@table(6 * 2560 * 1024)
def sQ(x: Nat) -> Nat:
    i = x // 1024 % 2560
    c = x // 1024 // 2560 % 3
    g = x // 1024 // 2560 // 3
    return pk(sGet(g, c, i, 2 * (x % 1024)), sGet(g, c, i, 2 * (x % 1024) + 1)) if i <= mm * mm and x % 1024 < sH(g, c, sB(i) % 2) else 0
def sAd(g: Nat, c: Nat, i: Nat) -> Nat:
    return ((3 * g + c) * 2560 + i) * 1024
@table(2, 3, mm * mm + 1, mm * mm + 1)
def sD(g: Nat, c: Nat, i: Nat, j: Nat) -> Nat:
    u = sAd(g, c, i)
    v = sAd(g, c, j)
    return sum(macC(sQ(u + l), sQ(v + l)) for l in range(sH(g, c, sB(i) % 2))) if j <= i and sB(i) % 2 == sB(j) % 2 else 0
def sZ0(g: Nat, c: Nat, i: Nat, j: Nat) -> Real:
    return sSc(g, c, i) * sSc(g, c, j) * 0.5 * (real(sD(g, c, i, j)) - real(sH(g, c, sB(i) % 2) * 18014398509481984)) if sB(i) % 2 == sB(j) % 2 else 0
def sZ(g: Nat, c: Nat, i: Nat, j: Nat) -> Real:
    return sZ0(g, c, max(i, j), min(i, j))
def fDg(g: Nat, p: Nat, q: Nat) -> Real: ...
def fW5(g: Nat, p: Nat, q: Nat, r: Nat, s: Nat) -> Real:
    return (fDg(g, p, q) ** 2 if q == s else 0) if p == r else 0
def fh5(g: Nat, p: Nat, q: Nat) -> Real:
    return sum(fDg(g, p, x) ** 2 for x in range(mm)) if p == q else 0
def fW1(g: Nat, p: Nat, q: Nat, r: Nat, s: Nat) -> Real:
    return (((sum(fN(g, x, p, q, x, r, s) for x in range(mm)) + fE(g, 0, p, q, r, s) if s < oo else 0) if r < oo else 0) if q < oo else 0) if p < oo else 0
def fW2(g: Nat, p: Nat, q: Nat, r: Nat, s: Nat) -> Real:
    return (sum(2 * fN(g, p, x, r, s, x, q) - fN(g, p, x, r, s, q, x) - fN(g, p, r, x, s, x, q) for x in range(oo)) if r < oo else 0) if q < oo else 0
def fW3(g: Nat, p: Nat, q: Nat, r: Nat, s: Nat) -> Real:
    return (sum(fN(g, p, s, x, r, q, x) for x in range(oo)) if s < oo else 0) if q < oo else 0
def fW4(g: Nat, p: Nat, q: Nat, r: Nat, s: Nat) -> Real:
    return (fNL(g, p, q, r, s) if s < oo else 0) if r < oo else 0
@table(2, mm, mm, mm, mm)
def fW(g: Nat, p: Nat, q: Nat, r: Nat, s: Nat) -> Real:
    return (fG(g, mE(p), mE(q), r, s) - 0.5 * fH(g, p, q, r, s) - 0.5 * kYY(g, p, r, s, q) - fW1(g, p, q, r, s) - fW2(g, p, q, r, s) + fW3(g, p, q, r, s) - 2 * fW4(g, p, q, r, s) + fW5(g, p, q, r, s)
        - sZ(g, 0, p * mm + r, s * mm + q) + 2 * sZ(g, 1, p * mm + s, r * mm + q) + sZ(g, 1, p * mm + r, s * mm + q) - sZ(g, 2, p * mm + q, r * mm + s))
def fh1(g: Nat, p: Nat, q: Nat) -> Real:
    return sum(2 * fN(g, p, r, s, q, r, s) - fN(g, p, r, s, q, s, r) for r in range(oo) for s in range(oo))
def fh2(g: Nat, p: Nat, q: Nat) -> Real:
    return sum(fLp(g, eX(s, a), r) * (2 * ft(g, eX(s, a), p, r, q) - ft(g, eX(s, a), p, q, r)) for s in range(2) for a in range(2 * eH(s)) for r in range(oo)) if q < oo else 0
def fh3(g: Nat, p: Nat, q: Nat) -> Real:
    return sum(fL(g, eX(s, a), p) * fL(g, eX(s, a), q) - fLp(g, eX(s, a), p) * fLp(g, eX(s, a), q) for s in range(2) for a in range(2 * eH(s)))
def fh0(g: Nat, p: Nat, q: Nat) -> Real:
    return fMi(g, mE(p), q) + (fKd(g, mE(p) % 2, mE(p) // 2) if p == q else 0)
@table(2, mm, mm)
def fh(g: Nat, p: Nat, q: Nat) -> Real:
    return (fh0(g, p, q) - kLd(g, p, q) - 0.5 * kYS(g, p, q) - fh1(g, p, q) - 2 * fh2(g, p, q) - fh3(g, p, q) - 2 * fh5(g, p, q) - sum(sZ(g, 0, p * mm + x, q * mm + x) for x in range(mm)) - 3 * sum(sZ(g, 1, p * mm + x, q * mm + x) for x in range(mm))
        - sum(sZ(g, 2, x * mm + p, q * mm + x) + sZ(g, 2, p * mm + x, x * mm + q) - 2 * sZ(g, 2, x * mm + p, x * mm + q) - 2 * sZ(g, 2, p * mm + x, q * mm + x) for x in range(mm)))
def fB(g: Nat, i: Nat, p: Nat) -> Real: ...
@table(2)
def fLow(g: Nat) -> Real:
    return (kC0(g) - 2 * kEr(g) - sum(2 * (fDe(g, eX(s, a)) / fKa(g, 1, eX(s, a)) * 2) ** 2 for s in range(2) for a in range(2 * eH(s))) - 2 * sum(fLp(g, eX(s, a), p) * fLp(g, eX(s, a), p) for s in range(2) for a in range(2 * eH(s)) for p in range(mm))
        - sZ(g, 0, mm * mm, mm * mm) - sum(4 * sZ(g, 2, x * mm + p, x * mm + p) - 2 * sZ(g, 2, x * mm + p, p * mm + x) for p in range(mm) for x in range(mm)) - 2 * sum(fB(g, i, p) * fB(g, i, p) for i in range(mm) for p in range(mm)))
assert all(show(fLow(g)) < 0 for g in range(2))
assert all(psd(mm, lambda p, q: fh(g, p, q) - 2 * sZ(g, 0, p * mm + q, mm * mm) + sum(fB(g, i, p) * fB(g, i, q) for i in range(mm))) for g in range(2))
assert all(psd(mm * mm, lambda i, j: fW(g, i // mm, i % mm, j // mm, j % mm) + fW(g, i % mm, i // mm, j % mm, j // mm)) for g in range(2))

def uNp(s: Nat) -> Nat: ...
def uMs(s: Nat) -> Nat: ...
def uC(g: Nat, s: Nat, i: Nat, j: Nat) -> Real: ...
def uPS(p: Nat) -> Nat: ...
def uPI(p: Nat) -> Nat: ...
def uNJ() -> Nat: ...
def uJ(J: Nat, k: Nat) -> Nat: ...
def uJI(j: Nat, u: Nat, l: Nat, v: Nat) -> Nat: ...
def uT0(g: Nat, i: Nat, j: Nat, a: Nat, b: Nat) -> Nat: ...
def uTs() -> Real: ...
def uNv() -> Nat: ...
def uNm() -> Nat: ...
def uTop(g: Nat) -> Real: ...
@table(2, 2, uNp(0), uNp(0))
def uS(g: Nat, s: Nat, j: Nat, l: Nat) -> Real:
    return oPf(g + 2, 6, s, j, l)
@table(2, 2, uMs(0), uMs(0))
def uCS(g: Nat, s: Nat, i: Nat, j: Nat) -> Real:
    return sum(uC(g, s, j, p) * sum(uS(g, s, p, q) * uC(g, s, i, q) for q in range(uNp(s))) for p in range(uNp(s)))
@table(2, 2, uMs(0), uMs(0))
def uW(g: Nat, s: Nat, i: Nat, j: Nat) -> Real:
    return uCS(g, s, i, j) - sum(uW(g, s, k, j) * uW(g, s, k, i) / uW(g, s, k, k) for k in range(i))
@table(2, 2, uMs(0), uNp(0))
def uU(g: Nat, s: Nat, i: Nat, p: Nat) -> Real:
    return (uC(g, s, i, p) - sum(uW(g, s, k, i) / sqrt(uW(g, s, k, k)) * uU(g, s, k, p) for k in range(i))) / sqrt(uW(g, s, i, i))
@table(2, uNJ(), 5)
def uD(g: Nat, J: Nat, k: Nat) -> Real:
    return gC(g + 2, uJ(J, 0), uJ(J, 1), uJ(J, 2), uJ(J, 3), k) if k < 3 else gA(g + 2, uJ(J, 0)) + gA(g + 2, uJ(J, 2)) if k == 3 else gK(gA(g + 2, uJ(J, 0)), gA(g + 2, uJ(J, 2)), gD(g + 2, uJ(J, 0), uJ(J, 1), uJ(J, 2), uJ(J, 3)))
def uRf(g: Nat, J: Nat, L: Nat) -> Real:
    a = uD(g, J, 3)
    b = uD(g, L, 3)
    return uD(g, J, 4) * uD(g, L, 4) * (2 * gPi0 ** 2 * sqrt(gPi0 / (a + b)) / (a * b) * gF(a * b / (a + b) * ((uD(g, J, 0) - uD(g, L, 0)) ** 2 + (uD(g, J, 1) - uD(g, L, 1)) ** 2 + (uD(g, J, 2) - uD(g, L, 2)) ** 2)))
def uR0(g: Nat, J: Nat, L: Nat) -> Real:
    return uRf(g, J, L) if L <= J else 0
def uR(g: Nat, J: Nat, L: Nat) -> Real:
    return uR0(g, max(J, L), min(J, L))
@table(2, 1, uNJ())
def uh(g: Nat, z: Nat, J: Nat) -> Real:
    return oCore(0, 7, gA(g + 2, uJ(J, 0)), gA(g + 2, uJ(J, 2)), gD(g + 2, uJ(J, 0), uJ(J, 1), uJ(J, 2), uJ(J, 3)), 0, 0, 0) - uD(g, J, 4) * sum(nZ(g, A) * (2 * gPi0 / uD(g, J, 3) * gF(uD(g, J, 3) * nD(g, A, uD(g, J, 0), uD(g, J, 1), uD(g, J, 2) ** 2))) for A in range(5))
def uKI(p: Nat, q: Nat) -> Nat: ...
def uK(K: Nat, k: Nat) -> Nat: ...
def uNK() -> Nat: ...
@table(2, 1, uNp(0) + uNp(1), uNp(0) + uNp(1))
def uA0(g: Nat, J: Nat, x: Nat, y: Nat) -> Real:
    j = x % uNp(0)
    l = y % uNp(0)
    return pm(x // uNp(0), pm(y // uNp(0), uh(g, J, uJI(j, 0, l, 0)), uh(g, J, uJI(j, 0, l, 1))), pm(y // uNp(0), uh(g, J, uJI(j, 1, l, 0)), uh(g, J, uJI(j, 1, l, 1))))
@table(2, 1, uNm(), uNp(0) + uNp(1))
def uH0(g: Nat, J: Nat, q: Nat, x: Nat) -> Real:
    s = uPS(q)
    i = uPI(q)
    o = uNp(0) * s
    return sum(uU(g, s, i, l) * uA0(g, J, x, l + o) for l in range(uNp(s)))
@table(2, 1, uNK())
def uM0(g: Nat, J: Nat, K: Nat) -> Real:
    s = uPS(uK(K, 0))
    i = uPI(uK(K, 0))
    o = uNp(0) * s
    q = uK(K, 1)
    return sum(uU(g, s, i, j) * uH0(g, J, q, j + o) for j in range(uNp(s)))
def uA1(g: Nat, J: Nat, x: Nat, y: Nat) -> Real:
    j = x % uNp(0)
    l = y % uNp(0)
    return pm(x // uNp(0), pm(y // uNp(0), uR(g, J, uJI(j, 0, l, 0)), uR(g, J, uJI(j, 0, l, 1))), pm(y // uNp(0), uR(g, J, uJI(j, 1, l, 0)), uR(g, J, uJI(j, 1, l, 1))))
def uH1(g: Nat, J: Nat, q: Nat, x: Nat) -> Real:
    s = uPS(q)
    i = uPI(q)
    o = uNp(0) * s
    return sum(uU(g, s, i, l) * uA1(g, J, x, l + o) for l in range(uNp(s)))
def uM1(g: Nat, J: Nat, K: Nat) -> Real:
    s = uPS(uK(K, 0))
    i = uPI(uK(K, 0))
    o = uNp(0) * s
    q = uK(K, 1)
    return sum(uU(g, s, i, j) * uH1(g, J, q, j + o) for j in range(uNp(s)))
def uA2(g: Nat, J: Nat, x: Nat, y: Nat) -> Real:
    j = x % uNp(0)
    l = y % uNp(0)
    return pm(x // uNp(0), pm(y // uNp(0), uM1(g, uJI(j, 0, l, 0), J), uM1(g, uJI(j, 0, l, 1), J)), pm(y // uNp(0), uM1(g, uJI(j, 1, l, 0), J), uM1(g, uJI(j, 1, l, 1), J)))
def uH2(g: Nat, J: Nat, q: Nat, x: Nat) -> Real:
    s = uPS(q)
    i = uPI(q)
    o = uNp(0) * s
    return sum(uU(g, s, i, l) * uA2(g, J, x, l + o) for l in range(uNp(s)))
def uM2(g: Nat, J: Nat, K: Nat) -> Real:
    s = uPS(uK(K, 0))
    i = uPI(uK(K, 0))
    o = uNp(0) * s
    q = uK(K, 1)
    return sum(uU(g, s, i, j) * uH2(g, J, q, j + o) for j in range(uNp(s)))
def uTn(g: Nat, a: Nat, b: Nat, i: Nat, j: Nat) -> Nat:
    u = uT0(g, max(i, j), min(i, j), max(a, b), min(a, b))
    return 67108864 + (u + 1) // 2 if (u + (1 if i < j else 0) + (1 if a < b else 0)) % 2 == 0 else 67108864 - (u + 1) // 2
@table(2, uNv(), uNv(), 19, 10)
def uP(g: Nat, a: Nat, b: Nat, i: Nat, k: Nat) -> Nat:
    return pk(uTn(g, a, b, i, 2 * k), uTn(g, a, b, i, 2 * k + 1))
def uT(g: Nat, a: Nat, b: Nat, i: Nat, j: Nat) -> Real:
    return uTs() * (real(un(uP(g, a, b, i, j // 2), j) % 134217728) - 67108864)
uTs2 = uTs() ** 2 * 0.5
def uDn(g: Nat, a: Nat, b: Nat, i: Nat, c: Nat, d: Nat, j: Nat) -> Nat:
    return sum(macC(uP(g, a, b, i, k), uP(g, c, d, j, k)) for k in range(10))
def uX(g: Nat, a: Nat, b: Nat, c: Nat, d: Nat) -> Real:
    return uTs2 * (real(sum(uDn(g, a, b, i, c, d, i) for i in range(19))) - real(19 * 180143985094819840))
@table(2, uNv(), 19, uNv(), 19)
def uY(g: Nat, a: Nat, i: Nat, b: Nat, j: Nat) -> Real:
    return uTs2 * (real(sum(uDn(g, a, c, i, b, c, j) for c in range(uNv()))) - real(uNv() * 180143985094819840))
@table(2, uNv(), uNv())
def uGv(g: Nat, a: Nat, b: Nat) -> Real:
    return 8 * sum(uX(g, a, c, b, c) for c in range(uNv()))
@table(2, 19, 19)
def uGh(g: Nat, i: Nat, j: Nat) -> Real:
    return 8 * sum(uY(g, a, i, a, j) for a in range(uNv()))
@table(2)
def uNrm(g: Nat) -> Real:
    return 1 + sum(uGv(g, a, a) for a in range(uNv())) / 2
def uG1(g: Nat, p: Nat, q: Nat) -> Real:
    return (oI(p, q) * uNrm(g) - uGh(g, q, p) if q < 19 else 0) if p < 19 else 0 if q < 19 else uGv(g, p - 19, q - 19)
def uGm(g: Nat, a: Nat, i: Nat, b: Nat, j: Nat) -> Real:
    return oI(i, j) * uGv(g, a, b) - 16 * uY(g, a, j, b, i)
def uGo(g: Nat, i: Nat, j: Nat, k: Nat, l: Nat) -> Real:
    return uNrm(g) * (oI(i, k) * oI(j, l) - oI(i, l) * oI(j, k)) - oI(i, k) * uGh(g, l, j) - oI(j, l) * uGh(g, k, i) + oI(i, l) * uGh(g, k, j) + oI(j, k) * uGh(g, l, i) + 8 * sum(uT(g, a, b, k, l) * uT(g, a, b, i, j) for a in range(uNv()) for b in range(uNv()))
def uG2(g: Nat, p: Nat, q: Nat, r: Nat, s: Nat) -> Real:
    return ((((uGo(g, p, q, r, s) if s < 19 else 0) if r < 19 else 0 if s < 19 else 4 * uT(g, r - 19, s - 19, p, q)) if q < 19 else
        (0 if s < 19 else uGm(g, q - 19, p, s - 19, r)) if r < 19 else -uGm(g, q - 19, p, r - 19, s) if s < 19 else 0) if p < 19 else
        ((0 if s < 19 else -uGm(g, p - 19, q, s - 19, r)) if r < 19 else uGm(g, p - 19, q, r - 19, s) if s < 19 else 0) if q < 19 else
        (4 * uT(g, p - 19, q - 19, r, s) if s < 19 else 0) if r < 19 else 0 if s < 19 else 8 * uX(g, p - 19, q - 19, r - 19, s - 19))
def uEn(g: Nat) -> Real:
    M = 19 + uNv()
    return nE(g) * uNrm(g) + sum(uM0(g, 0, uKI(p // 2, q // 2)) * uG1(g, p, q) if p % 2 == q % 2 else 0 for p in range(M) for q in range(M)) + sum(uM2(g, uKI(r // 2, s // 2), uKI(p // 2, q // 2)) * uG2(g, p, r, q, s) if p % 2 == q % 2 and r % 2 == s % 2 else 0 for p in range(M) for q in range(M) for r in range(M) for s in range(M)) / 2
def uEw(g: Nat) -> Real:
    @table(uNJ(), uNJ())
    def uR0_(J: Nat, L: Nat) -> Real:
        return uRf(g, J, L) if L <= J else 0
    def uR_(J: Nat, L: Nat) -> Real:
        return uR0_(max(J, L), min(J, L))
    @table(uNJ(), uNp(0) + uNp(1), uNp(0) + uNp(1))
    def uA1_(J: Nat, x: Nat, y: Nat) -> Real:
        j = x % uNp(0)
        l = y % uNp(0)
        return pm(x // uNp(0), pm(y // uNp(0), uR_(J, uJI(j, 0, l, 0)), uR_(J, uJI(j, 0, l, 1))), pm(y // uNp(0), uR_(J, uJI(j, 1, l, 0)), uR_(J, uJI(j, 1, l, 1))))
    @table(uNJ(), uNm(), uNp(0) + uNp(1))
    def uH1_(J: Nat, q: Nat, x: Nat) -> Real:
        s = uPS(q)
        i = uPI(q)
        o = uNp(0) * s
        return sum(uU(g, s, i, l) * uA1_(J, x, l + o) for l in range(uNp(s)))
    @table(uNJ(), uNK())
    def uM1_(J: Nat, K: Nat) -> Real:
        s = uPS(uK(K, 0))
        i = uPI(uK(K, 0))
        o = uNp(0) * s
        q = uK(K, 1)
        return sum(uU(g, s, i, j) * uH1_(J, q, j + o) for j in range(uNp(s)))
    @table(uNK(), uNp(0) + uNp(1), uNp(0) + uNp(1))
    def uA2_(J: Nat, x: Nat, y: Nat) -> Real:
        j = x % uNp(0)
        l = y % uNp(0)
        return pm(x // uNp(0), pm(y // uNp(0), uM1_(uJI(j, 0, l, 0), J), uM1_(uJI(j, 0, l, 1), J)), pm(y // uNp(0), uM1_(uJI(j, 1, l, 0), J), uM1_(uJI(j, 1, l, 1), J)))
    @table(uNK(), uNm(), uNp(0) + uNp(1))
    def uH2_(J: Nat, q: Nat, x: Nat) -> Real:
        s = uPS(q)
        i = uPI(q)
        o = uNp(0) * s
        return sum(uU(g, s, i, l) * uA2_(J, x, l + o) for l in range(uNp(s)))
    @table(uNK(), uNK())
    def uM2_(J: Nat, K: Nat) -> Real:
        s = uPS(uK(K, 0))
        i = uPI(uK(K, 0))
        o = uNp(0) * s
        q = uK(K, 1)
        return sum(uU(g, s, i, j) * uH2_(J, q, j + o) for j in range(uNp(s)))
    def uEn_() -> Real:
        M = 19 + uNv()
        return nE(g) * uNrm(g) + sum(uM0(g, 0, uKI(p // 2, q // 2)) * uG1(g, p, q) if p % 2 == q % 2 else 0 for p in range(M) for q in range(M)) + sum(uM2_(uKI(r // 2, s // 2), uKI(p // 2, q // 2)) * uG2(g, p, r, q, s) if p % 2 == q % 2 and r % 2 == s % 2 else 0 for p in range(M) for q in range(M) for r in range(M) for s in range(M)) / 2
    return uEn_()
assert all(0 < uW(g, s, i, i) for g in range(2) for s in range(2) for i in range(uMs(s)))
assert uNp(1) <= uNp(0) and 19 + uNv() == 2 * uNm() and all(uPS(p) < 2 and uPI(p) < uMs(uPS(p)) and (p == q or uPS(p) != uPS(q) or uPI(p) != uPI(q)) and (uK(uKI(p, q), 0) == p and uK(uKI(p, q), 1) == q or uK(uKI(p, q), 0) == q and uK(uKI(p, q), 1) == p) for p in range(uNm()) for q in range(uNm()))
def uEq(g: Nat, j: Nat, u: Nat, l: Nat, v: Nat) -> Nat:
    return 1 if j == l and gP(g + 2, j, u, 2) == gP(g + 2, l, v, 2) else 0
assert all(uEq(g, j, u, uJ(uJI(j, u, l, v), 0), uJ(uJI(j, u, l, v), 1)) == 1 and uEq(g, l, v, uJ(uJI(j, u, l, v), 2), uJ(uJI(j, u, l, v), 3)) == 1 or uEq(g, l, v, uJ(uJI(j, u, l, v), 0), uJ(uJI(j, u, l, v), 1)) == 1 and uEq(g, j, u, uJ(uJI(j, u, l, v), 2), uJ(uJI(j, u, l, v), 3)) == 1 for g in range(2) for j in range(uNp(0)) for u in range(2) for l in range(uNp(0)) for v in range(2))
assert all(uT(g, a, b, i, 19) == 0 and all(uT(g, b, a, i, j) == -uT(g, a, b, i, j) and uT(g, a, b, j, i) == -uT(g, a, b, i, j) for j in range(19)) for g in range(2) for a in range(uNv()) for b in range(uNv()) for i in range(19))
assert all(show(uEw(g)) < uTop(g) * show(uNrm(g)) for g in range(2))
assert all((19 + a) % 2 == i % 2 and (19 + b) % 2 == j % 2 or (19 + a) % 2 == j % 2 and (19 + b) % 2 == i % 2 or uT(g, a, b, i, j) == 0 for g in range(2) for a in range(uNv()) for b in range(uNv()) for i in range(19) for j in range(19))

assert -2.72498 < fLow(0) - uTop(1)
assert uTop(0) - fLow(1) < 2.73951
```

## Proof

Comments that start with `-->` or `/->` are Lean's own output: what is new in the first goal and its hypotheses before the next tactic, apart from very long entries. In them, … is a subterm that hasn't changed since that goal or hypothesis was last shown.

```lean
-- Left out here: 1415 repetitive declarations (quad, quad_add, quad_sub, …, overlap_wave).
section
open Finset
syntax "𝚺 " ident+ " ≺ " term:max ", " term:67 : term
macro_rules
  | `(𝚺 $i:ident ≺ $n, $b) => `(Finset.sum (Finset.range $n) fun $i:ident => $b)
  | `(𝚺 $i:ident $j:ident $k:ident* ≺ $n, $b) =>
    `(Finset.sum (Finset.range $n) fun $i:ident => 𝚺 $j $k* ≺ $n, $b)
syntax "pullc " num : conv
macro_rules
  | `(conv| pullc $n) => do
    if n.getNat = 0 then `(conv| skip) else
    if n.getNat = 1 then `(conv| rewrite [Finset.sum_comm]) else
    `(conv| ((conv => (enter [2, x]; pullc $(Lean.Syntax.mkNumLit (toString (n.getNat - 1))))); rewrite [Finset.sum_comm]))
syntax "sums" (ppSpace colGt num)* : tactic
macro_rules
  | `(tactic| sums) => `(tactic| skip)
  | `(tactic| sums $n $k*) =>
    if n.getNat = 0 then `(tactic| (refine Finset.sum_congr rfl fun _ _ => ?_; sums $k*)) else
    `(tactic| ((conv_lhs => pullc $n) <;> (refine Finset.sum_congr rfl fun _ _ => ?_; sums $k*)))
macro "sring" ns:(ppSpace colGt num)* : tactic =>
  `(tactic| (try simp only [Finset.mul_sum, Finset.sum_mul, Finset.sum_div]) <;> (sums $ns*) <;> ring)
namespace LB
theorem sum_cut {M : Type*} [AddCommMonoid M] {o m : ℕ} (h : o ≤ m) (f : ℕ → M) :
    (𝚺 i ≺ m, if i < o then f i else 0) = 𝚺 i ≺ o, f i := by
  rw [← sum_filter]; congr 1; ext i; simp; omega
theorem sum_ext {M : Type*} [AddCommMonoid M] {o m : ℕ} (h : o ≤ m) {f : ℕ → M}
    (hf : ∀ i, o ≤ i → i < m → f i = 0) : (𝚺 i ≺ m, f i) = 𝚺 i ≺ o, f i :=
  (sum_subset (range_mono h) fun i hi hn => hf i (by simpa using hn) (by simpa using hi)).symm
theorem sum_two {M : Type*} [AddCommMonoid M] (n : ℕ) (f : ℕ → M) :
    (𝚺 p ≺ (2 * n), f p) = 𝚺 s ≺ 2, 𝚺 i ≺ n, f (2 * i + s) := by
  rw [sum_comm]
  induction n with
  | zero => simp
  | succ n ih =>
    rw [Nat.mul_succ, sum_range_succ, sum_range_succ, ih, sum_range_succ _ n]; simp [sum_range_succ, add_assoc]
theorem sum2 {M : Type*} [AddCommMonoid M] (f : ℕ → M) : (𝚺 p ≺ 2, f p) = f 0 + f 1 := by
  simp [sum_range_succ]
theorem sum_cg {M : Type*} [AddCommMonoid M] {n : ℕ} {f g : ℕ → M} (h : ∀ i < n, f i = g i) :
    (𝚺 i ≺ n, f i) = 𝚺 i ≺ n, g i := sum_congr rfl fun i hi => h i (mem_range.1 hi)
theorem sum_le {n : ℕ} {f g : ℕ → ℝ} (h : ∀ i < n, f i ≤ g i) :
    (𝚺 i ≺ n, f i) ≤ 𝚺 i ≺ n, g i := sum_le_sum fun i hi => h i (mem_range.1 hi)
example (f : ℕ → ℕ → ℕ → ℝ) (n : ℕ) : (𝚺 i j k ≺ n, f i j k) * 2 = 𝚺 k j i ≺ n, 2 * f i j k := by
  sring 2 1 0
end LB
end

-- Module Gs
section
notation "Fn" => Space → ℝ
noncomputable section
set_option maxHeartbeats 200000
namespace LB
open Finset QM Real Numerics
def sg (a : ℝ) (A : Space) (x : Space) : ℝ := exp (-a * ‖x - A‖ ^ 2)
variable {a b p : ℝ} {A B P : Space}
theorem sg_gto : sg a A = gto a A 0 := by ext; simp [sg, gto]
theorem sg_hg (x) : sg a A x = hermiteGauss a 0 (A - x) := by rw [hermiteGauss_zero, norm_sub_rev]; rfl
theorem trial_sg (h : 0 < a) : Trial (sg a A) := sg_gto ▸ trial_gto h
theorem tempered_sg (h : 0 ≤ a) : Tempered (sg a A) := sg_gto ▸ tempered_gto h
theorem sg_pos (x) : 0 < sg a A x := exp_pos _
theorem dsq (A B : Space) : ‖A - B‖ ^ 2 = (A 0 - B 0) ^ 2 + (A 1 - B 1) ^ 2 + (A 2 - B 2) ^ 2 := by
  simp [EuclideanSpace.norm_sq_eq, Fin.sum_univ_three]
theorem sg_mul (h : 0 < a + b) (x) : sg a A x * sg b B x = gK a b (‖A - B‖ ^ 2) * sg (a + b) (productCentre a A b B) x := by
  simp only [sg, gK, ← exp_add, dsq, productCentre]; congr 1; field_simp; ring
theorem sg_ov (hp : 0 < p) (ha : 0 ≤ a) : ∫ x, sg a A x * sg p P x = gO p a (‖P - A‖ ^ 2) := by
  simp only [sg_hg (a := p)]; unfold sg; rw [hermiteGauss_gaussian hp ha, hermiteGauss_zero]; /-> ⊢ √(π / (p + a)) ^ 3 * rexp (-(p * a / (p + a)) * ‖P - A‖ ^ 2) = gO p a (‖P - A‖ ^ 2) -/ rfl
theorem gF_eq (x : ℝ) : gF x = boys 0 x := by
  unfold gF; split_ifs with h
  --> h : 1e-12 < x  ⊢ √(gPi0 / x) / 2 * erf √x = boys 0 x
  · have hx : 0 < x := lt_trans (by norm_num) h
    have := softCoulomb_eq_boys (√x) 1
    --> this : softCoulomb (√x) 1 = 2 * √x / √π * boys 0 (√x ^ 2 * 1 ^ 2)
    rw [softCoulomb_eq_erf _ one_ne_zero] at this
    --> this : erf (√x * 1) / 1 = 2 * √x / √π * boys 0 (√x ^ 2 * 1 ^ 2)
    simp [sq_sqrt hx.le] at this
    --> this : erf √x = 2 * √x / √π * boys 0 x
    rw [this, gPi0, sqrt_div pi_pos.le]; /-> ⊢ √π / √x / 2 * (2 * √x / √π * boys 0 x) = boys 0 x -/ field_simp
  --> h : ¬1e-12 < x  ⊢ boys 0 x = boys 0 x
  · rfl
theorem hc0 (X : Space) : hermiteCoulomb 0 p 0 X = gF (p * ‖X‖ ^ 2) := by
  rw [show (0 : Fin 3 → ℕ) = ![0, 0, 0] by decide, hermiteCoulomb_zero, gF_eq]
  --> ⊢ (-2 * p) ^ 0 * boys 0 (p * (X.ofLp 0 ^ 2 + X.ofLp 1 ^ 2 + X.ofLp 2 ^ 2)) = boys 0 (p * ‖X‖ ^ 2)
  simp [EuclideanSpace.norm_sq_eq, Fin.sum_univ_three]
theorem sg_coul (hp : 0 < p) : ∫ x, 1 / ‖x - A‖ * sg p P x = 2 * π / p * gF (p * ‖P - A‖ ^ 2) := by
  simp only [sg_hg]; /-> ⊢ ∫ (x : Space), 1 / ‖x - A‖ * hermiteGauss p 0 (P - x) = 2 * π / p * gF (p * ‖P - A‖ ^ 2) -/ rw [hermiteGauss_coulomb hp, hc0]
theorem sg_rep (ha : 0 < a) (hb : 0 < b) : ∫ x, ∫ y, sg a A x * sg b B y / ‖x - y‖ =
    2 * π ^ 2 * √(π / (a + b)) / (a * b) * gF (a * b / (a + b) * ‖A - B‖ ^ 2) := by
  simp only [sg_hg]; rw [hermiteGauss_repulsion ha hb]; /-> ⊢ … * ((-1) ^ (0 0 + 0 1 + 0 2) * hermiteCoulomb 0 (a * b / (a + b)) (0 + 0) (A - B)) = 2 * π ^ 2 * √(π / (a + b)) / (a * b) * gF (a * b / (a + b) * ‖A - B‖ ^ 2) -/ simp [hc0]
theorem sg_kin (h : 0 < a + b) : form₁ (fun _ => 0) (sg a A) (sg b B) =
    a * b / (a + b) * (3 - 2 * (a * b / (a + b)) * ‖A - B‖ ^ 2) * gO a b (‖A - B‖ ^ 2) ∨ ¬(0 < a ∧ 0 < b) := by
  rw [or_iff_not_imp_right, not_not]; rintro ⟨ha, hb⟩
  --> ha : 0 < a;  hb : 0 < b
  --> ⊢ form₁ (fun x => 0) (sg a A) (sg b B) = a * b / (a + b) * (3 - 2 * (a * b / (a + b)) * ‖A - B‖ ^ 2) * gO a b (‖A - B‖ ^ 2)
  have o (A B : ℝ) : qm_overlap a A 0 b B 0 = exp (-(a * b / (a + b)) * (A - B) ^ 2) * √(π / (a + b)) := by
    simp only [qm_overlap, qm_product]; rw [qm_expansion]; simp
  have e0 (t h u v) : qm_expansion 0 0 t h u v = if t = 0 then 1 else 0 := by rw [qm_expansion]; /-> ⊢ (if 0 + 0 < t then 0 else if 0 > 0 then (if t = 0 then 0 else h * qm_expansion (0 - 1) 0 (t - 1) h u v) + u * qm_expansion (0 - 1) 0 t h u v + ↑(t + 1) * qm_expansion (0 - 1) 0 (t + 1) h u v else if 0 > 0 then (if t = 0 then 0 else h * qm_expansion 0 (0 - 1) (t - 1) h u v) + v * qm_expansion 0 (0 - 1) t h u v + ↑(t + 1) * qm_expansion 0 (0 - 1) (t + 1) h u v else 1) = if t = 0 then 1 else 0 -/ cases t <;> simp
  have e1 (h u v) : qm_expansion 0 1 0 h u v = v := by rw [qm_expansion]; /-> ⊢ (if 0 + 1 < 0 then 0 else if 0 > 0 then (if 0 = 0 then 0 else h * qm_expansion (0 - 1) 1 (0 - 1) h u v) + u * qm_expansion (0 - 1) 1 0 h u v + ↑(0 + 1) * qm_expansion (0 - 1) 1 (0 + 1) h u v else if 1 > 0 then (if 0 = 0 then 0 else h * qm_expansion 0 (1 - 1) (0 - 1) h u v) + v * qm_expansion 0 (1 - 1) 0 h u v + ↑(0 + 1) * qm_expansion 0 (1 - 1) (0 + 1) h u v else 1) = v -/ simp [e0]
  have e2 (h u v) : qm_expansion 0 1 1 h u v = h := by rw [qm_expansion]; /-> ⊢ (if 0 + 1 < 1 then 0 else if 0 > 0 then (if 1 = 0 then 0 else h * qm_expansion (0 - 1) 1 (1 - 1) h u v) + u * qm_expansion (0 - 1) 1 1 h u v + ↑(1 + 1) * qm_expansion (0 - 1) 1 (1 + 1) h u v else if 1 > 0 then (if 1 = 0 then 0 else h * qm_expansion 0 (1 - 1) (1 - 1) h u v) + v * qm_expansion 0 (1 - 1) 1 h u v + ↑(1 + 1) * qm_expansion 0 (1 - 1) (1 + 1) h u v else 1) = h -/ simp [e0]
  have e3 (h u v) : qm_expansion 1 1 0 h u v = u * v + h := by rw [qm_expansion]; /-> ⊢ (if 1 + 1 < 0 then 0 else if 1 > 0 then (if 0 = 0 then 0 else h * qm_expansion (1 - 1) 1 (0 - 1) h u v) + u * qm_expansion (1 - 1) 1 0 h u v + ↑(0 + 1) * qm_expansion (1 - 1) 1 (0 + 1) h u v else if 1 > 0 then (if 0 = 0 then 0 else h * qm_expansion 1 (1 - 1) (0 - 1) h u v) + v * qm_expansion 1 (1 - 1) 0 h u v + ↑(0 + 1) * qm_expansion 1 (1 - 1) (0 + 1) h u v else 1) = u * v + h -/ simp [e1, e2]
  have s (A B : ℝ) : qm_slopes a A 0 b B 0 = 2 * (a * b / (a + b)) * (1 - 2 * (a * b / (a + b)) * (A - B) ^ 2) * qm_overlap a A 0 b B 0 := by
    rw [o]; simp [qm_slopes, qm_overlap, qm_product, e3]; field_simp; /-> ⊢ 2 * a * b * (A - B) * (B - A) + (a + b) = a + b - 2 * a * b * (A - B) ^ 2 -/ ring
  have := trial_gto (A := A) (l := 0) ha; have := trial_gto (A := B) (l := 0) hb
  --> this✝ : Trial (gto a A 0);  this : Trial (gto b B 0)
  simp only [form₁, zero_mul, add_zero, sg_gto]
  --> ⊢ ∫ (x : Space), ∑ x_1, pd (unit x_1) (gto a A 0) x * pd (unit x_1) (gto b B 0) x / 2 = …
  rw [integral_finsetSum _ fun _ _ => by fun_prop]
  --> ⊢ ∑ i, ∫ (a_1 : Space), pd (unit i) (gto a A 0) a_1 * pd (unit i) (gto b B 0) a_1 / 2 = …
  simp only [integral_div, gto_slopes h]
  --> ⊢ ∑ x, (∏ x_1, if x_1 = x then qm_slopes a (A.ofLp x_1) (0 x_1) b (B.ofLp x_1) (0 x_1) else qm_overlap a (A.ofLp x_1) (0 x_1) b (B.ofLp x_1) (0 x_1)) / 2 = …
  simp only [Fin.sum_univ_three, Fin.prod_univ_three, Pi.zero_apply, s, o, gO, gK, dsq, mul_add (-_), exp_add, gPi0, Fin.reduceEq, if_true, if_false]
  generalize a * b / (a + b) = q; rw [mul_add (-q), mul_add (-q), exp_add, exp_add]; /-> q : ℝ  ⊢ (long) -/ ring
def pt (g j u : ℕ) : Space := !₂[gP g j u 0, gP g j u 1, gP g j u 2]
def pc (g j u l v : ℕ) : Space := !₂[gC g j u l v 0, gC g j u l v 1, gC g j u l v 2]
def nuc (g a : ℕ) : Space := !₂[nX g a 0, nX g a 1, nX g a 2]
def gm (g j u : ℕ) : Space → ℝ := sg (gA g j) (pt g j u)
theorem gA_pos (g j) : 0 < gA g j := exp_pos _
theorem gAA (g j l) : 0 < gA g j + gA g l := add_pos (gA_pos ..) (gA_pos ..)
@[fun_prop] theorem trial_gm (g j u) : Trial (gm g j u) := trial_sg (gA_pos ..)
theorem pt_d (g j u l v) : ‖pt g j u - pt g l v‖ ^ 2 = gD g j u l v := by rw [dsq]; /-> ⊢ ((pt g j u).ofLp 0 - (pt g l v).ofLp 0) ^ 2 + ((pt g j u).ofLp 1 - (pt g l v).ofLp 1) ^ 2 + ((pt g j u).ofLp 2 - (pt g l v).ofLp 2) ^ 2 = gD g j u l v -/ rfl
theorem pc_d (g j u l v h a) : ‖pc g j u l v - nuc h a‖ ^ 2 = nD h a (gC g j u l v 0) (gC g j u l v 1) (gC g j u l v 2 ^ 2) := by
  have : nX h a 2 = 0 := by simp [nX]
  simp [dsq, pc, nuc, nD, this]
theorem gm_mul (g j u l v x) : gm g j u x * gm g l v x = gK (gA g j) (gA g l) (gD g j u l v) * sg (gA g j + gA g l) (pc g j u l v) x := by
  rw [gm, gm, sg_mul (gAA ..), pt_d]; congr 2; ext k; /-> k : Fin 3  ⊢ (productCentre (gA g j) (pt g j u) (gA g l) (pt g l v)).ofLp k = (pc g j u l v).ofLp k -/ fin_cases k <;> rfl
theorem gm_pot (V : Space → ℝ) (g j u l v) : ∫ x, V x * (gm g j u x * gm g l v x) =
    gK (gA g j) (gA g l) (gD g j u l v) * ∫ x, V x * sg (gA g j + gA g l) (pc g j u l v) x := by
  simp only [gm_mul, mul_left_comm (V _), integral_const_mul]
theorem gD_m (g j l) {v} (h : v < 2) : gD g j 1 l v = gD g j 0 l (1 - v) := by
  interval_cases v <;> simp [gD, gP] <;> ring
theorem gC_m (g j l k) {v} (h : v < 2) : gC g j 1 l v k = if k = 2 then -gC g j 0 l (1 - v) k else gC g j 0 l (1 - v) k := by
  interval_cases v <;> split_ifs with h <;> simp [gC, gP, h] <;> ring
def gsum (n : ℕ) (c e : ℕ → ℝ) (A x : Space) : ℝ := 𝚺 t ≺ n, c t * sg (e t) A x
theorem tempered_gsum {n c e} (h : ∀ t, 0 ≤ e t) : Tempered (gsum n c e A) := by
  have := fun t => tempered_sg (A := A) (h t)
  --> this : ∀ (t : ℕ), Tempered (sg (e t) A)
  unfold gsum; /-> ⊢ Tempered fun x => ∑ t ∈ range n, c t * sg (e t) A x -/ fun_prop
theorem gsum_ov {n c e} (h : ∀ t, 0 ≤ e t) (hp : 0 < p) : ∫ x, gsum n c e A x * sg p P x = 𝚺 t ≺ n, c t * gO p (e t) (‖P - A‖ ^ 2) := by
  simp only [gsum, sum_mul, mul_assoc]
  --> ⊢ ∫ (x : Space), ∑ x_1 ∈ range n, c x_1 * (sg (e x_1) A x * sg p P x) = …
  rw [integral_finsetSum _ fun t _ => (((trial_sg hp).rapid.slow_mul (tempered_sg (h t)).slow).const_mul _).integrable]
  --> ⊢ ∑ i ∈ range n, ∫ (a : Space), c i * (sg (e i) A a * sg p P a) = ∑ t ∈ range n, c t * gO p (e t) (‖P - A‖ ^ 2)
  simp only [integral_const_mul, sg_ov hp (h _)]
def nucs (g : ℕ) := nucleiOf 5 (nZ g) (nX g)
theorem nucsA : geometryA = nucs 0 := rfl
theorem nucsB : geometryB = nucs 1 := rfl
theorem nucs_rep (g) : nuclearRepulsion (nucs g) = nE g := nuclearRepulsion_nucleiOf
theorem nucs_sum (g) (y : Space) : ((nucs g).map fun n => n.1 / ‖y - n.2‖).sum = 𝚺 a ≺ 5, nZ g a / ‖y - nuc g a‖ := sum_nucleiOf _
theorem nZ_pos (g a) : 0 < nZ g a := by unfold nZ; /-> ⊢ 0 < if a = 0 then 4 else if a = 1 then if g = 0 then 6 else 7 else if a = 2 then if g = 0 then 7 else 6 else 1 -/ split_ifs <;> norm_num
def chi (g s j : ℕ) : Fn := fun x => gm g j 0 x + sgn s * gm g j 1 x
@[fun_prop] theorem trial_chi (g s j) : Trial (chi g s j) := by unfold chi; /-> ⊢ Trial fun x => gm g j 0 x + sgn s * gm g j 1 x -/ fun_prop
def lc (n : ℕ) (c : ℕ → ℝ) (f : ℕ → Fn) : Fn := fun x => 𝚺 j ≺ n, c j * f j x
theorem trial_lc {n c f} (h : ∀ j, Trial (f j)) : Trial (lc n c f) := by unfold lc; fun_prop
section
variable {Q : Fn → Fn → ℝ} (hQ : IsForm Trial Q) {f h w : Fn}
include hQ
theorem f_addr (t : ℝ) (hf : Trial f) (hh : Trial h) (hw : Trial w) : Q w (fun x => f x + t * h x) = Q w f + t * Q w h := by
  rw [add_comm, ← hQ.linear w hw t h f hh hf]; congr 1; ext; /-> x✝ : Space  ⊢ f x✝ + t * h x✝ = (t • h + f) x✝ -/ simp [add_comm]
theorem f_addl (t : ℝ) (hf : Trial f) (hh : Trial h) (hw : Trial w) : Q (fun x => f x + t * h x) w = Q f w + t * Q h w := by
  rw [hQ.symm _ _ (by fun_prop) hw, f_addr hQ t hf hh hw, hQ.symm _ _ hw hf, hQ.symm _ _ hw hh]
theorem f_lcr {n c} {f : ℕ → Fn} (hf : ∀ j, Trial (f j)) (hw : Trial w) : Q w (lc n c f) = 𝚺 j ≺ n, c j * Q w (f j) := by
  induction n with
  | zero =>
    --> ⊢ Q w (lc 0 c f) = ∑ j ∈ range 0, c j * Q w (f j)
    have := hQ.linear w hw 1 0 0 hQ.zero hQ.zero
    --> this : Q w (1 • 0 + 0) = 1 * Q w 0 + Q w 0
    rw [show lc 0 c f = 0 from rfl]; /-> ⊢ Q w 0 = ∑ j ∈ range 0, c j * Q w (f j) -/ simpa using this
  --> ih : Q w (lc n c f) = ∑ j ∈ range n, c j * Q w (f j)
  --> ⊢ Q w (lc (n + 1) c f) = ∑ j ∈ range (n + 1), c j * Q w (f j)
  | succ n ih => rw [sum_range_succ, ← ih, ← f_addr hQ _ (trial_lc hf) (hf n) hw]; congr 1; ext; /-> x✝ : Space  ⊢ lc (n + 1) c f x✝ = lc n c f x✝ + c n * f n x✝ -/ simp [lc, sum_range_succ]
theorem f_lcl {n c} {f : ℕ → Fn} (hf : ∀ j, Trial (f j)) (hw : Trial w) : Q (lc n c f) w = 𝚺 j ≺ n, c j * Q (f j) w := by
  rw [hQ.symm _ _ (trial_lc hf) hw, f_lcr hQ hf hw]; /-> ⊢ ∑ j ∈ range n, c j * Q w (f j) = ∑ j ∈ range n, c j * Q (f j) w -/ simp only [hQ.symm _ _ hw (hf _)]
theorem f_chi (g s j t l) : Q (chi g s j) (chi g t l) = Q (gm g j 0) (gm g l 0) + sgn t * Q (gm g j 0) (gm g l 1) +
    sgn s * (Q (gm g j 1) (gm g l 0) + sgn t * Q (gm g j 1) (gm g l 1)) := by
  refine (f_addl hQ _ (trial_gm ..) (trial_gm ..) (trial_chi ..)).trans ?_
  --> ⊢ Q (gm g j 0) (chi g t l) + sgn s * Q (gm g j 1) (chi g t l) = …
  unfold chi; /-> ⊢ ((Q (gm g j 0) fun x => gm g l 0 x + sgn t * gm g l 1 x) + sgn s * Q (gm g j 1) fun x => gm g l 0 x + sgn t * gm g l 1 x) = … -/ simp only [f_addr hQ _ (trial_gm ..) (trial_gm ..) (trial_gm ..)]
end
@[simp] theorem sgn0 : sgn 0 = 1 := by simp [sgn]
@[simp] theorem sgn1 : sgn 1 = -1 := by simp [sgn]
theorem sgn_mod (s) : sgn (s % 2) = sgn s := by simp [sgn]
theorem symm_tab {T f : ℕ → ℕ → ℝ} (h : ∀ i k, ¬i < k → T i k = f i k) (hs : ∀ i k, f i k = f k i) (i k) : T (max i k) (min i k) = f i k := by
  rcases le_total i k with l | l
  · rw [max_eq_right l, min_eq_left l, h _ _ (not_lt.2 l), hs]
  · rw [max_eq_left l, min_eq_right l, h _ _ (not_lt.2 l)]
end LB
end
end

-- Module Kin
section
noncomputable section
set_option maxHeartbeats 200000
namespace LB
open Finset QM Real Filter Topology
theorem weak_inv (R : Space) (k : Fin 3) : WeakDeriv (unit k) (fun x : Space => 1 / ‖x - R‖) fun x => -(1 / ‖x - R‖ ^ 2 * ((x k - R k) / ‖x - R‖)) := by
  have sl : Slow fun x : Space => (x k - R k) / ‖x - R‖ := Slow.of_bounded (by fun_prop) 1 fun x => by
    --> x : Space  ⊢ |(x.ofLp k - R.ofLp k) / ‖x - R‖| ≤ 1
    rw [abs_div, abs_norm]; /-> ⊢ |x.ofLp k - R.ofLp k| / ‖x - R‖ ≤ 1 -/ exact div_le_one_of_le₀ (by simpa using PiLp.norm_apply_le (x - R) k) (norm_nonneg _)
  have w2 : Weight fun x : Space => 1 / ‖x - R‖ ^ 2 := by fun_prop
  refine .of_lines (by fun_prop) (w2.mul_slow sl).neg ?_
  --> ⊢ ∀ᵐ (x : Space), (Continuous fun t => 1 / ‖x + t • unit k - R‖) ∧ {t | ¬HasDerivAt (fun t => 1 / ‖x + t • unit k - R‖) (-(1 / ‖x + t • unit k - R‖ ^ 2 * (((x + t • unit k).ofLp k - R.ofLp k) / ‖x + t • unit k - R‖))) t}.Countable
  filter_upwards [ae_line_misses (ContinuousLinearMap.id ℝ Space) Function.surjective_id R (unit k)] with x hx
  --> x : Space;  hx : ∀ (t : ℝ), (ContinuousLinearMap.id ℝ Space) (x + t • unit k) ≠ R
  have H (t : ℝ) : HasDerivAt (fun t : ℝ => 1 / ‖x + t • unit k - R‖) (-(1 / ‖x + t • unit k - R‖ ^ 2 * (((x + t • unit k) k - R k) / ‖x + t • unit k - R‖))) t := by
    have ne : x + t • unit k ≠ R := hx t
    have d : DifferentiableAt ℝ (fun y : Space => ‖y - R‖) (x + t • unit k) := (differentiableAt_id.sub_const R).norm ℝ (sub_ne_zero.2 ne)
    have l : HasDerivAt (fun t : ℝ => x + t • unit k) (unit k) t := by simpa using ((hasDerivAt_id t).smul_const (unit k)).const_add x
    have := (d.hasFDerivAt.comp_hasDerivAt t l).inv (by simpa [sub_eq_zero] using ne)
    --> this : HasDerivAt ((fun y => ‖y - R‖) ∘ fun t => x + t • unit k)⁻¹ (-(fderiv ℝ (fun y => ‖y - R‖) (x + t • unit k)) (unit k) / ((fun y => ‖y - R‖) ∘ fun t => x + t • unit k) t ^ 2) t
    have e := pd_norm k ne
    --> e : pd (unit k) (fun y => ‖y - R‖) (x + t • unit k) = ((x + t • unit k).ofLp k - R.ofLp k) / ‖x + t • unit k - R‖
    unfold pd at e; rw [e] at this
    --> this : HasDerivAt … (-(((x + t • unit k).ofLp k - R.ofLp k) / ‖x + t • unit k - R‖) / …) t
    --> e : (fderiv ℝ (fun y => ‖y - R‖) (x + t • unit k)) (unit k) = …
    simp only [one_div]
    --> ⊢ HasDerivAt (fun t => ‖x + t • unit k - R‖⁻¹) (-((‖x + t • unit k - R‖ ^ 2)⁻¹ * …)) t
    exact this.congr_deriv (by simp only [Function.comp]; /-> ⊢ -… / ‖x + t • unit k - R‖ ^ 2 = -((‖x + t • unit k - R‖ ^ 2)⁻¹ * (((x + t • unit k).ofLp k - R.ofLp k) / ‖x + t • unit k - R‖)) -/ ring)
  exact ⟨continuous_iff_continuousAt.2 fun t => (H t).continuousAt, Set.countable_empty.mono fun t h => h (H t)⟩
theorem fundamental {u : Space → ℝ} (hu : Test u) (R : Space) : ∫ y, lap u y / ‖R - y‖ = -(4 * π * u R) := …  -- left out, as it's proved elsewhere
def FT (f g : Space → ℝ) : ℝ := form₁ (fun _ => 0) f g
def FP (V f g : Space → ℝ) : ℝ := ∫ x, V x * (f x * g x)
def FS (f g : Space → ℝ) : ℝ := ∫ x, f x * g x
def FC (f g : Space → ℝ) : ℝ := ∫ x, ∫ y, f x * g y / ‖x - y‖
def FD (f g : Space → ℝ) : ℝ := 1 / (2 * π) * FC f g
theorem FT_self {u} (hu : Trial u) : FT u u = (∫ x, gradSq u x) / 2 := by rw [FT, form₁_self (by fun_prop) hu]; simp
theorem isFT : IsForm Trial FT := (isL2Form_form₁ (by fun_prop)).toIsForm
theorem isFP {V} (h : Weight V) : IsForm Trial (FP V) := isForm_potential h
theorem isFS : IsForm Trial FS := by
  have := isFP (V := fun _ => 1) (by fun_prop); unfold FP at this; unfold FS; simpa using this
theorem FC_comm {f g} (hf : Rapid f) (hg : Rapid g) : FC f g = FC g f :=
  (posKernel_coulomb (u := ![f, g]) (Fin.forall_fin_two.2 ⟨hf, hg⟩)).symm 0 1
theorem isFC : IsForm Trial FC := ⟨isSubspace_trial, fun f g hf hg => FC_comm hf.rapid hg.rapid, fun w hw t f g hf hg => by
  have := repulsion_sum_sum (ρ := ![w]) (σ := ![f, g]) univ univ ![1] ![t, 1] (by simpa using hw.rapid) (by simpa using ⟨hf.rapid, hg.rapid⟩)
  simpa [FC] using this⟩
theorem isFD : IsForm Trial FD := isFC.mul _
theorem kin_test {u f : Space → ℝ} (hu : Test u) (hf : Trial f) : 2 * FS f u - FD f f ≤ FT u u := by
  have hl : Rapid fun y => -(1 / (4 * π)) * lap u y := by unfold lap; /-> ⊢ Rapid fun y => -(1 / (4 * π)) * ∑ k, pd (unit k) (pd (unit k) u) y -/ fun_prop
  have T := coulomb_tangent_le hf.rapid hl
  --> T : (2 * ∫ (x : Space) (y : Space), f x * (-(1 / (4 * π)) * lap u y) / ‖x - y‖) - ∫ (x : Space) (y : Space), -(1 / (4 * π)) * lap u x * (-(1 / (4 * π)) * lap u y) / ‖x - y‖ ≤ ∫ (x : Space) (y : Space), f x * f y / ‖x - y‖
  have e (h : Space → ℝ) : ∫ x, ∫ y, h x * (-(1 / (4 * π)) * lap u y) / ‖x - y‖ = ∫ x, h x * u x := by
    simp only [mul_div_assoc, integral_const_mul, fundamental hu]; congr 1; ext; /-> x✝ : Space  ⊢ h x✝ * (-(1 / (4 * π)) * -(4 * π * u x✝)) = h x✝ * u x✝ -/ field_simp
  rw [e, e] at T
  --> T : (2 * ∫ (x : Space), f x * u x) - ∫ (x : Space), -(1 / (4 * π)) * lap u x * u x ≤ …
  have b : ∫ x, lap u x * u x = -∫ x, gradSq u x := by
    simp only [lap, gradSq, sum_mul]
    --> ⊢ ∫ (x : Space), ∑ i, pd (unit i) (pd (unit i) u) x * u x = -∫ (x : Space), ∑ k, pd (unit k) u x ^ 2
    rw [integral_finsetSum _ fun k _ => by fun_prop, integral_finsetSum _ fun k _ => by fun_prop, ← sum_neg_distrib]
    --> ⊢ ∑ i, ∫ (a : Space), pd (unit i) (pd (unit i) u) a * u a = ∑ x, -∫ (a : Space), pd (unit x) u a ^ 2
    refine sum_congr rfl fun k _ => ?_
    --> k : Fin 3;  x✝ : k ∈ univ
    --> ⊢ ∫ (a : Space), pd (unit k) (pd (unit k) u) a * u a = -∫ (a : Space), pd (unit k) u a ^ 2
    simp only [sq]; /-> ⊢ ∫ (a : Space), pd (unit k) (pd (unit k) u) a * u a = -∫ (a : Space), pd (unit k) u a * pd (unit k) u a -/ rw [by_parts (f := pd (unit k) u) (by fun_prop) hu.trial, neg_neg]
  simp only [mul_assoc, integral_const_mul, b] at T
  --> T : (2 * ∫ (x : Space), f x * u x) - -(1 / (4 * π)) * -∫ (x : Space), gradSq u x ≤ …
  have T' := coulomb_tangent_le hf.rapid (hl.const_mul (2 * π))
  --> T' : (2 * ∫ (x : Space) (y : Space), f x * (2 * π * (-(1 / (4 * π)) * lap u y)) / ‖x - y‖) - ∫ (x : Space) (y : Space), 2 * π * (-(1 / (4 * π)) * lap u x) * (2 * π * (-(1 / (4 * π)) * lap u y)) / ‖x - y‖ ≤ ∫ (x : Space) (y : Space), f x * f y / ‖x - y‖
  have e' (h : Space → ℝ) : ∫ x, ∫ y, h x * (2 * π * (-(1 / (4 * π)) * lap u y)) / ‖x - y‖ = 2 * π * ∫ x, h x * u x := by
    rw [← e h, ← integral_const_mul]; congr 1; ext; rw [← integral_const_mul]; congr 1; ext; /-> x✝¹ x✝ : Space  ⊢ h x✝¹ * (2 * π * (-(1 / (4 * π)) * lap u x✝)) / ‖x✝¹ - x✝‖ = 2 * π * (h x✝¹ * (-(1 / (4 * π)) * lap u x✝) / ‖x✝¹ - x✝‖) -/ ring
  rw [e', e'] at T'
  --> T' : 2 * (2 * π * ∫ (x : Space), f x * u x) - 2 * π * ∫ (x : Space), 2 * π * (-(1 / (4 * π)) * lap u x) * u x ≤ …
  simp only [mul_assoc, integral_const_mul, b] at T'
  --> T' : 2 * (2 * (π * ∫ (x : Space), f x * u x)) - 2 * (π * (2 * (π * (-(1 / (4 * π)) * -∫ (x : Space), gradSq u x)))) ≤ …
  rw [FT_self hu.trial, FD, FC, FS]
  --> ⊢ (2 * ∫ (x : Space), f x * u x) - 1 / (2 * π) * ∫ (x : Space) (y : Space), f x * f y / ‖x - y‖ ≤ (∫ (x : Space), gradSq u x) / 2
  have := pi_pos
  --> this : 0 < π
  field_simp at T' ⊢; /-> T' : 2 ^ 2 * π * ((∫ (x : Space), f x * u x) * 4 - ∫ (x : Space), gradSq u x) ≤ 4 * …  ⊢ (2 ^ 2 * π * ∫ (x : Space), f x * u x) - … ≤ π * ∫ (x : Space), gradSq u x -/ linarith
theorem lim_FS {F u} {f : Space → ℝ} (h : Approximates F u) (hf : Trial f) : Tendsto (fun n => FS f (F n)) atTop (𝓝 (FS f u)) :=
  h.value.integral_mul hf.weight
theorem lim_FT {F} {u : Space → ℝ} (h : Approximates F u) : Tendsto (fun n => FT (F n) (F n)) atTop (𝓝 (FT u u)) :=
  h.tendsto_form₁ h (by fun_prop)
theorem kin_dual {u f : Space → ℝ} (hu : Trial u) (hf : Trial f) : 2 * FS f u - FD f f ≤ FT u u := by
  obtain ⟨F, h⟩ := hu.exists_approximates
  --> F : ℕ → Space → ℝ;  h : Approximates F u
  exact le_of_tendsto_of_tendsto' (((lim_FS h hf).const_mul 2).sub_const _) (lim_FT h) fun n => kin_test (h.test n) hf
theorem hardy' {u : Space → ℝ} (hu : Trial u) (R : Space) : FP (fun x => 1 / ‖x - R‖ ^ 2) u u ≤ 8 * FT u u := by
  obtain ⟨F, h⟩ := hu.exists_approximates
  refine le_of_tendsto_of_tendsto' ((h.value.mul h.value).integral_mul (V := fun x => 1 / ‖x - R‖ ^ 2) (by fun_prop)) ((lim_FT h).const_mul 8) fun n => ?_
  have := hardy (h.test n) R
  simp only [FT_self (h.test n).trial, ← sq]; linarith
theorem poinc {u : Space → ℝ} (hu : Trial u) {a : ℝ} (ha : 0 < a) (c : Space) :
    a * (∫ x, exp (-a * ‖x - c‖ ^ 2) * (u x * u x)) ≤ (∫ x, exp (-a * ‖x - c‖ ^ 2) * gradSq u x) / 2 +
      a * √(a / π) ^ 3 * (∫ x, exp (-a * ‖x - c‖ ^ 2) * u x) ^ 2 := by
  have h := gaussian_poincare ha c 1 hu
  --> h : (2 * a * ↑1 * ∫ (x : Space), rexp (-a * ‖x - c‖ ^ 2) * u x ^ 2) - ∑ m ∈ shellsBelow 1, 2 * a * (↑1 - ↑(m 0) - ↑(m 1) - ↑(m 2)) * (∫ (x : Space), oscillatorState (fun x => a) c m x * rexp (-(a / 2) * ‖x - c‖ ^ 2) * u x) ^ 2 ≤ ∫ (x : Space), rexp (-a * ‖x - c‖ ^ 2) * gradSq u x
  have s : shellsBelow 1 = {0} := by
    ext m; /-> m : Fin 3 → ℕ  ⊢ m ∈ shellsBelow 1 ↔ m ∈ {0} -/ simp [mem_shellsBelow, funext_iff, Fin.forall_fin_succ, and_assoc]
  have e (x : Space) : oscillatorState (fun _ => a) c 0 x * exp (-(a / 2) * ‖x - c‖ ^ 2) * u x = √(√(a / π)) ^ 3 * (exp (-a * ‖x - c‖ ^ 2) * u x) := by
    rw [show -a * ‖x - c‖ ^ 2 = -(a / 2) * ‖x - c‖ ^ 2 + -(a / 2) * ‖x - c‖ ^ 2 by ring, exp_add, HermiteGaussian.exp_norm_sq]
    --> ⊢ (oscillatorState (fun x => a) c 0 x * ∏ k, rexp (-(a / 2) * (x - c).ofLp k ^ 2)) * u x = √√(a / π) ^ 3 * (((∏ k, rexp (-(a / 2) * (x - c).ofLp k ^ 2)) * ∏ k, rexp (-(a / 2) * (x - c).ofLp k ^ 2)) * u x)
    simp only [oscillatorState, oscillatorMode, Fin.prod_univ_three, Pi.zero_apply, Nat.factorial_zero, Nat.cast_one, div_one, Polynomial.hermite_zero, map_one, PiLp.sub_apply]; ring
  --> e : ∀ (x : Space), oscillatorState (fun x => a) c 0 x * rexp (-(a / 2) * ‖x - c‖ ^ 2) * u x = √√(a / π) ^ 3 * (rexp (-a * ‖x - c‖ ^ 2) * u x)
  simp only [s, sum_singleton, e, integral_const_mul, mul_pow, pow_right_comm _ 3 2, sq_sqrt (sqrt_nonneg _), Pi.zero_apply, Nat.cast_zero, Nat.cast_one] at h
  --> h : (2 * a * 1 * …) - 2 * a * (1 - 0 - 0 - 0) * (√(a / π) ^ 3 * (∫ (a_1 : Space), rexp (-a * ‖a_1 - c‖ ^ 2) * u a_1) ^ 2) ≤ …
  simp only [← sq]; /-> ⊢ a * ∫ (x : Space), rexp (-a * ‖x - c‖ ^ 2) * u x ^ 2 ≤ … -/ linarith
end LB
end
end

-- Module Pw
def Pw.Facts : Prop :=
  (∀ «g» : ℕ, «g» < (2 : ℕ) → (∀ «a» : ℕ, «a» < (5 : ℕ) → (∀ «c» : ℕ, «c» < (5 : ℕ) → (∀ «i» : ℕ, «i» < ((Numerics.«pL» «g» «a» «c») + (1 : ℕ)) → ((Numerics.«pB» «c») ≤ ((Numerics.«pP» «g» «a» «c» (Numerics.«pM» «g» «a» «c» «i») (Numerics.«pM» «g» «a» «c» («i» + (1 : ℕ))) (0 … (the rest restates the numerics in Lean)
section
noncomputable section
set_option maxHeartbeats 200000
namespace LB
open Finset QM Real Numerics
theorem la_pos (k) : 0 < la k := exp_pos _
theorem ld_pos (k) : 0 < ld k := exp_pos _
theorem sc_pos (k) : 0 < sc k := exp_pos _
theorem sh_pos (k) : 0 < sh k := exp_pos _
theorem wid_pos (k) : 0 < wid k := exp_pos _
theorem beta_pos : 0 < beta := exp_pos _
theorem pE_nn (g a c t) : 0 ≤ pE g a c t := by
  have := la_pos (t % 7); have := wid_pos (t / 7)
  --> this✝ : 0 < la (t % 7);  this : 0 < wid (t / 7)
  unfold pE lE; /-> ⊢ 0 ≤ if c = 3 then if t < 21 then la (t % 7) / (1 + la (t % 7) * wid (t / 7)) else 0 else if c = 4 then 0 else if c = 5 then la (t % 7) else pE0 g a c t ^ 2 -/ split_ifs <;> positivity
def LL (g a c : ℕ) (r : ℝ) : ℝ := 𝚺 t ≺ (pN c), pC g a c t * exp (-pE g a c t * r ^ 2)
def LX (g a c : ℕ) : Fn := gsum (pN c) (pC g a c) (pE g a c) (nuc g a)
@[fun_prop] theorem tempered_LX (g a c) : Tempered (LX g a c) := tempered_gsum (pE_nn g a c)
@[fun_prop] theorem slow_LX (g a c) : Slow (LX g a c) := (tempered_LX ..).slow
theorem LX_eq (g a c x) : LX g a c x = LL g a c ‖x - nuc g a‖ := rfl
theorem LL4 (g a r) : LL g a 4 r = 1 := by simp [LL, pN, pC, pE]
theorem pG_eq : pG = pG0 := by
  ext g a w c d r R k
  --> g a : ℕ;  w : ℝ;  c d : ℕ;  r R : ℝ;  k : ℕ  ⊢ pG g a w c d r R k = pG0 g a w c d r R k
  unfold pG; split_ifs with h
  swap; /-> h : ¬r < R  ⊢ pG0 g a w c d r R k = pG0 g a w c d r R k -/ rfl
  --> h : r < R  ⊢ pG1 g a w c d r k * (R ^ 2 - r ^ 2) ^ k / ↑k.factorial = pG0 g a w c d r R k
  simp only [pG1, pG0, sum_mul, sum_div]; refine sum_cg fun t _ => sum_cg fun u _ => ?_
  --> t : ℕ;  x✝¹ : t < pN c;  u : ℕ;  x✝ : u < pN d
  --> ⊢ pCut k (w * pC g a c t * rexp (-pE g a c t * r ^ 2) * (pC g a d u * rexp (-pE g a d u * r ^ 2)) * (-(pE g a c t + pE g a d u)) ^ k) * (R ^ 2 - r ^ 2) ^ k / ↑k.factorial = if pE g a c t + pE g a d u = 0 then qm_cell 8 r R k (if k = 0 then w * pC g a c t * pC g a d u else 0) (if k = 0 then w * pC g a c t * pC g a d u else 0) else qm_below_gaussian (w * pC g a c t * pC g a d u) (pE g a c t + pE g a d u) 8 r R k
  rw [mul_mul_mul_comm (w * _), ← exp_add, ← add_mul, ← neg_add, mul_right_comm _ (exp _)]
  --> ⊢ pCut k (w * pC g a c t * pC g a d u * (-(pE g a c t + pE g a d u)) ^ k * rexp (-(pE g a c t + pE g a d u) * r ^ 2)) * (R ^ 2 - r ^ 2) ^ k / ↑k.factorial = …
  split_ifs with e _
  --> e : pE g a c t + pE g a d u = 0;  _ : k = 0
  --> ⊢ … = qm_cell 8 r R k (w * pC g a c t * pC g a d u) (w * pC g a c t * pC g a d u)
  · subst_vars; /-> ⊢ pCut 0 (w * pC g a c t * pC g a d u * (-(pE g a c t + pE g a d u)) ^ 0 * …) * (R ^ 2 - r ^ 2) ^ 0 / ↑(Nat.factorial 0) = qm_cell 8 r R 0 (w * pC g a c t * pC g a d u) (w * pC g a c t * pC g a d u) -/ simp [e, pCut, qm_cell, h]
  --> e : pE g a c t + pE g a d u = 0;  _ : ¬k = 0  ⊢ … = qm_cell 8 r R k 0 0
  · simp [pCut, qm_cell, *]
  --> e : ¬pE g a c t + pE g a d u = 0
  --> ⊢ pCut k (w * pC g a c t * pC g a d u * (-(pE g a c t + pE g a d u)) ^ k * rexp (-(pE g a c t + pE g a d u) * r ^ 2)) * (R ^ 2 - r ^ 2) ^ k / ↑k.factorial = qm_below_gaussian (w * pC g a c t * pC g a d u) (pE g a c t + pE g a d u) 8 r R k
  · simp only [qm_below_gaussian, qm_cell, h, if_true, pCut]
theorem min_pG (g a w c d) : Minorant 0 8 (fun r => w * LL g a c r * LL g a d r) (pG g a w c d) := by
  have one (C E : ℝ) (h : 0 ≤ E) : Minorant 0 8 (fun r => C * exp (-E * r ^ 2)) fun r R k =>
      if E = 0 then qm_cell 8 r R k (if k = 0 then C else 0) (if k = 0 then C else 0) else qm_below_gaussian C E 8 r R k := by
    by_cases e : E = 0
    --> e : E = 0
    · intro r R x _ _ _ _ _; /-> r R x : ℝ;  a✝⁴ : 0 ≤ 0;  a✝³ : 0 ≤ r;  a✝² : 0 < x;  a✝¹ : r ≤ x;  a✝ : r < R → x ≤ R  ⊢ ∑ k ∈ range (8 + 1), (fun r R k => …) r R k * (if r < R then (x ^ 2 - r ^ 2) / (R ^ 2 - r ^ 2) else 0) ^ k ≤ (fun r => C * rexp (-E * r ^ 2)) x -/ simp [e, sum_range_succ, qm_cell]
    --> e : ¬E = 0
    · simpa only [e, if_false] using minorant_gaussian C h
  have e : (fun r => w * LL g a c r * LL g a d r) = fun r => 𝚺 t ≺ (pN c), 𝚺 u ≺ (pN d), w * pC g a c t * pC g a d u * exp (-(pE g a c t + pE g a d u) * r ^ 2) := by
    ext r; rw [LL, LL, mul_assoc, sum_mul_sum]; simp only [neg_add, add_mul, exp_add]; /-> r : ℝ  ⊢ w * ∑ i ∈ range (pN c), ∑ j ∈ range (pN d), pC g a c i * rexp (-pE g a c i * r ^ 2) * (pC g a d j * rexp (-pE g a d j * r ^ 2)) = ∑ x ∈ range (pN c), ∑ x_1 ∈ range (pN d), w * pC g a c x * pC g a d x_1 * (rexp (-pE g a c x * r ^ 2) * rexp (-pE g a d x_1 * r ^ 2)) -/ sring 0 0
  rw [e, pG_eq]
  --> ⊢ Minorant 0 8 (fun r => ∑ t ∈ range (pN c), ∑ u ∈ range (pN d), w * pC g a c t * pC g a d u * rexp (-(pE g a c t + pE g a d u) * r ^ 2)) (pG0 g a w c d)
  exact Minorant.sum fun t _ => Minorant.sum fun u _ => one _ _ (add_nonneg (pE_nn ..) (pE_nn ..))
theorem min_pR (j) : Minorant 0 8 (fun r => -(sc j / (r ^ 2 + beta * r ^ 4 + sh j))) (pR j) := by
  intro r R x _ hr hx h1 h2
  --> r R x : ℝ;  a✝ : 0 ≤ 0;  hr : 0 ≤ r;  hx : 0 < x;  h1 : r ≤ x;  h2 : r < R → x ≤ R
  --> ⊢ ∑ k ∈ range (8 + 1), pR j r R k * (if r < R then (x ^ 2 - r ^ 2) / (R ^ 2 - r ^ 2) else 0) ^ k ≤ … x
  have := sc_pos j; have := sh_pos j; have := beta_pos
  --> this✝¹ : 0 < sc j;  this✝ : 0 < sh j;  this : 0 < beta
  by_cases h : r < R
  --> h : r < R
  · have hd : 0 < R ^ 2 - r ^ 2 := by nlinarith
    have t0 : 0 ≤ (x ^ 2 - r ^ 2) / (R ^ 2 - r ^ 2) := div_nonneg (by nlinarith) hd.le
    have t1 : (x ^ 2 - r ^ 2) / (R ^ 2 - r ^ 2) ≤ 1 := div_le_one_of_le₀ (by nlinarith [h2 h]) hd.le
    have l : r ^ 2 + beta * r ^ 4 + sh j + (1 + 2 * beta * r ^ 2) * (R ^ 2 - r ^ 2) * ((x ^ 2 - r ^ 2) / (R ^ 2 - r ^ 2)) ≤ x ^ 2 + beta * x ^ 4 + sh j := by
      rw [mul_assoc (1 + _), mul_div_cancel₀ _ hd.ne']; /-> ⊢ r ^ 2 + beta * r ^ 4 + sh j + (1 + 2 * beta * r ^ 2) * (x ^ 2 - r ^ 2) ≤ x ^ 2 + beta * x ^ 4 + sh j -/ nlinarith [mul_nonneg this.le (sq_nonneg (x ^ 2 - r ^ 2))]
    have key (c X D t Y : ℝ) (hc : 0 < c) (hX : 0 < X) (hD : 0 < D) (t0 : 0 ≤ t) (t1 : t ≤ 1) (l : X + D * t ≤ Y) : -(c / X) + (c / X - c / (X + D)) * t ≤ -(c / Y) := by
      have : c / Y ≤ c / (X + D * t) := by gcongr
      have : c / X - (c / X - c / (X + D)) * t - c / (X + D * t) = c * D ^ 2 * t * (1 - t) / (X * (X + D) * (X + D * t)) := by field_simp; /-> ⊢ (X + D - (X + D - X) * t) * (X + D * t) - X * (X + D) = D ^ 2 * t * (1 - t) -/ ring
      have t2 := sub_nonneg.2 t1
      --> t2 : 0 ≤ 1 - t
      have : 0 ≤ c * D ^ 2 * t * (1 - t) / (X * (X + D) * (X + D * t)) := by positivity
      linarith
    refine le_of_eq_of_le ?_ (key (sc j) _ _ _ _ ‹_› (by positivity) (by positivity) t0 t1 l)
    --> ⊢ … = … + (sc j / (r ^ 2 + beta * r ^ 4 + sh j) - sc j / (r ^ 2 + beta * r ^ 4 + sh j + (1 + 2 * beta * r ^ 2) * (R ^ 2 - r ^ 2))) * ((x ^ 2 - r ^ 2) / (R ^ 2 - r ^ 2))
    simp [sum_range_succ, pR, h]
  --> h : ¬r < R
  · simp [sum_range_succ, pR, h]; /-> ⊢ sc j / (x ^ 2 + beta * x ^ 4 + sh j) ≤ sc j / (r ^ 2 + beta * r ^ 4 + sh j) -/ gcongr
theorem pw_le (H : Pw.Facts) {g a} (c) (hg : g < 2) (ha : a < 5) (hc : c < 5) {f} (h : Minorant 0 8 f (pP g a c)) {r} (hr : 0 < r) : pB c ≤ f r := by
  have z : pM g a c 0 = 0 := by simp [pM]
  exact Minorant.le (g := pM g a c) (by rw [z]; exact h) (H.1 g hg a ha c hc) (Nat.succ_pos _) z.ge hr (z ▸ hr.le) (.inl (by simp [pM]))
def WA (g a : ℕ) : Fn := fun x => nZ g a / ‖x - nuc g a‖ + LX g a 3 x
def WT (g : ℕ) : Fn := fun x => 𝚺 a ≺ 5, WA g a x
@[fun_prop] theorem weight_WA (g a) : Weight (WA g a) := by unfold WA; /-> ⊢ Weight fun x => nZ g a / ‖x - nuc g a‖ + LX g a 3 x -/ exact .add (by fun_prop) (slow_LX ..).weight
@[fun_prop] theorem weight_WT (g) : Weight (WT g) := Weight.sum _ fun _ _ => weight_WA ..
theorem WA_facts (H : Pw.Facts) {g a} (hg : g < 2) (ha : a < 5) {x} (hx : x ≠ nuc g a) :
    0 < WA g a x ∧ 1 ≤ WA g a x * LX g a 1 x ∧ WA g a x ≤ pY g a * (1 / ‖x - nuc g a‖ ^ 2) + LX g a 2 x := by
  have hr : 0 < ‖x - nuc g a‖ := norm_pos_iff.2 (sub_ne_zero.2 hx)
  have h0 := pw_le H 0 hg ha (by simp) ((min_pG g a (nZ g a) 0 4).add (min_pG g a 1 3 4)) hr
  --> h0 : pB 0 ≤ nZ g a * LL g a 0 ‖x - nuc g a‖ * LL g a 4 ‖x - nuc g a‖ + 1 * LL g a 3 ‖x - nuc g a‖ * LL g a 4 ‖x - nuc g a‖
  have h1 := pw_le H 1 hg ha (by simp) ((min_pG g a (nZ g a) 0 1).add (min_pG g a 1 3 1)) hr
  --> h1 : pB 1 ≤ nZ g a * LL g a 0 ‖x - nuc g a‖ * LL g a 1 ‖x - nuc g a‖ + 1 * LL g a 3 ‖x - nuc g a‖ * LL g a 1 ‖x - nuc g a‖
  have h2 := pw_le H 2 hg ha (by simp) ((minorant_poles 0 1 (by simp)).add (min_pG g a (-1) 0 4)) hr
  --> h2 : pB 2 ≤ 0 / ‖x - nuc g a‖ ^ 2 + 1 / ‖x - nuc g a‖ + -1 * LL g a 0 ‖x - nuc g a‖ * LL g a 4 ‖x - nuc g a‖
  have h3 := pw_le H 3 hg ha (by simp) (((minorant_poles (pY g a) (-nZ g a) (.inl (exp_pos _))).add (min_pG g a 1 2 4)).add (min_pG g a (-1) 3 4)) hr
  --> h3 : pB 3 ≤ pY g a / ‖x - nuc g a‖ ^ 2 + -nZ g a / ‖x - nuc g a‖ + 1 * LL g a 2 ‖x - nuc g a‖ * LL g a 4 ‖x - nuc g a‖ + -1 * LL g a 3 ‖x - nuc g a‖ * LL g a 4 ‖x - nuc g a‖
  simp only [WA, LX_eq]
  --> ⊢ 0 < nZ g a / ‖x - nuc g a‖ + LL g a 3 ‖x - nuc g a‖ ∧ 1 ≤ (nZ g a / ‖x - nuc g a‖ + LL g a 3 ‖x - nuc g a‖) * LL g a 1 ‖x - nuc g a‖ ∧ nZ g a / ‖x - nuc g a‖ + LL g a 3 ‖x - nuc g a‖ ≤ pY g a * (1 / ‖x - nuc g a‖ ^ 2) + LL g a 2 ‖x - nuc g a‖
  generalize ‖x - nuc g a‖ = r at *
  --> r : ℝ;  hr : 0 < r;  h0 : pB 0 ≤ nZ g a * LL g a 0 r * LL g a 4 r + 1 * LL g a 3 r * LL g a 4 r
  --> h1 : pB 1 ≤ nZ g a * LL g a 0 r * LL g a 1 r + 1 * LL g a 3 r * LL g a 1 r
  --> h2 : pB 2 ≤ 0 / r ^ 2 + 1 / r + -1 * LL g a 0 r * LL g a 4 r
  --> h3 : pB 3 ≤ pY g a / r ^ 2 + -nZ g a / r + 1 * LL g a 2 r * LL g a 4 r + -1 * LL g a 3 r * LL g a 4 r
  --> ⊢ 0 < nZ g a / r + LL g a 3 r ∧ 1 ≤ (nZ g a / r + LL g a 3 r) * LL g a 1 r ∧ nZ g a / r + LL g a 3 r ≤ pY g a * (1 / r ^ 2) + LL g a 2 r
  norm_num only [pB, LL4, if_true, if_false] at h0 h1 h2 h3
  --> h0 : 1 / 1000 ≤ nZ g a * LL g a 0 r * 1 + 1 * LL g a 3 r * 1
  --> h1 : 1 ≤ nZ g a * LL g a 0 r * LL g a 1 r + 1 * LL g a 3 r * LL g a 1 r
  --> h2 : 0 ≤ 0 / r ^ 2 + 1 / r + -1 * LL g a 0 r * 1
  --> h3 : 0 ≤ pY g a / r ^ 2 + -nZ g a / r + 1 * LL g a 2 r * 1 + -1 * LL g a 3 r * 1
  have k := mul_nonneg (nZ_pos g a).le h2
  --> k : 0 ≤ nZ g a * (0 / r ^ 2 + 1 / r + -1 * LL g a 0 r * 1)
  simp only [div_eq_mul_inv _ r, div_eq_mul_inv _ (r ^ 2)] at *
  --> h2 : 0 ≤ 0 * (r ^ 2)⁻¹ + 1 * r⁻¹ + -1 * LL g a 0 r * 1
  --> h3 : 0 ≤ pY g a * (r ^ 2)⁻¹ + -nZ g a * r⁻¹ + 1 * LL g a 2 r * 1 + -1 * LL g a 3 r * 1
  --> k : 0 ≤ nZ g a * (0 * (r ^ 2)⁻¹ + 1 * r⁻¹ + -1 * LL g a 0 r * 1)
  --> ⊢ 0 < nZ g a * r⁻¹ + LL g a 3 r ∧ 1 ≤ (nZ g a * r⁻¹ + LL g a 3 r) * LL g a 1 r ∧ nZ g a * r⁻¹ + LL g a 3 r ≤ pY g a * (1 * (r ^ 2)⁻¹) + LL g a 2 r
  have o : 0 ≤ LL g a 1 r := by by_contra! c; /-> c : LL g a 1 r < 0  ⊢ False -/ nlinarith
  exact ⟨by linarith, by linarith [mul_nonneg k o], by linarith⟩
def Vl (r : ℝ) : ℝ := 𝚺 k ≺ 7, ld k * exp (-la k * r ^ 2)
def Vs (r : ℝ) : ℝ := 𝚺 k ≺ 6, sc k / (r ^ 2 + beta * r ^ 4 + sh k)
theorem V_split (H : Pw.Facts) {r} (hr : 0 < r) : Vl r + Vs r - 0.00000001 ≤ 1 / r := by
  have h := pw_le H (g := 0) (a := 0) 4 (by simp) (by simp) (by simp) (((minorant_poles 0 1 (by simp)).add (min_pG 0 0 (-1) 5 4)).add (.sum (J := 6) fun j _ => min_pR j)) hr
  --> h : pB 4 ≤ 0 / r ^ 2 + 1 / r + -1 * LL 0 0 5 r * LL 0 0 4 r + ∑ j ∈ range 6, -(sc j / (r ^ 2 + beta * r ^ 4 + sh j))
  have e : LL 0 0 5 r = Vl r := sum_cg (n := 7) fun t ht => by simp [pC, pE, Nat.mod_eq_of_lt ht]
  norm_num only [pB, LL4, if_true, if_false, e, sum_neg_distrib] at h
  --> h : -(1 / 100000000) ≤ 0 / r ^ 2 + 1 / r + -1 * Vl r * 1 + -∑ x ∈ range 6, sc x / (r ^ 2 + beta * r ^ 4 + sh x)
  rw [zero_div] at h; unfold Vs; norm_num at h ⊢; /-> h : -(1 / 100000000) + ∑ x ∈ range 6, sc x / (r ^ 2 + beta * r ^ 4 + sh x) + Vl r ≤ r⁻¹  ⊢ Vl r + ∑ k ∈ range 6, sc k / (r ^ 2 + beta * r ^ 4 + sh k) ≤ r⁻¹ + 1 / 100000000 -/ linarith
def cF (g c : ℕ) (x y z : ℝ) : ℝ := 𝚺 j ≺ cT, cW g c j * exp (-cA g j * ((x - cX g j 0) ^ 2 + (y - cX g j 1) ^ 2 + (z - cX g j 2) ^ 2))
theorem cA_nn (g j) : 0 ≤ cA g j := by unfold cA; split_ifs; /-> h✝ : j < 2 * cN  ⊢ 0 ≤ gA g (nS 0 + j / 2) -/ exacts [(gA_pos ..).le, pE_nn ..]
theorem far_le {w a d t : ℝ} (ha : 0 ≤ a) (h : t ≤ d) : w * exp (-a * d) ≤ max w 0 * exp (-a * t) :=
  mul_le_mul (le_max_left ..) (exp_le_exp.2 (by nlinarith)) (exp_pos _).le (le_max_right ..)
theorem mul_abs_le {u d h : ℝ} (H : |d| ≤ h) : -(|u| * h) ≤ u * d ∧ u * d ≤ |u| * h :=
  abs_le.1 (by rw [abs_mul]; gcongr)
theorem one_le {w a D u U d r2 : ℝ} (ha : 0 ≤ a) (h1 : -U ≤ u) (h2 : u ≤ U) (d0 : 0 ≤ d) (d1 : d ≤ r2) :
    w * exp (-a * (D + 2 * u + d)) ≤ cOne w (w * exp (-a * D)) a (2 * a * U) r2 - 2 * (w * exp (-a * D) * a * u) := by
  rw [show -a * (D + 2 * u + d) = -a * D + (-(2 * a * u) - a * d) by ring, exp_add, cOne]
  --> ⊢ w * (rexp (-a * D) * rexp (-(2 * a * u) - a * d)) ≤ (if 0 < w then w * rexp (-a * D) * (rexp (2 * a * U) - 2 * a * U) else w * rexp (-a * D) * (1 - a * r2)) - 2 * (w * rexp (-a * D) * a * u)
  have := exp_pos (-a * D)
  --> this : 0 < rexp (-a * D)
  split_ifs with h
  --> h : 0 < w  ⊢ … ≤ … - 2 * (w * rexp (-a * D) * a * u)
  · have k (t T : ℝ) (h1 : -T ≤ t) (h2 : t ≤ T) : exp t - t ≤ exp T - T := by
      have m (t : ℝ) (h0 : 0 ≤ t) (h2 : t ≤ T) : exp t - t ≤ exp T - T := by
        have := add_one_le_exp (T - t); have := one_le_exp h0
        --> this✝ : T - t + 1 ≤ rexp (T - t);  this : 1 ≤ rexp t
        rw [show exp T = exp t * exp (T - t) by rw [← exp_add]; simp]; /-> ⊢ rexp t - t ≤ rexp t * rexp (T - t) - T -/ nlinarith
      rcases le_total 0 t with h | h
      --> h : 0 ≤ t
      · exact m t h h2
      --> h : t ≤ 0
      · have := self_le_sinh_iff.2 (neg_nonneg.2 h)
        --> this : -t ≤ sinh (-t)
        rw [sinh_eq, neg_neg] at this; /-> this : -t ≤ (rexp (-t) - rexp t) / 2 -/ linarith [m (-t) (by linarith) (by linarith)]
    have k1 := k (-(2 * a * u)) (2 * a * U) (by nlinarith) (by nlinarith)
    --> k1 : rexp (-(2 * a * u)) - -(2 * a * u) ≤ rexp (2 * a * U) - 2 * a * U
    have k2 : exp (-(2 * a * u) - a * d) ≤ exp (2 * a * U) - 2 * a * U - 2 * a * u := (exp_le_exp.2 (sub_le_self _ (mul_nonneg ha d0))).trans (by linarith)
    linarith [mul_le_mul_of_nonneg_left k2 (mul_pos h this).le]
  --> h : ¬0 < w  ⊢ … ≤ w * rexp (-a * D) * (1 - a * r2) - 2 * (w * rexp (-a * D) * a * u)
  · have k2 : 1 - a * r2 - 2 * a * u ≤ exp (-(2 * a * u) - a * d) := by nlinarith [add_one_le_exp (-(2 * a * u) - a * d)]
    linarith [mul_le_mul_of_nonpos_left k2 (mul_nonpos_of_nonpos_of_nonneg (not_lt.1 h) this.le)]
theorem cBound_ge (g c) {x y z hx hy hz p q r : ℝ} (h1 : |p - x| ≤ hx) (h2 : |q - y| ≤ hy) (h3 : |r - z| ≤ hz) :
    cF g c p q r ≤ cBound g c x y z hx hy hz := by
  have s : (p - x) ^ 2 + (q - y) ^ 2 + (r - z) ^ 2 ≤ hx ^ 2 + hy ^ 2 + hz ^ 2 := by
    rw [← sq_abs (p - x), ← sq_abs (q - y), ← sq_abs (r - z)]; /-> ⊢ |p - x| ^ 2 + |q - y| ^ 2 + |r - z| ^ 2 ≤ hx ^ 2 + hy ^ 2 + hz ^ 2 -/ gcongr
  have key (F A X Y Z : ℕ → ℝ) (h : ∀ j, F j ≤ A j - 2 * (X j * (p - x) + Y j * (q - y) + Z j * (r - z))) :
      (𝚺 j ≺ cT, F j) ≤ (𝚺 j ≺ cT, A j) + 2 * (|𝚺 j ≺ cT, X j| * hx + |𝚺 j ≺ cT, Y j| * hy + |𝚺 j ≺ cT, Z j| * hz) := by
    refine (sum_le fun j _ => h j).trans ?_
    --> ⊢ ∑ i ∈ range cT, (A i - 2 * (X i * (p - x) + Y i * (q - y) + Z i * (r - z))) ≤ …
    simp only [sum_sub_distrib, ← mul_sum, sum_add_distrib, ← sum_mul]
    --> ⊢ ∑ x ∈ range cT, A x - 2 * ((∑ i ∈ range cT, X i) * (p - x) + (∑ i ∈ range cT, Y i) * (q - y) + (∑ i ∈ range cT, Z i) * (r - z)) ≤ ∑ x ∈ range cT, A x + 2 * (|∑ i ∈ range cT, X i| * hx + |∑ i ∈ range cT, Y i| * hy + |∑ i ∈ range cT, Z i| * hz)
    linarith [(mul_abs_le (u := 𝚺 j ≺ cT, X j) h1).1, (mul_abs_le (u := 𝚺 j ≺ cT, Y j) h2).1, (mul_abs_le (u := 𝚺 j ≺ cT, Z j) h3).1]
  simp only [cF, cBound]
  refine key _ _ _ _ _ fun j => ?_
  --> j : ℕ  ⊢ (long)
  simp only [ite_eq_left_iff, zero_ne_one, imp_false, not_not]
  split_ifs with h
  --> h : cTh0 g c j < (x - cX g j 0) * (x - cX g j 0) - 2 * (hx ^ 2 + hy ^ 2 + hz ^ 2) ∨ cTh0 g c j < (x - cX g j 0) * (x - cX g j 0) - 2 * (hx ^ 2 + hy ^ 2 + hz ^ 2) + (y - cX g j 1) ^ 2 + (z - cX g j 2) ^ 2
  --> ⊢ cW g c j * rexp (-cA g j * ((p - cX g j 0) ^ 2 + (q - cX g j 1) ^ 2 + (r - cX g j 2) ^ 2)) ≤ cFar g c j - 2 * (0 * (p - x) + 0 * (q - y) + 0 * (r - z))
  all_goals generalize cX g j 0 = X at *; generalize cX g j 1 = Y at *; generalize cX g j 2 = Z at *
  --> X Y Z : ℝ
  --> h : cTh0 g c j < (x - X) * (x - X) - 2 * (hx ^ 2 + hy ^ 2 + hz ^ 2) ∨ cTh0 g c j < (x - X) * (x - X) - 2 * (hx ^ 2 + hy ^ 2 + hz ^ 2) + (y - Y) ^ 2 + (z - Z) ^ 2
  --> ⊢ cW g c j * rexp (-cA g j * ((p - X) ^ 2 + (q - Y) ^ 2 + (r - Z) ^ 2)) ≤ …
  · simp only [zero_mul, add_zero, mul_zero, sub_zero]
    --> ⊢ cW g c j * rexp (-cA g j * ((p - X) ^ 2 + (q - Y) ^ 2 + (r - Z) ^ 2)) ≤ cFar g c j
    refine far_le (cA_nn ..) ?_
    --> ⊢ cTh0 g c j / 2 ≤ (p - X) ^ 2 + (q - Y) ^ 2 + (r - Z) ^ 2
    rcases h with h | h <;> linarith [sq_nonneg (y - Y), sq_nonneg (z - Z), sq_nonneg (2 * p - x - X), sq_nonneg (2 * q - y - Y), sq_nonneg (2 * r - z - Z)]
  --> X Y Z : ℝ
  --> h : ¬(cTh0 g c j < (x - X) * (x - X) - 2 * (hx ^ 2 + hy ^ 2 + hz ^ 2) ∨ cTh0 g c j < (x - X) * (x - X) - 2 * (hx ^ 2 + hy ^ 2 + hz ^ 2) + (y - Y) ^ 2 + (z - Z) ^ 2)
  --> ⊢ (long)
  · have a := mul_abs_le (u := x - X) h1; have b := mul_abs_le (u := y - Y) h2; have d := mul_abs_le (u := z - Z) h3
    --> a : -(|x - X| * hx) ≤ (x - X) * (p - x) ∧ (x - X) * (p - x) ≤ |x - X| * hx
    --> b : -(|y - Y| * hy) ≤ (y - Y) * (q - y) ∧ (y - Y) * (q - y) ≤ |y - Y| * hy
    --> d : -(|z - Z| * hz) ≤ (z - Z) * (r - z) ∧ (z - Z) * (r - z) ≤ |z - Z| * hz  ⊢ (long)
    have := one_le (w := cW g c j) (D := (x - X) ^ 2 + (y - Y) ^ 2 + (z - Z) ^ 2) (u := (x - X) * (p - x) + (y - Y) * (q - y) + (z - Z) * (r - z))
      (U := |x - X| * hx + |y - Y| * hy + |z - Z| * hz) (cA_nn g j) (by linarith) (by linarith) (by positivity) s
    refine le_of_eq_of_le (by congr 3; ring) (this.trans_eq (by ring))
theorem cCover_le (g c) {p q r : ℝ} (d) : ∀ i {x y z hx hy hz}, cCover d g c i x y z hx hy hz = 0 → |p - x| ≤ hx → |q - y| ≤ hy → |r - z| ≤ hz → cF g c p q r ≤ cPar g c := by
  have sp {p x h : ℝ} (H : |p - x| ≤ h) : |p - (x - h / 2)| ≤ h / 2 ∨ |p - (x + h / 2)| ≤ h / 2 := by
    simp only [abs_le] at *
    --> H : -h ≤ p - x ∧ p - x ≤ h
    --> ⊢ -(h / 2) ≤ p - (x - h / 2) ∧ p - (x - h / 2) ≤ h / 2 ∨ -(h / 2) ≤ p - (x + h / 2) ∧ p - (x + h / 2) ≤ h / 2
    rcases le_total p x with l | l <;> [left; right] <;> constructor <;> linarith
  induction d with
  --> ⊢ ∀ (i : ℕ) {x y z hx hy hz : ℝ}, cCover 0 g c i x y z hx hy hz = 0 → …
  | zero => intro i x y z hx hy hz h; rw [cCover] at h; /-> i : ℕ;  x y z hx hy hz : ℝ -/ simp at h
  | succ d ih =>
    --> ih : ∀ (i : ℕ) {x y z hx hy hz : ℝ}, cCover d g c i x y z hx hy hz = 0 → |p - x| ≤ hx → |q - y| ≤ hy → |r - z| ≤ hz → cF g c p q r ≤ cPar g c
    --> ⊢ ∀ (i : ℕ) {x y z hx hy hz : ℝ}, cCover (d + 1) g c i x y z hx hy hz = 0 → …
    intro i x y z hx hy hz h h1 h2 h3
    --> i : ℕ;  x y z hx hy hz : ℝ;  h : cCover (d + 1) g c i x y z hx hy hz = 0;  h1 : |p - x| ≤ hx
    --> h2 : |q - y| ≤ hy;  h3 : |r - z| ≤ hz
    rw [cCover] at h; simp only [Nat.succ_ne_zero, if_false, Nat.add_sub_cancel] at h
    split_ifs at h with a b
    --> a : cBit g c i = 0;  b : cBound g c x y z hx hy hz < cPar g c;  h : 0 = 0
    · exact (cBound_ge g c h1 h2 h3).trans b.le
    --> a : ¬cBit g c i = 0;  h✝ : (d + 1) % 3 = 0
    --> h : cCover d g c (cKid g c i) (x - hx / 2) y z (hx / 2) hy hz + cCover d g c (cKid g c i + 1) (x + hx / 2) y z (hx / 2) hy hz = 0
    all_goals rw [Nat.add_eq_zero_iff] at h
    --> h : cCover d g c (cKid g c i) (x - hx / 2) y z (hx / 2) hy hz = 0 ∧ cCover d g c (cKid g c i + 1) (x + hx / 2) y z (hx / 2) hy hz = 0
    · exact (sp h1).elim (ih _ h.1 · h2 h3) (ih _ h.2 · h2 h3)
    --> h✝¹ : ¬(d + 1) % 3 = 0;  h✝ : (d + 1) % 3 = 2
    --> h : cCover d g c (cKid g c i) x (y - hy / 2) z hx (hy / 2) hz = 0 ∧ cCover d g c (cKid g c i + 1) x (y + hy / 2) z hx (hy / 2) hz = 0
    · exact (sp h2).elim (ih _ h.1 h1 · h3) (ih _ h.2 h1 · h3)
    --> h✝¹ : ¬(d + 1) % 3 = 0;  h✝ : ¬(d + 1) % 3 = 2
    --> h : cCover d g c (cKid g c i) x y (z - hz / 2) hx hy (hz / 2) = 0 ∧ cCover d g c (cKid g c i + 1) x y (z + hz / 2) hx hy (hz / 2) = 0
    · exact (sp h3).elim (ih _ h.1 h1 h2) (ih _ h.2 h1 h2)
theorem cF_eq (g c) (x : Space) : cF g c (x 0) (x 1) (x 2) = (𝚺 j ≺ cN, exp (cW0 g j) * (if c = 0 then 1 else -gA g (nS 0 + j)) * chi g 0 (nS 0 + j) x) +
    𝚺 a ≺ 5, (if c = 0 then 0 else cKap g) * LX g a 2 x := by
  rw [cF, cT, sum_range_add, sum_two, sum_comm]
  --> ⊢ ∑ y ∈ range cN, ∑ x_1 ∈ range 2, cW g c (2 * y + x_1) * rexp (-cA g (2 * y + x_1) * ((x.ofLp 0 - cX g (2 * y + x_1) 0) ^ 2 + (x.ofLp 1 - cX g (2 * y + x_1) 1) ^ 2 + (x.ofLp 2 - cX g (2 * y + x_1) 2) ^ 2)) + ∑ x_1 ∈ range (5 * pN 2), cW g c (2 * cN + x_1) * rexp (-cA g (2 * cN + x_1) * ((x.ofLp 0 - cX g (2 * cN + x_1) 0) ^ 2 + (x.ofLp 1 - cX g (2 * cN + x_1) 1) ^ 2 + (x.ofLp 2 - cX g (2 * cN + x_1) 2) ^ 2)) = …
  refine congrArg₂ _ (sum_cg fun j hj => ?_) ?_
  --> j : ℕ;  hj : j < cN
  --> ⊢ ∑ x_1 ∈ range 2, cW g c (2 * j + x_1) * rexp (-cA g (2 * j + x_1) * ((x.ofLp 0 - cX g (2 * j + x_1) 0) ^ 2 + (x.ofLp 1 - cX g (2 * j + x_1) 1) ^ 2 + (x.ofLp 2 - cX g (2 * j + x_1) 2) ^ 2)) = …
  · have : 2 * j + 1 < 2 * cN := by omega
    have : (2 * j + 1) / 2 = j := by omega
    simp [sum2, cW, cA, cX, *, chi, gm, sg, dsq, pt]; split_ifs <;> ring
  --> ⊢ ∑ x_1 ∈ range (5 * pN 2), cW g c (2 * cN + x_1) * rexp (-cA g (2 * cN + x_1) * ((x.ofLp 0 - cX g (2 * cN + x_1) 0) ^ 2 + (x.ofLp 1 - cX g (2 * cN + x_1) 1) ^ 2 + (x.ofLp 2 - cX g (2 * cN + x_1) 2) ^ 2)) = ∑ a ∈ range 5, (if c = 0 then 0 else cKap g) * LX g a 2 x
  · simp only [LX, gsum, mul_sum]; rw [← sum_range_div_mod]
    --> ⊢ … = ∑ p ∈ range (5 * pN 2), (if c = 0 then 0 else cKap g) * (pC g (p / pN 2) 2 (p % pN 2) * sg (pE g (p / pN 2) 2 (p % pN 2)) (nuc g (p / pN 2)) x)
    refine sum_cg fun j _ => ?_
    --> j : ℕ;  x✝ : j < 5 * pN 2
    --> ⊢ cW g c (2 * cN + j) * rexp (-cA g (2 * cN + j) * ((x.ofLp 0 - cX g (2 * cN + j) 0) ^ 2 + (x.ofLp 1 - cX g (2 * cN + j) 1) ^ 2 + (x.ofLp 2 - cX g (2 * cN + j) 2) ^ 2)) = (if c = 0 then 0 else cKap g) * (pC g (j / pN 2) 2 (j % pN 2) * sg (pE g (j / pN 2) 2 (j % pN 2)) (nuc g (j / pN 2)) x)
    simp [cW, cA, cX, sg, dsq, nuc, mul_assoc]
theorem cF_le (H : Pw.Facts) {g c} (hg : g < 2) (hc : c < 2) (x : Space) : cF g c (x 0) (x 1) (x 2) ≤ cPar g c := by
  by_cases h : ∀ k, |x k| < 12
  --> h : ∀ (k : Fin 3), |x.ofLp k| < 12
  · have m (p q r) : cF g c p q (-r) = cF g c p q r := by
      refine (cF_eq g c !₂[p, q, -r]).trans (Eq.trans ?_ (cF_eq g c !₂[p, q, r]).symm)
      --> ⊢ ∑ j ∈ range cN, (rexp (cW0 g j) * if c = 0 then 1 else -gA g (nS 0 + j)) * chi g 0 (nS 0 + j) !₂[p, q, -r] + ∑ a ∈ range 5, (if c = 0 then 0 else cKap g) * LX g a 2 !₂[p, q, -r] = ∑ j ∈ range cN, (rexp (cW0 g j) * if c = 0 then 1 else -gA g (nS 0 + j)) * chi g 0 (nS 0 + j) !₂[p, q, r] + ∑ a ∈ range 5, (if c = 0 then 0 else cKap g) * LX g a 2 !₂[p, q, r]
      have n (a) : nX g a 2 = 0 := by simp [nX]
      refine congrArg₂ _ (sum_cg fun j _ => congrArg _ ?_) (sum_cg fun j _ => congrArg _ ?_)
      --> j : ℕ;  x✝ : j < cN  ⊢ chi g 0 (nS 0 + j) !₂[p, q, -r] = chi g 0 (nS 0 + j) !₂[p, q, r]
      · simp [chi, gm, sg, dsq, pt, gP]; ring_nf
      --> j : ℕ;  x✝ : j < 5  ⊢ LX g j 2 !₂[p, q, -r] = LX g j 2 !₂[p, q, r]
      · simp [LX, gsum, sg, dsq, nuc, n]
    have e : cF g c (x 0) (x 1) (x 2) = cF g c (x 0) (x 1) |x 2| := by rcases abs_choice (x 2) with e | e <;> simp only [e, m]
    have fl (t : ℝ) (n : ℕ) (h0 : 0 ≤ t) (h : t < n) : ∃ i < n, |t - (i + 0.5)| ≤ 0.5 :=
      ⟨⌊t⌋₊, (Nat.floor_lt h0).2 h, abs_le.2 ⟨by linarith [Nat.floor_le h0], by linarith [Nat.lt_floor_add_one t]⟩⟩
    have a := abs_lt.1 (h 0); have b := abs_lt.1 (h 1)
    --> a : -12 < x.ofLp 0 ∧ x.ofLp 0 < 12;  b : -12 < x.ofLp 1 ∧ x.ofLp 1 < 12
    obtain ⟨i, hi, Hi⟩ := fl (x 0 + 12) 24 (by linarith) (by push_cast; /-> ⊢ x.ofLp 0 + 12 < 24 -/ linarith)
    --> i : ℕ;  hi : i < 24;  Hi : |x.ofLp 0 + 12 - (↑i + 0.5)| ≤ 0.5
    obtain ⟨j, hj, Hj⟩ := fl (x 1 + 12) 24 (by linarith) (by push_cast; /-> ⊢ x.ofLp 1 + 12 < 24 -/ linarith)
    --> j : ℕ;  hj : j < 24;  Hj : |x.ofLp 1 + 12 - (↑j + 0.5)| ≤ 0.5
    obtain ⟨k, hk, Hk⟩ := fl |x 2| 12 (abs_nonneg _) (h 2)
    --> k : ℕ;  hk : k < 12;  Hk : ||x.ofLp 2| - (↑k + 0.5)| ≤ 0.5
    obtain ⟨n, hn, e1, e2, e3, e4, e5⟩ : ∃ n < 27648, n % 2 = g ∧ n / 2 % 2 = c ∧ n / 4 % 24 = i ∧ n / 4 / 24 % 24 = j ∧ n / 4 / 576 = k :=
      ⟨g + 2 * c + 4 * (i + 24 * j + 576 * k), by omega⟩
    have := H.2.1 n hn
    --> this : cTop (n % 2) (n / 2 % 2) (n / 4) = 0
    rw [cTop, e1, e2, e3, e4, e5] at this
    --> this : cCover 75 g c (n / 4) (↑i - 11.5) (↑j - 11.5) (↑k + 0.5) 0.5 0.5 0.5 = 0
    rw [e]
    --> ⊢ cF g c (x.ofLp 0) (x.ofLp 1) |x.ofLp 2| ≤ cPar g c
    exact cCover_le g c _ _ this (le_of_eq_of_le (by congr 1; ring) Hi) (le_of_eq_of_le (by congr 1; ring) Hj) Hk
  --> h : ¬∀ (k : Fin 3), |x.ofLp k| < 12
  · push Not at h; obtain ⟨k, hk⟩ := h
    --> k : Fin 3;  hk : 12 ≤ |x.ofLp k|
    refine le_trans (sum_le fun j hj => far_le (cA_nn ..) ?_) (H.2.2.2.1 g hg c hc k k.2).le
    --> j : ℕ;  hj : j < cT
    --> ⊢ (12 - |cX g j ↑k|) ^ 2 ≤ (x.ofLp 0 - cX g j 0) ^ 2 + (x.ofLp 1 - cX g j 1) ^ 2 + (x.ofLp 2 - cX g j 2) ^ 2
    have := H.2.2.1 g hg j hj k k.2
    --> this : |cX g j ↑k| < 12
    have l : (12 - |cX g j k|) ^ 2 ≤ (x k - cX g j k) ^ 2 := by
      rw [← sq_abs (x k - _)]; /-> ⊢ (12 - |cX g j ↑k|) ^ 2 ≤ |x.ofLp k - cX g j ↑k| ^ 2 -/ exact pow_le_pow_left₀ (by linarith) (by linarith [abs_sub_abs_le_abs_sub (x k) (cX g j k)]) 2
    exact l.trans ((single_le_sum (f := fun k : Fin 3 => (x k - cX g j k) ^ 2) (fun _ _ => sq_nonneg _) (mem_univ k)).trans_eq (Fin.sum_univ_three _))
theorem cloud (H : Pw.Facts) {g} (hg : g < 2) {u : Fn} (hu : Trial u) : cKap g * FP (WT g) u u ≤
    (cPar g 0 + 8 * cKap g * 𝚺 a ≺ 5, pY g a) * FT u u + cPar g 1 * FS u u +
    𝚺 s ≺ 2, 𝚺 j ≺ cN, exp (cW0 g j) * gA g (nS 0 + j) * √(gA g (nS 0 + j) / π) ^ 3 / 2 * FS (chi g s (nS 0 + j)) u ^ 2 := by
  have k0 : 0 < cKap g := exp_pos _
  have uu : Rapid fun x => u x * u x := by fun_prop
  have I {V : Fn} (h : Weight V) : Integrable fun x => V x * (u x * u x) := (h.mul_rapid uu).integrable
  have J {V : Fn} (h : Weight V) : Integrable fun x => V x * gradSq u x := (h.mul_rapid (Rapid.gradSq hu)).integrable
  have S (n) (c : ℕ → ℝ) (f : ℕ → Fn) (h : ∀ j, Integrable (f j)) : Integrable (fun x => 𝚺 j ≺ n, c j * f j x) ∧ ∫ x, (𝚺 j ≺ n, c j * f j x) = 𝚺 j ≺ n, c j * ∫ x, f j x :=
    ⟨integrable_finsetSum _ fun j _ => (h j).const_mul _, by rw [integral_finsetSum _ fun j _ => (h j).const_mul _]; /-> n : ℕ;  c : ℕ → ℝ;  f : ℕ → Space → ℝ;  h : ∀ (j : ℕ), Integrable (f j) volume  ⊢ ∑ i ∈ range n, ∫ (a : Space), c i * f i a ∂volume = ∑ j ∈ range n, c j * ∫ (x : Space), f j x -/ simp only [integral_const_mul]⟩
  have S1 := S 5 (fun a => cKap g * pY g a) _ fun a => I (V := fun x => 1 / ‖x - nuc g a‖ ^ 2) (by fun_prop)
  --> S1 : Integrable (fun x => ∑ j ∈ range 5, cKap g * pY g j * (1 / ‖x - nuc g j‖ ^ 2 * (u x * u x))) volume ∧ ∫ (x : Space), ∑ j ∈ range 5, cKap g * pY g j * (1 / ‖x - nuc g j‖ ^ 2 * (u x * u x)) = ∑ j ∈ range 5, cKap g * pY g j * ∫ (x : Space), 1 / ‖x - nuc g j‖ ^ 2 * (u x * u x)
  have S2 := S cN (fun j => exp (cW0 g j) * gA g (nS 0 + j)) _ fun j => I (trial_chi g 0 (nS 0 + j)).weight
  --> S2 : Integrable (fun x => ∑ j ∈ range cN, rexp (cW0 g j) * gA g (nS 0 + j) * (chi g 0 (nS 0 + j) x * (u x * u x))) volume ∧ ∫ (x : Space), ∑ j ∈ range cN, rexp (cW0 g j) * gA g (nS 0 + j) * (chi g 0 (nS 0 + j) x * (u x * u x)) = ∑ j ∈ range cN, rexp (cW0 g j) * gA g (nS 0 + j) * ∫ (x : Space), chi g 0 (nS 0 + j) x * (u x * u x)
  have S3 := S cN (fun j => exp (cW0 g j)) _ fun j => J (trial_chi g 0 (nS 0 + j)).weight
  --> S3 : Integrable (fun x => ∑ j ∈ range cN, rexp (cW0 g j) * (chi g 0 (nS 0 + j) x * gradSq u x)) volume ∧ ∫ (x : Space), ∑ j ∈ range cN, rexp (cW0 g j) * (chi g 0 (nS 0 + j) x * gradSq u x) = ∑ j ∈ range cN, rexp (cW0 g j) * ∫ (x : Space), chi g 0 (nS 0 + j) x * gradSq u x
  have A := integral_mono_ae ((I (weight_WT g)).const_mul (cKap g)) ((S1.1.add S2.1).add (uu.integrable.const_mul (cPar g 1))) (by
    --> ⊢ (fun x => cKap g * (WT g x * (u x * u x))) ≤ᵐ[volume] ((fun x => ∑ j ∈ range 5, cKap g * pY g j * (1 / ‖x - nuc g j‖ ^ 2 * (u x * u x))) + fun x => ∑ j ∈ range cN, rexp (cW0 g j) * gA g (nS 0 + j) * (chi g 0 (nS 0 + j) x * (u x * u x))) + fun x => cPar g 1 * (u x * u x)
    filter_upwards [ae_all_iff.2 fun a : ℕ => volume.ae_ne (nuc g a)] with x hx
    --> x : Space;  hx : ∀ (i : ℕ), x ≠ nuc g i
    --> ⊢ cKap g * (WT g x * (u x * u x)) ≤ (… + fun x => cPar g 1 * (u x * u x)) x
    have a := mul_le_mul_of_nonneg_left (sum_le fun a ha => (WA_facts H hg ha (hx a)).2.2) k0.le
    --> a : cKap g * ∑ i ∈ range 5, WA g i x ≤ cKap g * ∑ i ∈ range 5, (pY g i * (1 / ‖x - nuc g i‖ ^ 2) + LX g i 2 x)
    have b := cF_le H hg one_lt_two x
    --> b : cF g 1 (x.ofLp 0) (x.ofLp 1) (x.ofLp 2) ≤ cPar g 1
    simp only [cF_eq, one_ne_zero, if_false, mul_neg, neg_mul, sum_neg_distrib, sum_add_distrib, ← mul_sum] at a b
    --> a : cKap g * ∑ i ∈ range 5, WA g i x ≤ cKap g * (∑ x_1 ∈ range 5, pY g x_1 * (1 / ‖x - nuc g x_1‖ ^ 2) + ∑ x_1 ∈ range 5, LX g x_1 2 x)
    --> b : -∑ x_1 ∈ range cN, rexp (cW0 g x_1) * gA g (nS 0 + x_1) * chi g 0 (nS 0 + x_1) x + cKap g * ∑ i ∈ range 5, LX g i 2 x ≤ cPar g 1
    simp only [Pi.add_apply, ← mul_assoc _ _ (u x * u x), ← sum_mul, ← add_mul]
    --> ⊢ cKap g * WT g x * (u x * u x) ≤ (∑ i ∈ range 5, cKap g * pY g i * (1 / ‖x - nuc g i‖ ^ 2) + ∑ i ∈ range cN, rexp (cW0 g i) * gA g (nS 0 + i) * chi g 0 (nS 0 + i) x + cPar g 1) * (u x * u x)
    refine mul_le_mul_of_nonneg_right ?_ (mul_self_nonneg _)
    --> ⊢ cKap g * WT g x ≤ … + cPar g 1
    simp only [mul_assoc (cKap g), ← mul_sum, WT]; /-> ⊢ cKap g * ∑ a ∈ range 5, WA g a x ≤ cKap g * ∑ i ∈ range 5, pY g i * (1 / ‖x - nuc g i‖ ^ 2) + … + cPar g 1 -/ linarith)
  --> A : ∫ (x : Space), cKap g * (WT g x * (u x * u x)) ≤ ∫ (x : Space), (((fun x => ∑ j ∈ range 5, cKap g * pY g j * (1 / ‖x - nuc g j‖ ^ 2 * (u x * u x))) + fun x => ∑ j ∈ range cN, rexp (cW0 g j) * gA g (nS 0 + j) * (chi g 0 (nS 0 + j) x * (u x * u x))) + fun x => cPar g 1 * (u x * u x)) x
  rw [integral_add' (S1.1.add S2.1) (uu.integrable.const_mul _), integral_add' S1.1 S2.1, S1.2, S2.2, integral_const_mul, integral_const_mul] at A
  --> A : cKap g * ∫ (a : Space), WT g a * (u a * u a) ≤ ((∑ j ∈ range 5, cKap g * pY g j * ∫ (x : Space), 1 / ‖x - nuc g j‖ ^ 2 * (u x * u x)) + ∑ j ∈ range cN, rexp (cW0 g j) * gA g (nS 0 + j) * ∫ (x : Space), chi g 0 (nS 0 + j) x * (u x * u x)) + cPar g 1 * ∫ (a : Space), u a * u a
  have B := integral_mono S3.1 ((Rapid.gradSq hu).integrable.const_mul (cPar g 0)) fun x => by
    --> x : Space
    --> ⊢ ∑ j ∈ range cN, rexp (cW0 g j) * (chi g 0 (nS 0 + j) x * gradSq u x) ≤ cPar g 0 * gradSq u x
    have b := cF_le H hg two_pos x
    --> b : cF g 0 (x.ofLp 0) (x.ofLp 1) (x.ofLp 2) ≤ cPar g 0
    simp only [cF_eq, if_true, mul_one, zero_mul, sum_const_zero, add_zero] at b
    --> b : ∑ x_1 ∈ range cN, rexp (cW0 g x_1) * chi g 0 (nS 0 + x_1) x ≤ cPar g 0
    simp only [← mul_assoc, ← sum_mul]
    --> ⊢ (∑ i ∈ range cN, rexp (cW0 g i) * chi g 0 (nS 0 + i) x) * gradSq u x ≤ cPar g 0 * gradSq u x
    exact mul_le_mul_of_nonneg_right b (by unfold gradSq; /-> ⊢ 0 ≤ ∑ k, pd (unit k) u x ^ 2 -/ positivity)
  --> B : ∫ (x : Space), ∑ j ∈ range cN, rexp (cW0 g j) * (chi g 0 (nS 0 + j) x * gradSq u x) ≤ ∫ (x : Space), cPar g 0 * gradSq u x
  rw [S3.2, integral_const_mul] at B
  --> B : ∑ j ∈ range cN, rexp (cW0 g j) * ∫ (x : Space), chi g 0 (nS 0 + j) x * gradSq u x ≤ cPar g 0 * ∫ (a : Space), gradSq u a
  have C := sum_le (n := 5) fun a _ => mul_le_mul_of_nonneg_left (hardy' hu (nuc g a)) (mul_pos k0 (show 0 < pY g a from exp_pos _)).le
  --> C : ∑ i ∈ range 5, cKap g * pY g i * FP (fun x => 1 / ‖x - nuc g i‖ ^ 2) u u ≤ ∑ i ∈ range 5, cKap g * pY g i * (8 * FT u u)
  rw [← sum_mul _ _ (8 * _), ← mul_sum] at C
  --> C : … ≤ (cKap g * ∑ i ∈ range 5, pY g i) * (8 * FT u u)
  have D : (𝚺 j ≺ cN, exp (cW0 g j) * gA g (nS 0 + j) * ∫ x, chi g 0 (nS 0 + j) x * (u x * u x)) ≤
      (𝚺 j ≺ cN, exp (cW0 g j) * ∫ x, chi g 0 (nS 0 + j) x * gradSq u x) / 2 + 𝚺 s ≺ 2, 𝚺 j ≺ cN, exp (cW0 g j) * gA g (nS 0 + j) * √(gA g (nS 0 + j) / π) ^ 3 / 2 * FS (chi g s (nS 0 + j)) u ^ 2 := by
    rw [sum_comm, sum_div, ← sum_add_distrib]
    --> ⊢ … ≤ ∑ x ∈ range cN, ((rexp (cW0 g x) * ∫ (x_1 : Space), chi g 0 (nS 0 + x) x_1 * gradSq u x_1) / 2 + ∑ x_1 ∈ range 2, rexp (cW0 g x) * gA g (nS 0 + x) * √(gA g (nS 0 + x) / π) ^ 3 / 2 * FS (chi g x_1 (nS 0 + x)) u ^ 2)
    refine sum_le fun j _ => ?_
    --> j : ℕ;  x✝ : j < cN
    --> ⊢ … ≤ (rexp (cW0 g j) * ∫ (x : Space), chi g 0 (nS 0 + j) x * gradSq u x) / 2 + ∑ x ∈ range 2, rexp (cW0 g j) * gA g (nS 0 + j) * √(gA g (nS 0 + j) / π) ^ 3 / 2 * FS (chi g x (nS 0 + j)) u ^ 2
    generalize nS 0 + j = l
    --> l : ℕ
    --> ⊢ rexp (cW0 g j) * gA g l * ∫ (x : Space), chi g 0 l x * (u x * u x) ≤ (rexp (cW0 g j) * ∫ (x : Space), chi g 0 l x * gradSq u x) / 2 + ∑ x ∈ range 2, rexp (cW0 g j) * gA g l * √(gA g l / π) ^ 3 / 2 * FS (chi g x l) u ^ 2
    have p (v) : gA g l * (∫ x, gm g l v x * (u x * u x)) ≤ (∫ x, gm g l v x * gradSq u x) / 2 + gA g l * √(gA g l / π) ^ 3 * FS (gm g l v) u ^ 2 := poinc hu (gA_pos g l) (pt g l v)
    unfold chi
    --> ⊢ rexp (cW0 g j) * gA g l * ∫ (x : Space), (gm g l 0 x + sgn 0 * gm g l 1 x) * (u x * u x) ≤ (rexp (cW0 g j) * ∫ (x : Space), (gm g l 0 x + sgn 0 * gm g l 1 x) * gradSq u x) / 2 + ∑ x ∈ range 2, … * FS (fun x_1 => gm g l 0 x_1 + sgn x * gm g l 1 x_1) u ^ 2
    simp only [f_addl isFS _ (trial_gm ..) (trial_gm ..) hu]
    --> ⊢ … ≤ … + ∑ x ∈ range 2, … * (FS (gm g l 0) u + sgn x * FS (gm g l 1) u) ^ 2
    simp only [sum2, sgn0, sgn1, one_mul, add_mul, integral_add (I (trial_gm g l 0).weight) (I (trial_gm g l 1).weight), integral_add (J (trial_gm g l 0).weight) (J (trial_gm g l 1).weight)]
    --> ⊢ rexp (cW0 g j) * gA g l * ((∫ (a : Space), gm g l 0 a * (u a * u a)) + ∫ (a : Space), gm g l 1 a * (u a * u a)) ≤ rexp (cW0 g j) * ((∫ (a : Space), gm g l 0 a * gradSq u a) + ∫ (a : Space), gm g l 1 a * gradSq u a) / 2 + (… * (FS (gm g l 0) u + FS (gm g l 1) u) ^ 2 + rexp (cW0 g j) * gA g l * √(gA g l / π) ^ 3 / 2 * (FS (gm g l 0) u + -1 * FS (gm g l 1) u) ^ 2)
    linarith [mul_le_mul_of_nonneg_left (add_le_add (p 0) (p 1)) (exp_pos (cW0 g j)).le]
  rw [FT_self hu] at *; rw [FS]; simp only [FP] at *; /-> C : ∑ i ∈ range 5, cKap g * pY g i * ∫ (x : Space), 1 / ‖x - nuc g i‖ ^ 2 * (u x * u x) ≤ (cKap g * ∑ i ∈ range 5, pY g i) * (8 * ((∫ (x : Space), gradSq u x) / 2))  ⊢ cKap g * ∫ (x : Space), WT g x * (u x * u x) ≤ (… * ((∫ (x : Space), gradSq u x) / 2) + cPar g 1 * ∫ (x : Space), u x * u x) + … -/ linarith
theorem W_dual (H : Pw.Facts) {g a} (hg : g < 2) (ha : a < 5) {u f : Fn} (hu : Trial u) (hf : Trial f) :
    2 * FS f u - FP (LX g a 1) f f ≤ FP (WA g a) u u := by
  rw [FS, FP, FP, ← integral_const_mul, ← integral_sub (by fun_prop) (by fun_prop)]
  --> ⊢ ∫ (a_1 : Space), 2 * (f a_1 * u a_1) - LX g a 1 a_1 * (f a_1 * f a_1) ≤ ∫ (x : Space), WA g a x * (u x * u x)
  refine integral_mono_ae (by fun_prop) (by fun_prop) ?_
  --> ⊢ (fun a_1 => 2 * (f a_1 * u a_1) - LX g a 1 a_1 * (f a_1 * f a_1)) ≤ᵐ[volume] fun x => WA g a x * (u x * u x)
  filter_upwards [volume.ae_ne (nuc g a)] with x hx
  --> x : Space;  hx : x ≠ nuc g a  ⊢ 2 * (f x * u x) - LX g a 1 x * (f x * f x) ≤ WA g a x * (u x * u x)
  obtain ⟨p, q, -⟩ := WA_facts H hg ha hx
  --> p : 0 < WA g a x;  q : 1 ≤ WA g a x * LX g a 1 x
  refine le_of_mul_le_mul_left ?_ p
  --> ⊢ WA g a x * (2 * (f x * u x) - LX g a 1 x * (f x * f x)) ≤ WA g a x * (WA g a x * (u x * u x))
  nlinarith [sq_nonneg (WA g a x * u x - f x), mul_le_mul_of_nonneg_right q (sq_nonneg (f x))]
end LB
end
end

-- Module One
def One.Facts : Prop :=
  (∀ «g» : ℕ, «g» < (2 : ℕ) → (∀ «s» : ℕ, «s» < (2 : ℕ) → (Numerics.psd (Numerics.«cN» + (Numerics.«nS» «s»)) fun «i» «j» : ℕ => (if («i» < Numerics.«cN») then (if («j» < Numerics.«cN») then ((if («i» = «j») then (((Numerics.«cPar» «g» (3 : ℕ)) ^ (2 : ℕ)) / (Numerics.«oMu» … (the rest restates the numerics in Lean)
section
noncomputable section
set_option maxHeartbeats 200000
namespace LB
open Finset QM Real Numerics
def FF (g o : ℕ) : Fn → Fn → ℝ := if o < 5 then FP (LX g o 1) else if o = 5 then FD else if o = 6 then FS else if o = 7 then FT else FP (WT g)
theorem isFF (g o) : IsForm Trial (FF g o) := by
  unfold FF; split_ifs; /-> h✝ : o < 5  ⊢ IsForm Trial (FP (LX g o 1)) -/ exacts [isFP (slow_LX ..).weight, isFD, isFS, isFT, isFP (weight_WT _)]
theorem FS_gm (g j u l v) : FS (gm g j u) (gm g l v) = gO (gA g j) (gA g l) (gD g j u l v) := by
  rw [isFS.symm _ _ (trial_gm ..) (trial_gm ..), ← pt_d]; /-> ⊢ FS (gm g l v) (gm g j u) = gO (gA g j) (gA g l) (‖pt g j u - pt g l v‖ ^ 2) -/ exact sg_ov (gA_pos ..) (gA_pos ..).le
theorem FT_gm (g j u l v) : FT (gm g j u) (gm g l v) = oCore 0 7 (gA g j) (gA g l) (gD g j u l v) 0 0 0 := by
  rw [← pt_d]; /-> ⊢ FT (gm g j u) (gm g l v) = oCore 0 7 (gA g j) (gA g l) (‖pt g j u - pt g l v‖ ^ 2) 0 0 0 -/ exact (sg_kin (gAA g j l)).resolve_right (not_not.2 ⟨gA_pos .., gA_pos ..⟩)
theorem FF_gm (g o j u l v) : FF g o (gm g j u) (gm g l v) = oRf g o j u l v := by
  unfold FF oRf oCore; split_ifs
  --> h✝ : o < 5
  --> ⊢ FP (LX g o 1) (gm g j u) (gm g l v) = gK (gA g j) (gA g l) (gD g j u l v) * oGs g o 1 (gA g j + gA g l) (nD g o (gC g j u l v 0) (gC g j u l v 1) (gC g j u l v 2 ^ 2))
  · rw [FP, gm_pot, LX, gsum_ov (pE_nn _ _ _) (gAA ..), pc_d]; /-> ⊢ gK (gA g j) (gA g l) (gD g j u l v) * ∑ t ∈ range (pN 1), pC g o 1 t * gO (gA g j + gA g l) (pE g o 1 t) … = gK (gA g j) (gA g l) (gD g j u l v) * oGs g o 1 (gA g j + gA g l) (nD g o (gC g j u l v 0) (gC g j u l v 1) (gC g j u l v 2 ^ 2)) -/ rfl
  --> h✝¹ : ¬o < 5;  h✝ : o = 5
  --> ⊢ FD (gm g j u) (gm g l v) = 1 / (2 * gPi0) * (2 * gPi0 ^ 2 * √(gPi0 / (gA g j + gA g l)) / (gA g j * gA g l) * gF (gA g j * gA g l / (gA g j + gA g l) * gD g j u l v))
  · rw [FD, FC, gm, gm, sg_rep (gA_pos ..) (gA_pos ..), pt_d]; /-> ⊢ 1 / (2 * π) * (2 * π ^ 2 * √(π / (gA g j + gA g l)) / (gA g j * gA g l) * …) = 1 / (2 * gPi0) * (2 * gPi0 ^ 2 * √(gPi0 / (gA g j + gA g l)) / (gA g j * gA g l) * gF (gA g j * gA g l / (gA g j + gA g l) * gD g j u l v)) -/ rfl
  --> h✝² : ¬o < 5;  h✝¹ : ¬o = 5;  h✝ : o = 6
  --> ⊢ FS (gm g j u) (gm g l v) = gO (gA g j) (gA g l) (gD g j u l v)
  · exact FS_gm ..
  --> h✝³ : ¬o < 5;  h✝² : ¬o = 5;  h✝¹ : ¬o = 6;  h✝ : o = 7
  --> ⊢ FT (gm g j u) (gm g l v) = gA g j * gA g l / (gA g j + gA g l) * (3 - 2 * (gA g j * gA g l / (gA g j + gA g l)) * gD g j u l v) * gO (gA g j) (gA g l) (gD g j u l v)
  · exact FT_gm ..
  --> h✝³ : ¬o < 5;  h✝² : ¬o = 5;  h✝¹ : ¬o = 6;  h✝ : ¬o = 7
  --> ⊢ FP (WT g) (gm g j u) (gm g l v) = gK (gA g j) (gA g l) (gD g j u l v) * ∑ A ∈ range 5, (nZ g A * (2 * gPi0 / (gA g j + gA g l) * gF ((gA g j + gA g l) * nD g A (gC g j u l v 0) (gC g j u l v 1) (gC g j u l v 2 ^ 2))) + oGs g A 3 (gA g j + gA g l) (nD g A (gC g j u l v 0) (gC g j u l v 1) (gC g j u l v 2 ^ 2)))
  · have t : Trial (sg (gA g j + gA g l) (pc g j u l v)) := trial_sg (gAA ..)
    rw [FP, gm_pot]; simp only [WT, sum_mul]; rw [integral_finsetSum _ fun a _ => ((weight_WA g a).mul_rapid t.rapid).integrable]
    --> ⊢ gK (gA g j) (gA g l) (gD g j u l v) * ∑ i ∈ range 5, ∫ (a : Space), WA g i a * sg (gA g j + gA g l) (pc g j u l v) a = …
    refine congrArg _ (sum_cg fun a _ => ?_)
    --> a : ℕ;  x✝ : a < 5
    --> ⊢ ∫ (a_1 : Space), WA g a a_1 * sg (gA g j + gA g l) (pc g j u l v) a_1 = nZ g a * (2 * gPi0 / (gA g j + gA g l) * gF ((gA g j + gA g l) * nD g a (gC g j u l v 0) (gC g j u l v 1) (gC g j u l v 2 ^ 2))) + oGs g a 3 (gA g j + gA g l) (nD g a (gC g j u l v 0) (gC g j u l v 1) (gC g j u l v 2 ^ 2))
    simp only [WA, add_mul _ (LX _ _ _ _), div_eq_mul_one_div (nZ g a), mul_assoc (nZ g a)]
    --> ⊢ ∫ (a_1 : Space), nZ g a * (1 / ‖a_1 - nuc g a‖ * …) + LX g a 3 a_1 * sg (gA g j + gA g l) (pc g j u l v) a_1 = …
    rw [integral_add (by fun_prop) ((slow_LX ..).weight.mul_rapid t.rapid).integrable, integral_const_mul, sg_coul (gAA ..), LX, gsum_ov (pE_nn _ _ _) (gAA ..), pc_d]; /-> ⊢ nZ g a * (2 * π / (gA g j + gA g l) * …) + ∑ t ∈ range (pN 3), pC g a 3 t * gO (gA g j + gA g l) (pE g a 3 t) … = nZ g a * (2 * gPi0 / (gA g j + gA g l) * gF ((gA g j + gA g l) * nD g a (gC g j u l v 0) (gC g j u l v 1) (gC g j u l v 2 ^ 2))) + oGs g a 3 (gA g j + gA g l) (nD g a (gC g j u l v 0) (gC g j u l v 1) (gC g j u l v 2 ^ 2)) -/ rfl
theorem FF_chi (g o j l) {s t} (hs : s < 2) (ht : t < 2) : FF g o (chi g s j) (chi g t l) = if s = t then oPf g o s j l else 0 := by
  have m {v} (h : v < 2) : oRf g o j 1 l v = oRf g o j 0 l (1 - v) := by simp [oRf, gD_m _ _ _ h, gC_m _ _ _ _ h]
  simp only [f_chi (isFF g o), FF_gm, m two_pos, m one_lt_two, oPf]
  --> ⊢ oRf g o j 0 l 0 + sgn t * oRf g o j 0 l 1 + sgn s * (oRf g o j 0 l (1 - 0) + sgn t * oRf g o j 0 l (1 - 1)) = if s = t then 2 * (oRf g o j 0 l 0 + sgn s * oRf g o j 0 l 1) else 0
  interval_cases s <;> interval_cases t <;> simp <;> ring
def psi (g s i : ℕ) : Fn := lc (nS s) (oC g s i) (chi g s)
@[fun_prop] theorem trial_psi (g s i) : Trial (psi g s i) := trial_lc (trial_chi g s)
theorem symm_tab' {n} {T f : ℕ → ℕ → ℝ} (h : ∀ i k, i < n → k ≤ i → T i k = f i k) (hs : ∀ i k, f i k = f k i) {i k} (hi : i < n) (hk : k < n) : T (max i k) (min i k) = f i k := by
  rcases le_total i k with l | l
  --> l : i ≤ k
  · rw [max_eq_right l, min_eq_left l, h _ _ hk l, hs]
  --> l : k ≤ i
  · rw [max_eq_left l, min_eq_right l, h _ _ hi l]
theorem oPf_symm (g o) {s} (hs : s < 2) (j l) : oPf g o s j l = oPf g o s l j := by
  simpa [FF_chi _ _ _ _ hs hs] using (isFF g o).symm _ _ (trial_chi g s j) (trial_chi g s l)
theorem FF_psi (g o) {s t i k} (hs : s < 2) (ht : t < 2) (hi : i < nS s) (hk : k < nS t) : FF g o (psi g s i) (psi g t k) = if s = t then oT g o s i k else 0 := by
  have e (i k) : FF g o (psi g s i) (psi g t k) = 𝚺 l ≺ (nS t), oC g t k l * 𝚺 j ≺ (nS s), oC g s i j * if s = t then oPf g o s j l else 0 := by
    rw [psi.eq_1 g t, f_lcr (isFF g o) (trial_chi g t) (trial_psi ..)]
    --> ⊢ ∑ j ∈ range (nS t), oC g t k j * FF g o (psi g s i) (chi g t j) = …
    simp only [psi, f_lcl (isFF g o) (trial_chi g s) (trial_chi ..), FF_chi _ _ _ _ hs ht]
  split_ifs with h
  --> h : s = t  ⊢ FF g o (psi g s i) (psi g t k) = oT g o s i k
  · subst h
    --> ht : s < 2;  hk : k < nS s
    --> e : ∀ (i k : ℕ), FF g o (psi g s i) (psi g s k) = ∑ l ∈ range (nS s), oC g s k l * ∑ j ∈ range (nS s), oC g s i j * if s = s then oPf g o s j l else 0
    --> ⊢ FF g o (psi g s i) (psi g s k) = oT g o s i k
    have p (j l) : oPr g o s l j = oPf g o s j l := (symm_tab (T := fun j l => 2 * (oRaw g o j l 0 + sgn s * oRaw g o j l 1))
      (fun i k h => by simp [oRaw, oPf, not_lt.1 h]) (oPf_symm g o hs) l j).trans (oPf_symm g o hs ..)
    refine (symm_tab' (T := oT0 g o s) (f := fun i k => FF g o (psi g s i) (psi g s k)) (fun i k hi hk => ?_) (fun _ _ => (isFF g o).symm _ _ (trial_psi ..) (trial_psi ..)) hi hk).symm
    --> hi✝ : i✝ < nS s;  hk✝ : k✝ < nS s;  hk : k ≤ i  ⊢ oT0 g o s i k = FF g o (psi g s i) (psi g s k)
    simp only [e, oT0, if_true, hi, hk, and_self]; /-> ⊢ ∑ l ∈ range (nS s), oC g s k l * oH g o s i l = ∑ x ∈ range (nS s), oC g s k x * ∑ x_1 ∈ range (nS s), oC g s i x_1 * oPf g o s x_1 x -/ exact sum_cg fun l hl => by simp only [oH, hi, hl, and_self, if_true, p]
  --> h : ¬s = t  ⊢ FF g o (psi g s i) (psi g t k) = 0
  · simp [e, h]
def big (N : ℕ → ℕ) (c : ℕ → ℕ → ℝ) (f : ℕ → ℕ → Fn) : Fn := lc 2 (fun _ => 1) fun s => lc (N s) (c s) (f s)
theorem trial_big {N c f} (h : ∀ s i, Trial (f s i)) : Trial (big N c f) := trial_lc fun s => trial_lc (h s)
def bil (n m : ℕ) (M : ℕ → ℕ → ℝ) (x y : ℕ → ℝ) : ℝ := 𝚺 i ≺ n, 𝚺 k ≺ m, x i * M i k * y k
theorem bil_self (n M x) : bil n n M x x = quad n M x := rfl
section
variable {Q : Fn → Fn → ℝ} (hQ : IsForm Trial Q) {f h : ℕ → ℕ → Fn}
include hQ
theorem f_bigl {N c w} (hf : ∀ s i, Trial (f s i)) (hw : Trial w) : Q (big N c f) w = 𝚺 s ≺ 2, 𝚺 i ≺ (N s), c s i * Q (f s i) w := by
  rw [big, f_lcl hQ (fun s => trial_lc (hf s)) hw]; /-> ⊢ ∑ j ∈ range 2, 1 * Q (lc (N j) (c j) (f j)) w = ∑ s ∈ range 2, ∑ i ∈ range (N s), c s i * Q (f s i) w -/ simp only [f_lcl hQ (hf _) hw, one_mul]
theorem f_bigr {N c w} (hf : ∀ s i, Trial (f s i)) (hw : Trial w) {s} (hs : s < 2) {M : ℕ → ℝ} (H : ∀ t < 2, ∀ k < N t, Q w (f t k) = if s = t then M k else 0) :
    Q w (big N c f) = 𝚺 k ≺ (N s), c s k * M k := by
  rw [big, f_lcr hQ (fun s => trial_lc (hf s)) hw]; simp only [f_lcr hQ (hf _) hw, one_mul]
  --> ⊢ ∑ x ∈ range 2, ∑ j ∈ range (N x), c x j * Q w (f x j) = ∑ k ∈ range (N s), c s k * M k
  rw [sum_cg fun t ht => sum_cg fun k hk => congrArg _ (H t ht k hk)]; /-> ⊢ (∑ i ∈ range 2, ∑ i_1 ∈ range (N i), c i i_1 * if s = i then M i_1 else 0) = ∑ k ∈ range (N s), c s k * M k -/ simp only [mul_ite, mul_zero, sum_ite_irrel, sum_const_zero, sum_ite_eq, mem_range, hs, if_true]
theorem f_big {N N' c d} {M : ℕ → ℕ → ℕ → ℝ} (hf : ∀ s i, Trial (f s i)) (hh : ∀ s i, Trial (h s i))
    (H : ∀ {s t i k}, s < 2 → t < 2 → i < N s → k < N' t → Q (f s i) (h t k) = if s = t then M s i k else 0) :
    Q (big N c f) (big N' d h) = 𝚺 s ≺ 2, bil (N s) (N' s) (M s) (c s) (d s) := by
  rw [f_bigl hQ hf (trial_big hh)]; refine sum_cg fun s hs => sum_cg fun i hi => ?_
  --> s : ℕ;  hs : s < 2;  i : ℕ;  hi : i < N s
  --> ⊢ c s i * Q (f s i) (big N' d h) = ∑ k ∈ range (N' s), c s i * M s i k * d s k
  rw [f_bigr hQ hh (hf s i) hs fun t ht k hk => H hs ht hi hk]; /-> ⊢ c s i * ∑ k ∈ range (N' s), d s k * M s i k = ∑ k ∈ range (N' s), c s i * M s i k * d s k -/ sring 0
theorem f_sq {u v : Fn} (hu : Trial u) (hv : Trial v) (t : ℝ) : Q (fun x => u x + t * v x) (fun x => u x + t * v x) = Q u u + 2 * t * Q v u + t ^ 2 * Q v v := by
  rw [f_addl hQ t hu hv (by fun_prop), f_addr hQ t hu hv hu, f_addr hQ t hu hv hv, hQ.symm u v hu hv]; /-> ⊢ Q u u + t * Q v u + t * (Q v u + t * Q v v) = Q u u + 2 * t * Q v u + t ^ 2 * Q v v -/ ring
end
def tv (n : ℕ) (C : ℕ → ℕ → ℝ) (x : ℕ → ℝ) (j : ℕ) : ℝ := 𝚺 i ≺ n, C i j * x i
def sw (n : ℕ) (C F : ℕ → ℕ → ℝ) (i k : ℕ) : ℝ := 𝚺 l ≺ n, C k l * 𝚺 j ≺ n, C i j * F l j
theorem quad_sw (m n C F x) : quad m (sw n C F) x = quad n F (tv m C x) := by
  simp only [quad, sw, tv, sum_mul]; simp only [mul_sum, sum_mul]; sums 2 2; /-> x✝² : x✝³ ∈ range n;  x✝ : x✝¹ ∈ range n  ⊢ ∑ x_1 ∈ range m, ∑ x_2 ∈ range m, x x_1 * (C x_2 x✝³ * (C x_1 x✝¹ * F x✝³ x✝¹)) * x x_2 = ∑ x_1 ∈ range m, ∑ i ∈ range m, C x_1 x✝³ * x x_1 * F x✝³ x✝¹ * (C i x✝¹ * x i) -/ first | sring 1 0 | sring 0 0
theorem sw_symm {F : ℕ → ℕ → ℝ} (h : ∀ i k, F i k = F k i) (n C i k) : sw n C F i k = sw n C F k i := by
  simp only [sw, mul_sum]; sums 1 0; rw [h]; /-> x✝² : x✝³ ∈ range n;  x✝ : x✝¹ ∈ range n  ⊢ C k x✝¹ * (C i x✝³ * F x✝³ x✝¹) = C i x✝³ * (C k x✝¹ * F x✝³ x✝¹) -/ ring
theorem quad_lin {M : ℕ → ℕ → ℝ} (h : ∀ i k, M i k = M k i) (n) (x y : ℕ → ℝ) (t : ℝ) : quad n M (fun i => x i + t * y i) = quad n M x + 2 * t * bil n n M x y + t ^ 2 * quad n M y := by
  have : bil n n M y x = bil n n M x y := by unfold bil; sums 1 0; rw [h]; /-> x✝² : x✝³ ∈ range n;  x✝ : x✝¹ ∈ range n  ⊢ y x✝¹ * M x✝³ x✝¹ * x x✝³ = x x✝³ * M x✝³ x✝¹ * y x✝¹ -/ ring
  rw [show 2 * t * bil n n M x y = t * bil n n M x y + t * bil n n M y x by rw [this]; /-> ⊢ 2 * t * bil n n M x y = t * bil n n M x y + t * bil n n M x y -/ ring]
  --> ⊢ (quad n M fun i => x i + t * y i) = quad n M x + (t * bil n n M x y + t * bil n n M y x) + t ^ 2 * quad n M y
  simp only [quad, bil, mul_sum, ← sum_add_distrib]; /-> ⊢ ∑ x_1 ∈ range n, ∑ x_2 ∈ range n, (x x_1 + t * y x_1) * M x_1 x_2 * (x x_2 + t * y x_2) = ∑ x_1 ∈ range n, ∑ x_2 ∈ range n, (x x_1 * M x_1 x_2 * x x_2 + (t * (x x_1 * M x_1 x_2 * y x_2) + t * (y x_1 * M x_1 x_2 * x x_2)) + t ^ 2 * (y x_1 * M x_1 x_2 * y x_2)) -/ sring 0 0
theorem oT_symm (g o s i k) : oT g o s i k = oT g o s k i := by rw [oT, oT, max_comm, min_comm]
theorem oG_symm (g o s i k) : oG g o s i k = oG g o s k i := by rw [oG, oG, max_comm, min_comm]
theorem oL_symm (g o s i k) : oL g o s i k = oL g o s k i := by rw [oL, oL, max_comm, min_comm]
theorem oI_symm (i k) : oI i k = oI k i := by simp [oI, eq_comm]
theorem oWl_symm (g s i k) : oWl g s i k = oWl g s k i := sum_cg fun _ _ => oL_symm ..
theorem oN_symm (g s i k) : oN g s i k = oN g s k i := by rw [oN, oN, oL_symm, oWl_symm, oI_symm, oG_symm]
theorem quad_oL (g o s x) : quad (nS s) (oL g o s) x = 2 * (𝚺 j ≺ (nS s), tv (nS s) (oG g o s) x j * x j) - quad (nS s) (oT g o s) (tv (nS s) (oG g o s) x) := by
  rw [quad_congr (B := fun i k => 2 * oG g o s i k - sw (nS s) (oG g o s) (oT g o s) i k), quad_sub, quad_mul, quad_sw]
  --> ⊢ 2 * quad (nS s) (oG g o s) x - … = 2 * ∑ j ∈ range (nS s), tv (nS s) (oG g o s) x j * x j - quad (nS s) (oT g o s) (tv (nS s) (oG g o s) x)
  · congr 2; simp only [quad, tv]; /-> ⊢ ∑ i ∈ range (nS s), ∑ j ∈ range (nS s), x i * oG g o s i j * x j = ∑ j ∈ range (nS s), (∑ i ∈ range (nS s), oG g o s i j * x i) * x j -/ sring 1 0
  --> ⊢ ∀ i < nS s, ∀ j < nS s, oL g o s i j = 2 * oG g o s i j - sw (nS s) (oG g o s) (oT g o s) i j
  · refine fun i hi k hk => symm_tab' (T := oL0 g o s) (f := fun i k => 2 * oG g o s i k - sw (nS s) (oG g o s) (oT g o s) i k) (fun i k hi hk => ?_) (fun i k => by simp only [oG_symm g o s i k, sw_symm (oT_symm g o s) _ _ i k]) hi hk
    --> hi✝ : i✝ < nS s;  hk✝ : k✝ < nS s;  i k : ℕ;  hi : i < nS s;  hk : k ≤ i
    --> ⊢ oL0 g o s i k = 2 * oG g o s i k - sw (nS s) (oG g o s) (oT g o s) i k
    simp only [oL0, hi, hk, and_self, if_true, sw]; /-> ⊢ 2 * oG g o s i k - ∑ l ∈ range (nS s), oG g o s k l * oGF g o s i l = 2 * oG g o s i k - ∑ l ∈ range (nS s), oG g o s k l * ∑ j ∈ range (nS s), oG g o s i j * oT g o s l j -/ exact congrArg _ (sum_cg fun l hl => by simp only [oGF, hi, hl, and_self, if_true])
def XX (g : ℕ) (u : Fn) (s i : ℕ) : ℝ := FS (psi g s i) u
def QQ (M : ℕ → ℕ → ℕ → ℝ) (x : ℕ → ℕ → ℝ) : ℝ := 𝚺 s ≺ 2, quad (nS s) (M s) (x s)
theorem FF_big (g o c) : FF g o (big nS c (psi g)) (big nS c (psi g)) = QQ (oT g o) c :=
  f_big (isFF g o) (trial_psi g) (trial_psi g) (FF_psi g o)
theorem quad_oI (n x) : quad n oI x = 𝚺 i ≺ n, x i * x i := by unfold quad; sums 0; simp_all [oI]
variable {g : ℕ} {u : Fn}
theorem W_low (H : Pw.Facts) (hg : g < 2) (hu : Trial u) : QQ (oWl g) (XX g u) ≤ FP (WT g) u u := by
  unfold QQ oWl FP WT
  --> ⊢ ∑ s ∈ range 2, quad (nS s) (fun i k => ∑ a ∈ range 5, oL g a s i k) (XX g u s) ≤ ∫ (x : Space), (∑ a ∈ range 5, WA g a x) * (u x * u x)
  simp only [quad_sum, sum_mul]; rw [sum_comm, integral_finsetSum _ fun a _ => by fun_prop]
  --> ⊢ ∑ y ∈ range 5, ∑ x ∈ range 2, quad (nS x) (oL g y x) (XX g u x) ≤ ∑ i ∈ range 5, ∫ (a : Space), WA g i a * (u a * u a)
  refine sum_le fun a ha => le_of_eq_of_le ?_ (W_dual H hg ha hu (trial_big (N := nS) (c := fun s => tv (nS s) (oG g a s) (XX g u s)) (trial_psi g)))
  --> a : ℕ;  ha : a < 5
  --> ⊢ ∑ x ∈ range 2, quad (nS x) (oL g a x) (XX g u x) = 2 * FS (big nS (fun s => tv (nS s) (oG g a s) (XX g u s)) (psi g)) u - FP (LX g a 1) (big nS (fun s => tv (nS s) (oG g a s) (XX g u s)) (psi g)) (big nS (fun s => tv (nS s) (oG g a s) (XX g u s)) (psi g))
  rw [show FP (LX g a 1) = FF g a by simp [FF, ha], FF_big, f_bigl isFS (trial_psi g) hu, mul_sum, QQ, ← sum_sub_distrib]
  --> ⊢ … = ∑ x ∈ range 2, (2 * ∑ i ∈ range (nS x), tv (nS x) (oG g a x) (XX g u x) i * FS (psi g x i) u - quad (nS x) (oT g a x) (tv (nS x) (oG g a x) (XX g u x)))
  exact sum_cg fun s _ => quad_oL ..
theorem S_low (H : One.Facts) (hg : g < 2) (hu : Trial u) : QQ (fun _ => oI) (XX g u) ≤ FS u u := by
  have a := f_sq isFS hu (trial_big (N := nS) (c := XX g u) (trial_psi g)) (-1)
  --> a : (FS (fun x => u x + -1 * big nS (XX g u) (psi g) x) fun x => u x + -1 * big nS (XX g u) (psi g) x) = FS u u + 2 * -1 * FS (big nS (XX g u) (psi g)) u + (-1) ^ 2 * FS (big nS (XX g u) (psi g)) (big nS (XX g u) (psi g))
  have b : FS _ _ = _ := FF_big g 6 (XX g u)
  --> b : FS (big nS (XX g u) (psi g)) (big nS (XX g u) (psi g)) = QQ (oT g 6) (XX g u)
  have c : QQ (oT g 6) (XX g u) ≤ QQ (fun _ => oI) (XX g u) := sum_le fun s hs => quad_le (H.2.2.1 g hg s hs) _
  --> c : QQ (oT g 6) (XX g u) ≤ QQ (fun x => oI) (XX g u)
  have d : FS (big nS (XX g u) (psi g)) u = QQ (fun _ => oI) (XX g u) := by rw [f_bigl isFS (trial_psi g) hu]; /-> ⊢ ∑ s ∈ range 2, ∑ i ∈ range (nS s), XX g u s i * FS (psi g s i) u = QQ (fun x => oI) (XX g u) -/ simp only [QQ, quad_oI, XX]
  --> d : FS (big nS (XX g u) (psi g)) u = QQ (fun x => oI) (XX g u)
  have e := (integral_nonneg fun _ => mul_self_nonneg _).trans_eq a
  --> e : 0 ≤ FS u u + 2 * -1 * FS (big nS (XX g u) (psi g)) u + (-1) ^ 2 * FS (big nS (XX g u) (psi g)) (big nS (XX g u) (psi g))
  linarith
theorem T_low (H : One.Facts) (hg : g < 2) (hu : Trial u) : QQ (oL g 5) (XX g u) ≤ FT u u ∧
    (𝚺 s ≺ 2, 𝚺 j ≺ cN, oMu g j * FS (chi g s (nS 0 + j)) u ^ 2) ≤ cPar g 3 * (FT u u - QQ (oL g 5) (XX g u)) + QQ (oG g 6) (XX g u) := by
  have key (b : ℕ → ℕ → ℝ) : QQ (oL g 5) (XX g u) + (𝚺 s ≺ 2, (2 * (𝚺 j ≺ cN, b s j * FS (chi g s (nS 0 + j)) u) - 2 * bil cN (nS s) (oA g s) (b s) (XX g u s) - quad cN (fun i j => oDh g s (max i j) (min i j)) (b s))) ≤ FT u u := by
    let y (s) := fun i => XX g u s i + -1 * tv cN (oDg g s) (b s) i
    have tc (s j) := trial_chi g s (nS 0 + j)
    --> tc : ∀ (s j : ℕ), Trial (chi g s (nS 0 + j))
    have t1 := trial_big (N := nS) (c := fun s => tv (nS s) (oG g 5 s) (y s)) (trial_psi g)
    --> t1 : Trial (big nS (fun s => tv (nS s) (oG g 5 s) (y s)) (psi g))
    have t2 := trial_big (N := fun _ => cN) (c := b) tc
    --> t2 : Trial (big (fun x => cN) b fun s i => chi g s (nS 0 + i))
    refine le_of_eq_of_le ?_ (kin_dual hu (f := fun x => big nS (fun s => tv (nS s) (oG g 5 s) (y s)) (psi g) x + 1 * big (fun _ => cN) b (fun s j => chi g s (nS 0 + j)) x) (t1.add (t2.const_mul 1)))
    --> ⊢ … = 2 * FS (fun x => big nS (fun s => tv (nS s) (oG g 5 s) (y s)) (psi g) x + 1 * big (fun x => cN) b (fun s j => chi g s (nS 0 + j)) x) u - FD (fun x => big nS (fun s => tv (nS s) (oG g 5 s) (y s)) (psi g) x + 1 * big (fun x => cN) b (fun s j => chi g s (nS 0 + j)) x) fun x => big nS (fun s => tv (nS s) (oG g 5 s) (y s)) (psi g) x + 1 * big (fun x => cN) b (fun s j => chi g s (nS 0 + j)) x
    rw [f_addl isFS 1 t1 t2 hu, show FD = FF g 5 from rfl, f_sq (isFF g 5) t1 t2, FF_big, f_bigl isFS (trial_psi g) hu, f_bigl isFS tc hu,
      f_big (isFF g 5) tc tc (M := fun s i j => oPf g 5 s (nS 0 + i) (nS 0 + j)) fun hs ht _ _ => FF_chi _ _ _ _ hs ht, f_big (isFF g 5) tc (trial_psi g) (M := oDg g)]
    --> ⊢ … = 2 * (∑ s ∈ range 2, ∑ i ∈ range (nS s), tv (nS s) (oG g 5 s) (y s) i * FS (psi g s i) u + 1 * ∑ s ∈ range 2, ∑ i ∈ range cN, b s i * FS (chi g s (nS 0 + i)) u) - ((QQ (oT g 5) fun s => tv (nS s) (oG g 5 s) (y s)) + 2 * 1 * ∑ s ∈ range 2, bil cN (nS s) (oDg g s) (b s) (tv (nS s) (oG g 5 s) (y s)) + 1 ^ 2 * ∑ s ∈ range 2, bil cN cN (fun i j => oPf g 5 s (nS 0 + i) (nS 0 + j)) (b s) (b s))
    · simp only [QQ, one_mul, mul_one, one_pow, ← sum_add_distrib (s := range 2), mul_sum (range 2), ← sum_sub_distrib (s := range 2)]
      refine sum_cg fun s hs => ?_
      --> s : ℕ;  hs : s < 2
      --> ⊢ quad (nS s) (oL g 5 s) (XX g u s) + … = 2 * (… + …) - (quad (nS s) (oT g 5 s) (tv (nS s) (oG g 5 s) (y s)) + 2 * … + …)
      have e1 := quad_oL g 5 s (y s)
      --> e1 : quad (nS s) (oL g 5 s) (y s) = 2 * ∑ j ∈ range (nS s), tv (nS s) (oG g 5 s) (y s) j * y s j - quad (nS s) (oT g 5 s) (tv (nS s) (oG g 5 s) (y s))
      generalize tv (nS s) (oG g 5 s) (y s) = c at *
      --> c : ℕ → ℝ
      --> e1 : quad (nS s) (oL g 5 s) (y s) = 2 * ∑ j ∈ range (nS s), c j * y s j - quad (nS s) (oT g 5 s) c
      --> ⊢ … = 2 * (∑ i ∈ range (nS s), c i * FS (psi g s i) u + …) - (quad (nS s) (oT g 5 s) c + 2 * bil cN (nS s) (oDg g s) (b s) c + …)
      rw [quad_lin (oL_symm g 5 s)] at e1
      --> e1 : quad (nS s) (oL g 5 s) (XX g u s) + 2 * -1 * bil (nS s) (nS s) (oL g 5 s) (XX g u s) (tv cN (oDg g s) (b s)) + (-1) ^ 2 * quad (nS s) (oL g 5 s) (tv cN (oDg g s) (b s)) = …
      have e2 : (𝚺 j ≺ (nS s), c j * y s j) = (𝚺 j ≺ (nS s), c j * FS (psi g s j) u) - bil cN (nS s) (oDg g s) (b s) c := by
        rw [bil, sum_comm (s := range cN), ← sum_sub_distrib]; sums 0; simp only [y, XX, tv, ← sum_mul, mul_comm (b s _)]; /-> x✝ : x✝¹ ∈ range (nS s)  ⊢ c x✝¹ * (FS (psi g s x✝¹) u + -1 * ∑ i ∈ range cN, oDg g s i x✝¹ * b s i) = c x✝¹ * FS (psi g s x✝¹) u - (∑ i ∈ range cN, oDg g s i x✝¹ * b s i) * c x✝¹ -/ ring
      have e3 : bil cN (nS s) (oA g s) (b s) (XX g u s) = bil (nS s) (nS s) (oL g 5 s) (XX g u s) (tv cN (oDg g s) (b s)) := by
        rw [bil, sum_comm]; refine sum_cg fun i hi => ?_; simp only [oA, hi, if_true, tv]; /-> i : ℕ;  hi : i < nS s  ⊢ ∑ x ∈ range cN, (b s x * ∑ j ∈ range (nS s), oDg g s x j * oL g 5 s i j) * XX g u s i = ∑ k ∈ range (nS s), XX g u s i * oL g 5 s i k * ∑ i ∈ range cN, oDg g s i k * b s i -/ sring 1 0
      have e4 : quad cN (fun i j => oDh g s (max i j) (min i j)) (b s) = quad cN (fun i j => oPf g 5 s (nS 0 + i) (nS 0 + j)) (b s) - quad (nS s) (oL g 5 s) (tv cN (oDg g s) (b s)) := by
        rw [← quad_sw, ← quad_sub]; congr 1; ext i j
        --> i j : ℕ
        --> ⊢ oDh g s (max i j) (min i j) = oPf g 5 s (nS 0 + i) (nS 0 + j) - sw (nS s) (oDg g s) (oL g 5 s) i j
        refine symm_tab (f := fun i j => oPf g 5 s (nS 0 + i) (nS 0 + j) - sw (nS s) (oDg g s) (oL g 5 s) i j) (fun i k h => ?_) (fun i k => by simp only [oPf_symm g 5 hs (_ + i), sw_symm (oL_symm g 5 s) _ _ i]) i j
        --> k : ℕ;  h : ¬i < k
        --> ⊢ oDh g s i k = oPf g 5 s (nS 0 + i) (nS 0 + k) - sw (nS s) (oDg g s) (oL g 5 s) i k
        simp only [oDh, not_lt.1 h, if_true, sw]; /-> ⊢ oPf g 5 s (nS 0 + i) (nS 0 + k) - ∑ l ∈ range (nS s), oDg g s k l * oA g s i l = oPf g 5 s (nS 0 + i) (nS 0 + k) - ∑ l ∈ range (nS s), oDg g s k l * ∑ j ∈ range (nS s), oDg g s i j * oL g 5 s l j -/ exact congrArg _ (sum_cg fun l hl => by simp only [oA, hl, if_true])
      rw [bil_self]; /-> ⊢ … = … - (… + quad cN … (b s)) -/ linarith
    --> ⊢ ∀ {s t i k : ℕ}, s < 2 → t < 2 → i < cN → k < nS t → FF g 5 (chi g s (nS 0 + i)) (psi g t k) = if s = t then oDg g s i k else 0
    · intro s t i k hs ht _ hk
      --> s t i k : ℕ;  hs : s < 2;  ht : t < 2;  a✝ : i < cN;  hk : k < nS t
      rw [psi, f_lcr (isFF g 5) (trial_chi g t) (trial_chi ..)]; simp only [FF_chi _ _ _ _ hs ht]
      --> ⊢ (∑ x ∈ range (nS t), oC g t k x * if s = t then oPf g 5 s (nS 0 + i) x else 0) = if s = t then oDg g s i k else 0
      split_ifs with h
      --> h : s = t  ⊢ ∑ x ∈ range (nS t), oC g t k x * oPf g 5 s (nS 0 + i) x = oDg g s i k
      · subst h; simp only [oDg, hk, if_true]; /-> ht : s < 2;  hk : k < nS s  ⊢ ∑ x ∈ range (nS s), oC g s k x * oPf g 5 s (nS 0 + i) x = ∑ j ∈ range (nS s), oC g s k j * oDp g s i j -/ exact sum_cg fun j hj => by simp only [oDp, hj, if_true]
      --> h : ¬s = t  ⊢ ∑ x ∈ range (nS t), oC g t k x * 0 = 0
      · simp
  refine ⟨by simpa [bil, quad] using key fun _ _ => 0, ?_⟩
  --> ⊢ ∑ s ∈ range 2, ∑ j ∈ range cN, oMu g j * FS (chi g s (nS 0 + j)) u ^ 2 ≤ cPar g 3 * (FT u u - QQ (oL g 5) (XX g u)) + QQ (oG g 6) (XX g u)
  have p := (H.2.2.2.1 g hg).1
  --> p : 0 < cPar g 3
  have k := mul_le_mul_of_nonneg_left (le_sub_iff_add_le'.2 (key fun s j => oMu g j * FS (chi g s (nS 0 + j)) u / cPar g 3)) p.le
  --> k : cPar g 3 * ∑ s ∈ range 2, (2 * ∑ j ∈ range cN, oMu g j * FS (chi g s (nS 0 + j)) u / cPar g 3 * FS (chi g s (nS 0 + j)) u - 2 * bil cN (nS s) (oA g s) (fun j => oMu g j * FS (chi g s (nS 0 + j)) u / cPar g 3) (XX g u s) - quad cN (fun i j => oDh g s (max i j) (min i j)) fun j => oMu g j * FS (chi g s (nS 0 + j)) u / cPar g 3) ≤ cPar g 3 * (FT u u - QQ (oL g 5) (XX g u))
  refine le_trans ?_ (add_le_add k le_rfl)
  --> ⊢ … ≤ cPar g 3 * ∑ s ∈ range 2, (2 * ∑ j ∈ range cN, oMu g j * FS (chi g s (nS 0 + j)) u / cPar g 3 * FS (chi g s (nS 0 + j)) u - 2 * bil cN (nS s) (oA g s) (fun j => oMu g j * FS (chi g s (nS 0 + j)) u / cPar g 3) (XX g u s) - quad cN (fun i j => oDh g s (max i j) (min i j)) fun j => oMu g j * FS (chi g s (nS 0 + j)) u / cPar g 3) + QQ (oG g 6) (XX g u)
  rw [mul_sum, QQ, ← sum_add_distrib]
  --> ⊢ … ≤ ∑ x ∈ range 2, (cPar g 3 * (2 * ∑ j ∈ range cN, oMu g j * FS (chi g x (nS 0 + j)) u / cPar g 3 * FS (chi g x (nS 0 + j)) u - 2 * bil cN (nS x) (oA g x) (fun j => oMu g j * FS (chi g x (nS 0 + j)) u / cPar g 3) (XX g u x) - quad cN (fun i j => oDh g x (max i j) (min i j)) fun j => oMu g j * FS (chi g x (nS 0 + j)) u / cPar g 3) + quad (nS x) (oG g 6 x) (XX g u x))
  refine sum_le fun s hs => ?_
  --> s : ℕ;  hs : s < 2
  --> ⊢ … ≤ cPar g 3 * (2 * ∑ j ∈ range cN, oMu g j * FS (chi g s (nS 0 + j)) u / cPar g 3 * FS (chi g s (nS 0 + j)) u - 2 * bil cN (nS s) (oA g s) (fun j => oMu g j * FS (chi g s (nS 0 + j)) u / cPar g 3) (XX g u s) - quad cN (fun i j => oDh g s (max i j) (min i j)) fun j => oMu g j * FS (chi g s (nS 0 + j)) u / cPar g 3) + quad (nS s) (oG g 6 s) (XX g u s)
  have S := psd_schur (n := cN) (m := nS s) (A := fun i j => (if i = j then cPar g 3 ^ 2 / oMu g i else 0) - cPar g 3 * oDh g s (max i j) (min i j)) (B := oG g 6 s) (C := fun i j => cPar g 3 * oA g s i j)
    (H.1 g hg s hs) (fun j => oMu g j * FS (chi g s (nS 0 + j)) u / cPar g 3) (XX g u s)
  --> S : 2 * ∑ i ∈ range cN, ∑ j ∈ range (nS s), oMu g i * FS (chi g s (nS 0 + i)) u / cPar g 3 * (cPar g 3 * oA g s i j) * XX g u s j ≤ (quad cN (fun i j => (if i = j then cPar g 3 ^ 2 / oMu g i else 0) - cPar g 3 * oDh g s (max i j) (min i j)) fun j => oMu g j * FS (chi g s (nS 0 + j)) u / cPar g 3) + quad (nS s) (oG g 6 s) (XX g u s)
  rw [quad_sub, quad_mul, quad_diagonal] at S
  --> S : … ≤ (∑ i ∈ range cN, cPar g 3 ^ 2 / oMu g i * (oMu g i * FS (chi g s (nS 0 + i)) u / cPar g 3) ^ 2 - cPar g 3 * quad cN (fun i j => oDh g s (max i j) (min i j)) …) + quad (nS s) (oG g 6 s) (XX g u s)
  have e1 (x y : ℕ → ℝ) : (𝚺 i ≺ cN, 𝚺 j ≺ (nS s), x i * (cPar g 3 * oA g s i j) * y j) = cPar g 3 * bil cN (nS s) (oA g s) x y := by unfold bil; /-> ⊢ … = cPar g 3 * ∑ i ∈ range cN, ∑ k ∈ range (nS s), x i * oA g s i k * y k -/ sring 0 0
  rw [e1, sum_cg (g := fun j => oMu g j * FS (chi g s (nS 0 + j)) u ^ 2) fun j _ => by field_simp] at S
  --> S : 2 * (cPar g 3 * bil cN (nS s) (oA g s) (fun i => …) (XX g u s)) ≤ (∑ i ∈ range cN, oMu g i * FS (chi g s (nS 0 + i)) u ^ 2 - …) + quad (nS s) (oG g 6 s) (XX g u s)
  have e2 : cPar g 3 * (𝚺 j ≺ cN, oMu g j * FS (chi g s (nS 0 + j)) u / cPar g 3 * FS (chi g s (nS 0 + j)) u) = 𝚺 j ≺ cN, oMu g j * FS (chi g s (nS 0 + j)) u ^ 2 := by
    rw [mul_sum]; sums 0; /-> x✝ : x✝¹ ∈ range cN  ⊢ cPar g 3 * (oMu g x✝¹ * FS (chi g s (nS 0 + x✝¹)) u / cPar g 3 * FS (chi g s (nS 0 + x✝¹)) u) = oMu g x✝¹ * FS (chi g s (nS 0 + x✝¹)) u ^ 2 -/ field_simp
  linarith
def rest (g : ℕ) (Q : Fn → Fn → ℝ) (M : ℕ → ℕ → ℕ → ℝ) (u : Fn) : ℝ := Q u u - QQ M (XX g u)
theorem XX_add {v : Fn} (hu : Trial u) (hv : Trial v) (t : ℝ) : XX g (fun x => u x + t * v x) = fun s i => XX g u s i + t * XX g v s i := by
  ext s i; /-> s i : ℕ  ⊢ XX g (fun x => u x + t * v x) s i = XX g u s i + t * XX g v s i -/ exact f_addr isFS t hu hv (trial_psi ..)
theorem rest_quad {Q M} (hQ : IsForm Trial Q) (hM : ∀ s i k, M s i k = M s k i) {v : Fn} (hu : Trial u) (hv : Trial v) :
    ∃ c, ∀ t : ℝ, rest g Q M (fun x => u x + t * v x) = rest g Q M u + 2 * t * c + t ^ 2 * rest g Q M v := by
  refine ⟨Q v u - 𝚺 s ≺ 2, bil (nS s) (nS s) (M s) (XX g u s) (XX g v s), fun t => ?_⟩
  --> t : ℝ
  --> ⊢ (rest g Q M fun x => u x + t * v x) = rest g Q M u + 2 * t * (Q v u - ∑ s ∈ range 2, bil (nS s) (nS s) (M s) (XX g u s) (XX g v s)) + t ^ 2 * rest g Q M v
  simp only [rest, f_sq hQ hu hv, XX_add hu hv, QQ, quad_lin (hM _), sum2]; ring
theorem rest_ineq {Q M} (hQ : IsForm Trial Q) (hM : ∀ s i k, M s i k = M s k i) (P : ∀ u, Trial u → QQ M (XX g u) ≤ Q u u) {v : Fn} (hu : Trial u) (hv : Trial v) {a b : ℝ} (h : a < b) :
    a * rest g Q M (fun x => u x + -1 * v x) ≤ b * rest g Q M u + a * b / (b - a) * rest g Q M v := by
  obtain ⟨c, hc⟩ := rest_quad (g := g) hQ hM hu hv
  --> c : ℝ
  --> hc : ∀ (t : ℝ), (rest g Q M fun x => u x + t * v x) = rest g Q M u + 2 * t * c + t ^ 2 * rest g Q M v
  have p := sub_pos.2 h
  --> p : 0 < b - a
  have : 0 ≤ (b - a) * rest g Q M fun x => u x + a / (b - a) * v x := mul_nonneg p.le (sub_nonneg.2 (P _ (by fun_prop)))
  rw [← sub_nonneg]; refine this.trans_eq ?_
  --> ⊢ ((b - a) * rest g Q M fun x => u x + a / (b - a) * v x) = … - a * rest g Q M fun x => u x + -1 * v x
  rw [hc, hc]; field_simp; /-> ⊢ (b - a) * ((b - a) * rest g Q M u + a * 2 * c) + a ^ 2 * rest g Q M v = b * ((b - a) * rest g Q M u + a * rest g Q M v) - a * (b - a) * (rest g Q M u + -(2 * c) + rest g Q M v) -/ ring
theorem one_body (P : Pw.Facts) (H : One.Facts) (hg : g < 2) (hu : Trial u) : QQ (oMt g) (XX g u) ≤ FT u u - FP (WT g) u u + cPar g 4 * FS u u := by
  obtain ⟨c, hc⟩ : ∃ c, c = fun s => tv (nS s) (oD g s) (XX g u s) := ⟨_, rfl⟩
  have hv := trial_big (N := nS) (c := c) (trial_psi g)
  --> hv : Trial (big nS c (psi g))
  have he : Trial fun x => u x + -1 * big nS c (psi g) x := hu.add (hv.const_mul _)
  obtain ⟨-, p1, p2, p3⟩ := H.2.2.2.1 g hg
  --> p1 : oGam g + cPar g 3 < 1;  p2 : 1 < cKap g;  p3 : cPar g 1 < cPar g 4
  have r1 := rest_ineq isFT (oL_symm g 5) (fun u hu => (T_low H hg hu).1) hu hv p1
  --> r1 : ((oGam g + cPar g 3) * rest g FT (oL g 5) fun x => u x + -1 * big nS c (psi g) x) ≤ 1 * rest g FT (oL g 5) u + (oGam g + cPar g 3) * 1 / (1 - (oGam g + cPar g 3)) * rest g FT (oL g 5) (big nS c (psi g))
  have r2 := rest_ineq (isFP (weight_WT g)) (oWl_symm g) (fun u hu => W_low P hg hu) hu hv (neg_lt_neg p2)
  --> r2 : (-cKap g * rest g (FP (WT g)) (oWl g) fun x => u x + -1 * big nS c (psi g) x) ≤ -1 * rest g (FP (WT g)) (oWl g) u + -cKap g * -1 / (-1 - -cKap g) * rest g (FP (WT g)) (oWl g) (big nS c (psi g))
  have r3 := rest_ineq isFS (fun _ => oI_symm) (fun u hu => S_low H hg hu) hu hv p3
  --> r3 : (cPar g 1 * rest g FS (fun x => oI) fun x => u x + -1 * big nS c (psi g) x) ≤ cPar g 4 * rest g FS (fun x => oI) u + cPar g 1 * cPar g 4 / (cPar g 4 - cPar g 1) * rest g FS (fun x => oI) (big nS c (psi g))
  have c1 := cloud P hg he
  have c2 := (T_low H hg he).2
  --> c2 : ∑ s ∈ range 2, ∑ j ∈ range cN, oMu g j * (FS (chi g s (nS 0 + j)) fun x => u x + -1 * big nS c (psi g) x) ^ 2 ≤ cPar g 3 * ((FT (fun x => u x + -1 * big nS c (psi g) x) fun x => u x + -1 * big nS c (psi g) x) - QQ (oL g 5) (XX g fun x => u x + -1 * big nS c (psi g) x)) + QQ (oG g 6) (XX g fun x => u x + -1 * big nS c (psi g) x)
  have b1 : FT _ _ = _ := FF_big g 7 c
  --> b1 : FT (big nS c (psi g)) (big nS c (psi g)) = QQ (oT g 7) c
  have b2 : FP (WT g) _ _ = _ := FF_big g 8 c
  --> b2 : FP (WT g) (big nS c (psi g)) (big nS c (psi g)) = QQ (oT g 8) c
  have b3 : FS _ _ = _ := FF_big g 6 c
  --> b3 : FS (big nS c (psi g)) (big nS c (psi g)) = QQ (oT g 6) c
  change _ ≤ _ + oWt g 0 * _ at r1; change _ ≤ _ + oWt g 1 * _ at r2; change _ ≤ _ + oWt g 2 * _ at r3
  --> r1 : … ≤ 1 * rest g FT (oL g 5) u + oWt g 0 * …
  --> r2 : … ≤ -1 * rest g (FP (WT g)) (oWl g) u + oWt g 1 * …;  r3 : … ≤ … + oWt g 2 * …
  change _ ≤ oGam g * _ + _ + 𝚺 s ≺ 2, 𝚺 j ≺ cN, oMu g j * _ at c1
  --> c1 : (cKap g * FP (WT g) (fun x => u x + -1 * big nS c (psi g) x) fun x => u x + -1 * big nS c (psi g) x) ≤ ((oGam g * FT (fun x => u x + -1 * big nS c (psi g) x) fun x => u x + -1 * big nS c (psi g) x) + cPar g 1 * FS (fun x => u x + -1 * big nS c (psi g) x) fun x => u x + -1 * big nS c (psi g) x) + ∑ s ∈ range 2, ∑ j ∈ range cN, oMu g j * (FS (chi g s (nS 0 + j)) fun x => u x + -1 * big nS c (psi g) x) ^ 2
  simp only [rest, b1, b2, b3] at r1 r2 r3
  --> r1 : (oGam g + cPar g 3) * ((FT (fun x => u x + -1 * big nS c (psi g) x) …) - QQ (oL g 5) (XX g fun x => u x + -1 * big nS c (psi g) x)) ≤ 1 * (FT u u - QQ (oL g 5) (XX g u)) + oWt g 0 * (QQ (oT g 7) c - QQ (oL g 5) (XX g (big nS c (psi g))))
  --> r2 : -cKap g * ((FP (WT g) (fun x => u x + -1 * big nS c (psi g) x) …) - QQ (oWl g) (XX g fun x => u x + -1 * big nS c (psi g) x)) ≤ -1 * (FP (WT g) u u - QQ (oWl g) (XX g u)) + oWt g 1 * (QQ (oT g 8) c - QQ (oWl g) (XX g (big nS c (psi g))))
  --> r3 : cPar g 1 * ((FS (fun x => u x + -1 * big nS c (psi g) x) …) - QQ (fun x => oI) (XX g fun x => u x + -1 * big nS c (psi g) x)) ≤ cPar g 4 * (FS u u - QQ (fun x => oI) (XX g u)) + oWt g 2 * (QQ (oT g 6) c - QQ (fun x => oI) (XX g (big nS c (psi g))))
  have key (s) (hs : s < 2) : quad (nS s) (oMt g s) (XX g u s) ≤ quad (nS s) (oL g 5 s) (XX g u s) - quad (nS s) (oWl g s) (XX g u s) + cPar g 4 * quad (nS s) oI (XX g u s) -
      quad (nS s) (oN g s) (XX g (fun x => u x + -1 * big nS c (psi g) x) s) - quad (nS s) (oKb g s) (c s) + quad (nS s) (oKl g s) (XX g (big nS c (psi g)) s) + quad (nS s) (oN g s) (XX g (big nS c (psi g)) s) := by
    have y (l) (hl : l < nS s) : XX g (big nS c (psi g)) s l = tv (nS s) (oE g s) (XX g u s) l := by
      rw [XX, f_bigr isFS (trial_psi g) (trial_psi ..) hs fun t ht k hk => FF_psi g 6 hs ht hl hk, hc]
      --> ⊢ ∑ k ∈ range (nS s), (fun s => tv (nS s) (oD g s) (XX g u s)) s k * oT g 6 s l k = tv (nS s) (oE g s) (XX g u s) l
      simp only [tv, sum_mul]; rw [sum_comm]; refine sum_cg fun i hi => ?_
      --> i : ℕ;  hi : i < nS s
      --> ⊢ ∑ x ∈ range (nS s), oD g s i x * XX g u s i * oT g 6 s l x = oE g s i l * XX g u s i
      simp only [oE, hi, hl, and_self, if_true]; /-> ⊢ … = (∑ j ∈ range (nS s), oD g s i j * oT g 6 s l j) * XX g u s i -/ sring 0
    have Q := quad_nonneg (H.2.1 g hg s hs) (XX g u s)
    --> Q : 0 ≤ quad (nS s) (fun i k => oL g 5 s i k - oWl g s i k + cPar g 4 * oI i k - oN g s i k - ∑ l ∈ range (nS s), oD g s k l * oKD g s i l + ∑ l ∈ range (nS s), oE g s k l * oKE g s i l - oMt g s i k) (XX g u s)
    simp only [quad_sub, quad_add, quad_mul] at Q
    --> Q : 0 ≤ quad (nS s) (oL g 5 s) (XX g u s) - quad (nS s) (oWl g s) (XX g u s) + cPar g 4 * quad (nS s) oI (XX g u s) - quad (nS s) (oN g s) (XX g u s) - quad (nS s) (fun i j => ∑ l ∈ range (nS s), oD g s j l * oKD g s i l) (XX g u s) + quad (nS s) (fun i j => ∑ l ∈ range (nS s), oE g s j l * oKE g s i l) (XX g u s) - quad (nS s) (oMt g s) (XX g u s)
    have e1 : quad (nS s) (fun i k => 𝚺 l ≺ (nS s), oD g s k l * oKD g s i l) (XX g u s) = quad (nS s) (oKb g s) (c s) := by
      rw [hc, ← quad_sw]; /-> ⊢ … = quad (nS s) (sw (nS s) (oD g s) (oKb g s)) (XX g u s) -/ exact quad_congr (fun i hi k _ => sum_cg fun l hl => by simp only [oKD, hi, hl, and_self, if_true]) _
    have e2 : quad (nS s) (fun i k => 𝚺 l ≺ (nS s), oE g s k l * oKE g s i l) (XX g u s) = quad (nS s) (oKl g s) (XX g (big nS c (psi g)) s) + 2 * bil (nS s) (nS s) (oN g s) (XX g u s) (XX g (big nS c (psi g)) s) := by
      rw [quad_congr (B := fun i k => sw (nS s) (oE g s) (oKl g s) i k + 𝚺 l ≺ (nS s), oE g s k l * (2 * oN g s i l)), quad_add, quad_sw]
      --> ⊢ quad (nS s) (oKl g s) (tv (nS s) (oE g s) (XX g u s)) + quad (nS s) (fun i k => ∑ l ∈ range (nS s), oE g s k l * (2 * oN g s i l)) (XX g u s) = …
      · refine congrArg₂ _ (sum_cg fun i hi => sum_cg fun k hk => by rw [y i hi, y k hk]) ?_
        --> ⊢ quad (nS s) (fun i k => ∑ l ∈ range (nS s), oE g s k l * (2 * oN g s i l)) (XX g u s) = 2 * bil (nS s) (nS s) (oN g s) (XX g u s) (XX g (big nS c (psi g)) s)
        simp only [quad, bil, mul_sum, sum_mul]; sums 0; rw [sum_comm]; refine sum_cg fun l hl => ?_
        --> x✝ : x✝¹ ∈ range (nS s);  l : ℕ;  hl : l < nS s
        --> ⊢ ∑ x ∈ range (nS s), XX g u s x✝¹ * (oE g s x l * (2 * oN g s x✝¹ l)) * XX g u s x = 2 * (XX g u s x✝¹ * oN g s x✝¹ l * XX g (big nS c (psi g)) s l)
        rw [y l hl, tv]; /-> ⊢ … = 2 * (XX g u s x✝¹ * oN g s x✝¹ l * ∑ i ∈ range (nS s), oE g s i l * XX g u s i) -/ sring 0
      --> ⊢ ∀ i < nS s, ∀ j < nS s, ∑ l ∈ range (nS s), oE g s j l * oKE g s i l = sw (nS s) (oE g s) (oKl g s) i j + ∑ l ∈ range (nS s), oE g s j l * (2 * oN g s i l)
      · intro i hi k _; rw [sw, ← sum_add_distrib]; /-> i : ℕ;  hi : i < nS s;  k : ℕ;  a✝ : k < nS s  ⊢ ∑ l ∈ range (nS s), oE g s k l * oKE g s i l = ∑ x ∈ range (nS s), (oE g s k x * ∑ j ∈ range (nS s), oE g s i j * oKl g s x j + oE g s k x * (2 * oN g s i x)) -/ exact sum_cg fun l hl => by simp only [oKE, hi, hl, and_self, if_true, mul_add]
    rw [e1, e2] at Q
    --> Q : 0 ≤ … - quad (nS s) (oKb g s) (c s) + (quad (nS s) (oKl g s) (XX g (big nS c (psi g)) s) + 2 * bil (nS s) (nS s) (oN g s) (XX g u s) (XX g (big nS c (psi g)) s)) - quad (nS s) (oMt g s) (XX g u s)
    rw [XX_add hu hv, quad_lin (oN_symm g s)]; /-> ⊢ quad (nS s) (oMt g s) (XX g u s) ≤ … - (quad (nS s) (oN g s) (XX g u s) + 2 * -1 * bil (nS s) (nS s) (oN g s) (XX g u s) (XX g (big nS c (psi g)) s) + (-1) ^ 2 * …) - quad (nS s) (oKb g s) (c s) + quad (nS s) (oKl g s) (XX g (big nS c (psi g)) s) + quad (nS s) (oN g s) (XX g (big nS c (psi g)) s) -/ linarith
  have k0 := key 0 two_pos; have k1 := key 1 one_lt_two
  --> k0 : quad (nS 0) (oMt g 0) (XX g u 0) ≤ quad (nS 0) (oL g 5 0) (XX g u 0) - quad (nS 0) (oWl g 0) (XX g u 0) + cPar g 4 * quad (nS 0) oI (XX g u 0) - quad (nS 0) (oN g 0) (XX g (fun x => u x + -1 * big nS c (psi g) x) 0) - quad (nS 0) (oKb g 0) (c 0) + quad (nS 0) (oKl g 0) (XX g (big nS c (psi g)) 0) + quad (nS 0) (oN g 0) (XX g (big nS c (psi g)) 0)
  --> k1 : quad (nS 1) (oMt g 1) (XX g u 1) ≤ quad (nS 1) (oL g 5 1) (XX g u 1) - quad (nS 1) (oWl g 1) (XX g u 1) + cPar g 4 * quad (nS 1) oI (XX g u 1) - quad (nS 1) (oN g 1) (XX g (fun x => u x + -1 * big nS c (psi g) x) 1) - quad (nS 1) (oKb g 1) (c 1) + quad (nS 1) (oKl g 1) (XX g (big nS c (psi g)) 1) + quad (nS 1) (oN g 1) (XX g (big nS c (psi g)) 1)
  unfold oKb oKl oN at k0 k1
  simp only [quad_sub, quad_add, quad_mul] at k0 k1
  simp only [QQ, sum2] at r1 r2 r3 c1 c2 ⊢
  --> r3 : cPar g 1 * (… - (quad (nS 0) oI (XX g (fun x => u x + -1 * big nS c (psi g) x) 0) + quad (nS 1) oI (XX g (fun x => u x + -1 * big nS c (psi g) x) 1))) ≤ cPar g 4 * (FS u u - (quad (nS 0) oI (XX g u 0) + quad (nS 1) oI (XX g u 1))) + oWt g 2 * (quad (nS 0) (oT g 6 0) (c 0) + quad (nS 1) (oT g 6 1) (c 1) - (quad (nS 0) oI (XX g (big nS c (psi g)) 0) + quad (nS 1) oI (XX g (big nS c (psi g)) 1)))
  --> c1 : … ≤ … + (∑ j ∈ range cN, oMu g j * (FS (chi g 0 (nS 0 + j)) …) ^ 2 + ∑ j ∈ range cN, oMu g j * (FS (chi g 1 (nS 0 + j)) fun x => u x + -1 * big nS c (psi g) x) ^ 2)
  --> ⊢ quad (nS 0) (oMt g 0) (XX g u 0) + quad (nS 1) (oMt g 1) (XX g u 1) ≤ …
  clear key b1 b2 b3
  linarith
end LB
end
end

-- Module Mo
section
noncomputable section
set_option maxHeartbeats 200000
namespace LB
open Finset QM Real Numerics
def poly (g L : ℕ) : Fn := fun x => 𝚺 t ≺ (xn L), xc L t * ((x 0 - xO g) ^ (xe L t / 100) * x 1 ^ (xe L t / 10 % 10) * x 2 ^ (xe L t % 10))
@[fun_prop] theorem slow_poly (g L) : Slow (poly g L) := by unfold poly; /-> ⊢ Slow fun x => ∑ t ∈ range (xn L), xc L t * ((x.ofLp 0 - xO g) ^ (xe L t / 100) * x.ofLp 1 ^ (xe L t / 10 % 10) * x.ofLp 2 ^ (xe L t % 10)) -/ fun_prop
theorem poly0 (g x) : poly g 0 x = 1 := by simp [poly, xn, xc, xe]
theorem poly1 (g x) : poly g 1 x = (x 0 - xO g) := by
  simp only [poly, xn, xc, xe, ↓reduceIte, Nat.reduceEqDiff, sum_range_succ, sum_range_zero, Nat.reduceDiv, Nat.reduceMod]; /-> ⊢ 0 + 1 * ((x.ofLp 0 - xO g) ^ 1 * x.ofLp 1 ^ 0 * x.ofLp 2 ^ 0) = x.ofLp 0 - xO g -/ ring
theorem poly2 (g x) : poly g 2 x = x 1 := by
  simp only [poly, xn, xc, xe, ↓reduceIte, Nat.reduceEqDiff, sum_range_succ, sum_range_zero, Nat.reduceDiv, Nat.reduceMod]; /-> ⊢ 0 + 1 * ((x.ofLp 0 - xO g) ^ 0 * x.ofLp 1 ^ 1 * x.ofLp 2 ^ 0) = x.ofLp 1 -/ ring
theorem poly3 (g x) : poly g 3 x = x 2 := …  -- left out, as it's much like another proof
theorem poly4 (g x) : poly g 4 x = ((x 0 - xO g) ^ 2 + x 1 ^ 2 + x 2 ^ 2) := by
  simp only [poly, xn, xc, xe, ↓reduceIte, Nat.reduceEqDiff, sum_range_succ, sum_range_zero, Nat.reduceDiv, Nat.reduceMod]; /-> ⊢ 0 + 1 * ((x.ofLp 0 - xO g) ^ 2 * x.ofLp 1 ^ 0 * x.ofLp 2 ^ 0) + 1 * ((x.ofLp 0 - xO g) ^ 0 * x.ofLp 1 ^ 2 * x.ofLp 2 ^ 0) + 1 * ((x.ofLp 0 - xO g) ^ 0 * x.ofLp 1 ^ 0 * x.ofLp 2 ^ 2) = … -/ ring
theorem poly5 (g x) : poly g 5 x = (x 0 - xO g) ^ 2 - x 1 ^ 2 := by
  simp only [poly, xn, xc, xe, ↓reduceIte, Nat.reduceEqDiff, sum_range_succ, sum_range_zero, Nat.reduceDiv, Nat.reduceMod]; /-> ⊢ 0 + 1 * ((x.ofLp 0 - xO g) ^ 2 * x.ofLp 1 ^ 0 * x.ofLp 2 ^ 0) + -1 * ((x.ofLp 0 - xO g) ^ 0 * x.ofLp 1 ^ 2 * x.ofLp 2 ^ 0) = … -/ ring
theorem poly6 (g x) : poly g 6 x = (x 0 - xO g) ^ 2 + x 1 ^ 2 - 2 * x 2 ^ 2 := by
  simp only [poly, xn, xc, xe, ↓reduceIte, Nat.reduceEqDiff, sum_range_succ, sum_range_zero, Nat.reduceDiv, Nat.reduceMod]; /-> ⊢ 0 + 1 * ((x.ofLp 0 - xO g) ^ 2 * x.ofLp 1 ^ 0 * x.ofLp 2 ^ 0) + 1 * ((x.ofLp 0 - xO g) ^ 0 * x.ofLp 1 ^ 2 * x.ofLp 2 ^ 0) + -2 * ((x.ofLp 0 - xO g) ^ 0 * x.ofLp 1 ^ 0 * x.ofLp 2 ^ 2) = … -/ ring
theorem poly7 (g x) : poly g 7 x = (x 0 - xO g) * x 1 := by
  simp only [poly, xn, xc, xe, ↓reduceIte, Nat.reduceEqDiff, sum_range_succ, sum_range_zero, Nat.reduceDiv, Nat.reduceMod]; /-> ⊢ 0 + 1 * ((x.ofLp 0 - xO g) ^ 1 * x.ofLp 1 ^ 1 * x.ofLp 2 ^ 0) = (x.ofLp 0 - xO g) * x.ofLp 1 -/ ring
theorem poly8 (g x) : poly g 8 x = (x 0 - xO g) * x 2 := …  -- left out, as it's much like another proof
theorem poly9 (g x) : poly g 9 x = x 1 * x 2 := by
  simp only [poly, xn, xc, xe, ↓reduceIte, Nat.reduceEqDiff, sum_range_succ, sum_range_zero, Nat.reduceDiv, Nat.reduceMod]; /-> ⊢ 0 + 1 * ((x.ofLp 0 - xO g) ^ 0 * x.ofLp 1 ^ 1 * x.ofLp 2 ^ 1) = x.ofLp 1 * x.ofLp 2 -/ ring
theorem poly10 (g x) : poly g 10 x = ((x 0 - xO g) ^ 2 + x 1 ^ 2 + x 2 ^ 2) + beta * ((x 0 - xO g) ^ 2 + x 1 ^ 2 + x 2 ^ 2) ^ 2 := by
  simp only [poly, xn, xc, xe, ↓reduceIte, Nat.reduceEqDiff, sum_range_succ, sum_range_zero, Nat.reduceDiv, Nat.reduceMod]; ring
theorem poly11 (g x) : poly g 11 x = (x 0 - xO g) * (1 + 4 * beta * ((x 0 - xO g) ^ 2 + x 1 ^ 2 + x 2 ^ 2)) := by
  simp only [poly, xn, xc, xe, ↓reduceIte, Nat.reduceEqDiff, sum_range_succ, sum_range_zero, Nat.reduceDiv, Nat.reduceMod]; /-> ⊢ 0 + 1 * ((x.ofLp 0 - xO g) ^ 1 * x.ofLp 1 ^ 0 * x.ofLp 2 ^ 0) + 4 * beta * ((x.ofLp 0 - xO g) ^ 3 * x.ofLp 1 ^ 0 * x.ofLp 2 ^ 0) + 4 * beta * ((x.ofLp 0 - xO g) ^ 1 * x.ofLp 1 ^ 2 * x.ofLp 2 ^ 0) + 4 * beta * ((x.ofLp 0 - xO g) ^ 1 * x.ofLp 1 ^ 0 * x.ofLp 2 ^ 2) = … -/ ring
theorem poly12 (g x) : poly g 12 x = x 1 * (1 + 4 * beta * ((x 0 - xO g) ^ 2 + x 1 ^ 2 + x 2 ^ 2)) := by
  simp only [poly, xn, xc, xe, ↓reduceIte, Nat.reduceEqDiff, sum_range_succ, sum_range_zero, Nat.reduceDiv, Nat.reduceMod]; /-> ⊢ 0 + 1 * ((x.ofLp 0 - xO g) ^ 0 * x.ofLp 1 ^ 1 * x.ofLp 2 ^ 0) + 4 * beta * ((x.ofLp 0 - xO g) ^ 2 * x.ofLp 1 ^ 1 * x.ofLp 2 ^ 0) + 4 * beta * ((x.ofLp 0 - xO g) ^ 0 * x.ofLp 1 ^ 3 * x.ofLp 2 ^ 0) + 4 * beta * ((x.ofLp 0 - xO g) ^ 0 * x.ofLp 1 ^ 1 * x.ofLp 2 ^ 2) = … -/ ring
theorem poly13 (g x) : poly g 13 x = x 2 * (1 + 4 * beta * ((x 0 - xO g) ^ 2 + x 1 ^ 2 + x 2 ^ 2)) := …  -- left out, as it's much like another proof
theorem poly_id (g) (x y : Space) : ‖x - y‖ ^ 2 + beta * ‖x - y‖ ^ 4 = 𝚺 L ≺ 10, xw L * (poly g (xl L) x * poly g L y + poly g L x * poly g (xl L) y) := by
  rw [show ‖x - y‖ ^ 4 = (‖x - y‖ ^ 2) ^ 2 by ring, dsq]
  --> ⊢ (x.ofLp 0 - y.ofLp 0) ^ 2 + (x.ofLp 1 - y.ofLp 1) ^ 2 + (x.ofLp 2 - y.ofLp 2) ^ 2 + beta * ((x.ofLp 0 - y.ofLp 0) ^ 2 + (x.ofLp 1 - y.ofLp 1) ^ 2 + (x.ofLp 2 - y.ofLp 2) ^ 2) ^ 2 = …
  simp only [sum_range_succ, sum_range_zero]; simp only [xw, xl, ↓reduceIte, Nat.reduceEqDiff, Nat.reduceLT, Nat.reduceAdd, poly0, poly1, poly2, poly3, poly4, poly5, poly6, poly7, poly8, poly9, poly10, poly11, poly12, poly13]; ring
theorem isFX (g L) : IsForm Trial (FP (poly g L)) := isFP (slow_poly ..).weight
theorem xe_par : ∀ L < 14, ∀ t < xn L, xe L t % 10 % 2 = xp L := by
  intro L hL t ht; /-> L : ℕ;  hL : L < 14;  t : ℕ;  ht : t < xn L -/ interval_cases L <;> simp [xn] at ht <;> (try interval_cases t) <;> simp [xe, xp]
theorem xp_lt (L) : xp L < 2 := by unfold xp; /-> ⊢ (if L = 3 ∨ L = 8 ∨ L = 9 ∨ L = 13 then 1 else 0) < 2 -/ split_ifs <;> simp
theorem mono_int {p : ℝ} (hp : 0 < p) (P : Space) (c : ℝ) (i j k : ℕ) : ∫ x : Space, (x 0 - c) ^ i * x 1 ^ j * x 2 ^ k * sg p P x =
    qm_overlap 0 c i p (P 0) 0 * qm_overlap 0 0 j p (P 1) 0 * qm_overlap 0 0 k p (P 2) 0 := by
  have := gto_overlap (a := 0) (b := p) (A := !₂[c, 0, 0]) (l := ![i, j, k]) (B := P) (m := 0) (by simpa)
  --> this : ∫ (x : Space), gto 0 !₂[c, 0, 0] ![i, j, k] x * gto p P 0 x = ∏ k_1, qm_overlap 0 (!₂[c, 0, 0].ofLp k_1) (![i, j, k] k_1) p (P.ofLp k_1) (0 k_1)
  simpa [gto, sg, Fin.prod_univ_three] using this
theorem ov_neg {p : ℝ} (hp : 0 < p) (P : ℝ) (k) : qm_overlap 0 0 k p (-P) 0 = sgn k * qm_overlap 0 0 k p P 0 := by
  have s : sgn k = (-1) ^ k := by rw [neg_one_pow_eq_pow_mod_two]; /-> ⊢ sgn k = (-1) ^ (k % 2) -/ rcases Nat.mod_two_eq_zero_or_one k with h | h <;> simp [sgn, h]
  rw [← Gaussian.line_overlap (by simpa), ← Gaussian.line_overlap (by simpa), ← integral_neg_eq_self, ← integral_const_mul, s]
  --> ⊢ ∫ (x : ℝ), Gaussian.line 0 0 k (-x) * Gaussian.line p (-P) 0 (-x) = ∫ (a : ℝ), (-1) ^ k * (Gaussian.line 0 0 k a * Gaussian.line p P 0 a)
  congr 1; ext x; simp only [Gaussian.line, sub_zero, neg_pow x k, neg_sq, show (-x - -P) ^ 2 = (x - P) ^ 2 by ring]; /-> x : ℝ  ⊢ (-1) ^ k * x ^ k * rexp (-0 * x ^ 2) * ((-x - -P) ^ 0 * rexp (-p * (x - P) ^ 2)) = (-1) ^ k * (x ^ k * rexp (-0 * x ^ 2) * ((x - P) ^ 0 * rexp (-p * (x - P) ^ 2))) -/ ring
theorem FX_chi (g j l) {L s t} (hL : L < 14) (hs : s < 2) (ht : t < 2) : FP (poly g L) (chi g s j) (chi g t l) = if (s + xp L) % 2 = t then xP g L t l j else 0 := by
  have r (u v) : FP (poly g L) (gm g j u) (gm g l v) = gK (gA g j) (gA g l) (gD g j u l v) * 𝚺 t ≺ (xn L), xc L t *
      (qm_overlap 0 (xO g) (xe L t / 100) (gA g j + gA g l) (gC g j u l v 0) 0 * qm_overlap 0 0 (xe L t / 10 % 10) (gA g j + gA g l) (gC g j u l v 1) 0 * qm_overlap 0 0 (xe L t % 10) (gA g j + gA g l) (gC g j u l v 2) 0) := by
    have T : Trial (sg (gA g j + gA g l) (pc g j u l v)) := trial_sg (gAA ..)
    rw [FP, gm_pot]; simp only [poly, sum_mul, mul_assoc (xc _ _)]
    --> ⊢ gK (gA g j) (gA g l) (gD g j u l v) * ∫ (x : Space), ∑ x_1 ∈ range (xn L), xc L x_1 * ((x.ofLp 0 - xO g) ^ (xe L x_1 / 100) * x.ofLp 1 ^ (xe L x_1 / 10 % 10) * x.ofLp 2 ^ (xe L x_1 % 10) * sg (gA g j + gA g l) (pc g j u l v) x) = …
    rw [integral_finsetSum _ fun t _ => ((T.rapid.slow_mul (by fun_prop)).const_mul _).integrable]
    --> ⊢ gK (gA g j) (gA g l) (gD g j u l v) * ∑ i ∈ range (xn L), ∫ (a : Space), xc L i * ((a.ofLp 0 - xO g) ^ (xe L i / 100) * a.ofLp 1 ^ (xe L i / 10 % 10) * a.ofLp 2 ^ (xe L i % 10) * sg (gA g j + gA g l) (pc g j u l v) a) = …
    simp only [integral_const_mul, mono_int (gAA ..)]; /-> ⊢ gK (gA g j) (gA g l) (gD g j u l v) * ∑ x ∈ range (xn L), xc L x * (qm_overlap 0 (xO g) (xe L x / 100) (gA g j + gA g l) ((pc g j u l v).ofLp 0) 0 * qm_overlap 0 0 (xe L x / 10 % 10) (gA g j + gA g l) ((pc g j u l v).ofLp 1) 0 * qm_overlap 0 0 (xe L x % 10) (gA g j + gA g l) ((pc g j u l v).ofLp 2) 0) = … -/ rfl
  have a (v) : FP (poly g L) (gm g j 0) (gm g l v) = xR g L j l v := r 0 v
  have b {v} (hv : v < 2) : FP (poly g L) (gm g j 1) (gm g l v) = sgn (xp L) * xR g L j l (1 - v) := by
    rw [← a, r, r]; simp only [gD_m _ _ _ hv, gC_m _ _ _ _ hv, mul_sum, Nat.reduceEqDiff, if_true, if_false, ov_neg (gAA ..)]
    refine sum_cg fun t ht => ?_
    --> ht✝ : t✝ < 2;  ht : t < xn L  ⊢ (long)
    rw [← xe_par L hL t ht, sgn_mod]; ring
  simp only [f_chi (isFX ..), a, b two_pos, b one_lt_two, xP]
  --> ⊢ xR g L j l 0 + sgn t * xR g L j l 1 + sgn s * (sgn (xp L) * xR g L j l (1 - 0) + sgn t * (sgn (xp L) * xR g L j l (1 - 1))) = if (s + xp L) % 2 = t then 2 * (xR g L j l 0 + sgn t * xR g L j l 1) else 0
  have := xp_lt L
  --> this : xp L < 2
  interval_cases xp L <;> interval_cases s <;> interval_cases t <;> simp <;> ring
def phi (g s a : ℕ) : Fn := lc (nS s) (tU g s a) (psi g s)
@[fun_prop] theorem trial_phi (g s a) : Trial (phi g s a) := trial_lc (trial_psi g s)
theorem FX_phi (g) {L s t a b} (hL : L < 14) (hs : s < 2) (ht : t < 2) (ha : a < nS s) (hb : b < nS t) :
    FP (poly g L) (phi g s a) (phi g t b) = if (s + xp L) % 2 = t then xM g L s a b else 0 := by
  have e {s a} (ha : a < nS s) : phi g s a = lc (nS s) (xC g s a) (chi g s) := by
    ext x; simp only [phi, psi, lc, mul_sum]; rw [sum_comm]; refine sum_cg fun j hj => ?_
    --> x : Space;  j : ℕ;  hj : j < nS s
    --> ⊢ ∑ x_1 ∈ range (nS s), tU g s a x_1 * (oC g s x_1 j * chi g s j x) = xC g s a j * chi g s j x
    simp only [xC, ha, hj, and_self, if_true]; /-> ⊢ … = (∑ c ∈ range (nS s), tU g s a c * oC g s c j) * chi g s j x -/ sring 0
  have f {s t a b} (hs : s < 2) (ht : t < 2) (ha : a < nS s) (hb : b < nS t) : FP (poly g L) (phi g s a) (phi g t b) =
      𝚺 l ≺ (nS t), xC g t b l * 𝚺 j ≺ (nS s), xC g s a j * if (s + xp L) % 2 = t then xP g L t l j else 0 := by
    rw [e hb, f_lcr (isFX ..) (trial_chi g t) (trial_phi ..), e ha]
    --> ⊢ ∑ j ∈ range (nS t), xC g t b j * FP (poly g L) (lc (nS s) (xC g s a) (chi g s)) (chi g t j) = …
    simp only [f_lcl (isFX ..) (trial_chi g s) (trial_chi ..), FX_chi _ _ _ hL hs ht]
  have k {s t a b} (hs : s < 2) (ht : t < 2) (ha : a < nS s) (hb : b < nS t) (h : (s + xp L) % 2 = t) (c : t < s ∨ t = s ∧ b ≤ a) : FP (poly g L) (phi g s a) (phi g t b) = xT g L s a b := by
    simp only [f hs ht ha hb, xT, h, ha, hb, c, and_self, if_true]
    --> ⊢ ∑ x ∈ range (nS t), xC g t b x * ∑ x_1 ∈ range (nS s), xC g s a x_1 * xP g L t x x_1 = ∑ x ∈ range (nS t), xC g t b x * xH g L s a x
    exact sum_cg fun l hl => by simp only [xH, h, ha, hl, show t ≤ s by omega, and_self, if_true]
  split_ifs with h
  --> h : (s + xp L) % 2 = t  ⊢ FP (poly g L) (phi g s a) (phi g t b) = xM g L s a b
  · simp only [xM, h]; split_ifs with c
    --> c : t < s ∨ t = s ∧ b ≤ a  ⊢ FP (poly g L) (phi g s a) (phi g t b) = xT g L s a b
    · exact k hs ht ha hb h c
    --> c : ¬(t < s ∨ t = s ∧ b ≤ a)  ⊢ FP (poly g L) (phi g s a) (phi g t b) = xT g L t b a
    · rw [(isFX ..).symm _ _ (trial_phi ..) (trial_phi ..)]; /-> ⊢ FP (poly g L) (phi g t b) (phi g s a) = xT g L t b a -/ exact k ht hs hb ha (by omega) (by omega)
  --> h : ¬(s + xp L) % 2 = t  ⊢ FP (poly g L) (phi g s a) (phi g t b) = 0
  · simp [f hs ht ha hb, h]
end LB
end
end

-- Module Ky
def Ky.Facts : Prop :=
  (∀ «s» : ℕ, «s» < (2 : ℕ) → (((Numerics.«mS» «s») ≤ (Numerics.«nS» «s»)) ∧ ((Numerics.«nS» «s») ≤ Numerics.«n0»))) ∧
  True
section
noncomputable section
set_option maxHeartbeats 200000
namespace LB
open Finset QM Real Numerics
def zp (g L : ℕ) : Space := !₂[kZ g L 0, kZ g L 1, kZ g L 2]
def fK (g L c : ℕ) : Fn := gsum (kn c) (kc c) (ke c) (zp g L)
theorem ke_nn (c t) : 0 ≤ ke c t := by unfold ke la; /-> ⊢ 0 ≤ if c = 0 then rexp (vLa (t % 4)) else rexp (vLa (kI t)) + rexp (vLa (kJ t)) -/ split_ifs <;> positivity
@[fun_prop] theorem tempered_fK (g L c) : Tempered (fK g L c) := tempered_gsum (ke_nn c)
@[fun_prop] theorem slow_fK (g L c) : Slow (fK g L c) := (tempered_fK ..).slow
theorem fK0 (g L x) : fK g L 0 x = 𝚺 k ≺ 4, ld k * sg (la k) (zp g L) x := by simp [fK, gsum, kn, kc, ke, sum_range_succ]
theorem fK_sq (g L x) : fK g L 1 x = fK g L 0 x * fK g L 0 x := by
  have e (a b) : sg (a + b) (zp g L) x = sg a (zp g L) x * sg b (zp g L) x := by simp only [sg, ← exp_add]; congr 1; /-> ⊢ -(a + b) * ‖x - zp g L‖ ^ 2 = -a * ‖x - zp g L‖ ^ 2 + -b * ‖x - zp g L‖ ^ 2 -/ ring
  simp [fK, gsum, kn, kc, ke, kI, kJ, sum_range_succ, e]; ring
theorem isFK (g L c) : IsForm Trial (FP (fK g L c)) := isFP (slow_fK ..).weight
theorem FK_gm (g L c j u l v) : FP (fK g L c) (gm g j u) (gm g l v) = gK (gA g j) (gA g l) (gD g j u l v) *
    𝚺 t ≺ (kn c), kW g c j l t 0 * exp (kW g c j l t 1 * ((gC g j u l v 0 - kZ g L 0) ^ 2 + (gC g j u l v 1 - kZ g L 1) ^ 2 + (gC g j u l v 2 - kZ g L 2) ^ 2)) := by
  rw [FP, gm_pot, fK, gsum_ov (ke_nn c) (gAA ..), dsq]; /-> ⊢ gK (gA g j) (gA g l) (gD g j u l v) * ∑ t ∈ range (kn c), kc c t * gO (gA g j + gA g l) (ke c t) (((pc g j u l v).ofLp 0 - (zp g L).ofLp 0) ^ 2 + ((pc g j u l v).ofLp 1 - (zp g L).ofLp 1) ^ 2 + ((pc g j u l v).ofLp 2 - (zp g L).ofLp 2) ^ 2) = … -/ exact congrArg _ (sum_cg fun t _ => (mul_assoc ..).symm)
theorem FK_chi (g z) {w c s t} (hw : w < 2) (hc : c < 2) (hs : s < 2) (ht : t < 2) (j l) : FP (fK g (2 * z + w) c) (chi g s j) (chi g t l) = sgn (w * (s + t)) * kA1 g z c s j t l := by
  have key {s t j l} (hs : s < 2) (ht : t < 2) (h : l ≤ j) : FP (fK g (2 * z + w) c) (chi g s j) (chi g t l) = sgn (w * (s + t)) * kA0 g z c s j t l := by
    have r (L v) : kR g L c j l v = kRf g L c j l v := by
      interval_cases c <;> simp [kR, kRaw, h, show ¬j < l by omega]
    have a (L v) : FP (fK g L c) (gm g j 0) (gm g l v) = kRf g L c j l v := FK_gm ..
    have b {v} (hv : v < 2) : FP (fK g (2 * z + w) c) (gm g j 1) (gm g l v) = kRf g (2 * z + (1 - w)) c j l (1 - v) := by
      rw [← a, FK_gm, FK_gm]; simp only [gD_m _ _ _ hv, gC_m _ _ _ _ hv]
      refine congrArg _ (sum_cg fun t _ => congrArg _ (congrArg _ (congrArg _ ?_)))
      --> ht✝ : t✝¹ < 2;  ht : t✝ < 2;  x✝ : t < kn c  ⊢ (long)
      interval_cases w <;> simp [kZ, sgn, show (2 * z + 1) / 2 = z by omega] <;> ring
    simp only [f_chi (isFK ..), a, b two_pos, b one_lt_two, kA0, r]
    --> ⊢ kRf g (2 * z + w) c j l 0 + sgn t * kRf g (2 * z + w) c j l 1 + sgn s * (kRf g (2 * z + (1 - w)) c j l (1 - 0) + sgn t * kRf g (2 * z + (1 - w)) c j l (1 - 1)) = sgn (w * (s + t)) * pm (s + t) (pm t (kRf g (2 * z) c j l 0) (kRf g (2 * z) c j l 1)) (pm t (kRf g (2 * z + 1) c j l 0) (kRf g (2 * z + 1) c j l 1))
    interval_cases w <;> interval_cases s <;> interval_cases t <;> simp [pm, sgn] <;> ring
  unfold kA1; split_ifs with h
  --> h : l ≤ j  ⊢ FP (fK g (2 * z + w) c) (chi g s j) (chi g t l) = sgn (w * (s + t)) * kA0 g z c s j t l
  · exact key hs ht h
  --> h : ¬l ≤ j  ⊢ FP (fK g (2 * z + w) c) (chi g s j) (chi g t l) = sgn (w * (s + t)) * kA0 g z c t l s j
  · rw [(isFK ..).symm _ _ (trial_chi ..) (trial_chi ..), add_comm s]; /-> ⊢ FP (fK g (2 * z + w) c) (chi g t l) (chi g s j) = sgn (w * (t + s)) * kA0 g z c t l s j -/ exact key ht hs (by omega)
def md (g p : ℕ) : Fn := psi g (p % 2) (p / 2)
@[fun_prop] theorem trial_md (g p) : Trial (md g p) := trial_psi ..
theorem md_eq (g i) {s} (hs : s < 2) : md g (2 * i + s) = psi g s i := by unfold md; /-> ⊢ psi g ((2 * i + s) % 2) ((2 * i + s) / 2) = psi g s i -/ congr 1 <;> omega
theorem m2 (p : ℕ) : p % 2 < 2 := Nat.mod_lt _ two_pos
theorem mE_inj : Function.Injective mE := fun p q h => by unfold mE at h; /-> h : (if p < mA then 2 * p else if p < mA + mB then 2 * (p - mA) + 1 else 2 * (p - mB)) = if q < mA then 2 * q else if q < mA + mB then 2 * (q - mA) + 1 else 2 * (q - mB)  ⊢ p = q -/ split_ifs at h <;> omega
theorem mE_lt {q} (h : q < mm) : mE q / 2 < mS (mE q % 2) := by
  have : mA ≤ mS 0 := min_le_right ..
  have : mB = mS 1 := rfl
  unfold mm at h; unfold mE; split_ifs
  --> h : q < mS 0 + mS 1;  h✝ : q < mA  ⊢ 2 * q / 2 < mS (2 * q % 2)
  · rw [Nat.mul_mod_right]; /-> ⊢ 2 * q / 2 < mS 0 -/ omega
  --> h : q < mS 0 + mS 1;  h✝¹ : ¬q < mA;  h✝ : q < mA + mB
  --> ⊢ (2 * (q - mA) + 1) / 2 < mS ((2 * (q - mA) + 1) % 2)
  · rw [show (2 * (q - mA) + 1) % 2 = 1 by omega]; /-> ⊢ (2 * (q - mA) + 1) / 2 < mS 1 -/ omega
  --> h : q < mS 0 + mS 1;  h✝¹ : ¬q < mA;  h✝ : ¬q < mA + mB  ⊢ 2 * (q - mB) / 2 < mS (2 * (q - mB) % 2)
  · rw [Nat.mul_mod_right]; /-> ⊢ 2 * (q - mB) / 2 < mS 0 -/ omega
theorem FK_psi (H : Ky.Facts) (g L q) {c s i} (hc : c < 2) (hs : s < 2) (hi : i < if c = 0 then nS s else mS s) :
    FP (fK g L c) (psi g s i) (md g (mE q)) = sgn (L % 2 * (s + mE q % 2)) * kF0 g (L / 2) c q s i := by
  have d {s j} (hs : s < 2) (hj : j < nS s) : (j + n0 * s) / n0 = s ∧ (j + n0 * s) % n0 = j :=
    have := hj.trans_le (H.1 s hs).2
    (Nat.div_mod_unique (by omega)).2 ⟨rfl, this⟩
  rw [kF0, if_pos hi, psi, f_lcl (isFK ..) (trial_chi g s) (trial_md ..), mul_sum]
  --> ⊢ ∑ j ∈ range (nS s), oC g s i j * FP (fK g L c) (chi g s j) (md g (mE q)) = ∑ i_1 ∈ range (nS s), sgn (L % 2 * (s + mE q % 2)) * (oC g s i i_1 * kH g (L / 2) c (i_1 + n0 * s) q)
  refine sum_cg fun j hj => ?_
  --> j : ℕ;  hj : j < nS s
  --> ⊢ … = sgn (L % 2 * (s + mE q % 2)) * (oC g s i j * kH g (L / 2) c (j + n0 * s) q)
  rw [md, psi, f_lcr (isFK ..) (trial_chi g _) (trial_chi ..)]; simp only [kH, mul_sum]
  --> ⊢ ∑ i_1 ∈ range (nS (mE q % 2)), oC g s i j * (oC g (mE q % 2) (mE q / 2) i_1 * FP (fK g L c) (chi g s j) (chi g (mE q % 2) i_1)) = ∑ i_1 ∈ range (nS (mE q % 2)), sgn (L % 2 * (s + mE q % 2)) * (oC g s i j * (oC g (mE q % 2) (mE q / 2) i_1 * kA g (L / 2) c (j + n0 * s) (i_1 + n0 * (mE q % 2))))
  refine sum_cg fun l hl => ?_
  --> l : ℕ;  hl : l < nS (mE q % 2)
  --> ⊢ oC g s i j * (oC g (mE q % 2) (mE q / 2) l * FP (fK g L c) (chi g s j) (chi g (mE q % 2) l)) = sgn (L % 2 * (s + mE q % 2)) * (oC g s i j * (oC g (mE q % 2) (mE q / 2) l * kA g (L / 2) c (j + n0 * s) (l + n0 * (mE q % 2))))
  have := FK_chi g (L / 2) (m2 L) hc hs (m2 (mE q)) j l
  --> this : FP (fK g (2 * (L / 2) + L % 2) c) (chi g s j) (chi g (mE q % 2) l) = sgn (L % 2 * (s + mE q % 2)) * kA1 g (L / 2) c s j (mE q % 2) l
  rw [Nat.div_add_mod] at this
  --> this : FP (fK g L c) (chi g s j) (chi g (mE q % 2) l) = …
  rw [this, kA, (d hs hj).1, (d hs hj).2, (d (m2 _) hl).1, (d (m2 _) hl).2]; /-> ⊢ oC g s i j * (oC g (mE q % 2) (mE q / 2) l * (sgn (L % 2 * (s + mE q % 2)) * kA1 g (L / 2) c s j (mE q % 2) l)) = sgn (L % 2 * (s + mE q % 2)) * (oC g s i j * (oC g (mE q % 2) (mE q / 2) l * kA1 g (L / 2) c s j (mE q % 2) l)) -/ ring
theorem comm_bound (O : One.Facts) (H : Ky.Facts) {g} (hg : g < 2) {u : Fn} (hu : Trial u) :
    (𝚺 s ≺ 2, 𝚺 i ≺ (nS s), 𝚺 p ≺ mm, kM g p s i * (FS (psi g s i) u * FS (md g (mE p)) u)) + (𝚺 L ≺ (2 * kN), kTau g L) * QQ (fun _ => oI) (XX g u) ≤
    (𝚺 L ≺ (2 * kN), 𝚺 p q ≺ mm, kY g L p q * (FS (fun x => fK g L 0 x * md g (mE q) x) u * FS (md g (mE p)) u)) +
    (𝚺 L ≺ (2 * kN), kTau g L) * FS u u + 𝚺 p q ≺ mm, kLeak g p q * (FS (md g (mE p)) u * FS (md g (mE q)) u) := by
  obtain ⟨x, hx⟩ : ∃ x : ℕ → ℝ, ∀ p, FS (md g (mE p)) u = x p := ⟨_, fun _ => rfl⟩
  simp only [hx]
  --> ⊢ ∑ x_1 ∈ range 2, ∑ x_2 ∈ range (nS x_1), ∑ x_3 ∈ range mm, kM g x_3 x_1 x_2 * (FS (psi g x_1 x_2) u * x x_3) + … ≤ ∑ x_1 ∈ range (2 * kN), ∑ x_2 ∈ range mm, ∑ x_3 ∈ range mm, kY g x_1 x_2 x_3 * (FS (fun x => fK g x_1 0 x * md g (mE x_3) x) u * x x_2) + … + ∑ x_1 ∈ range mm, ∑ x_2 ∈ range mm, kLeak g x_1 x_2 * (x x_1 * x x_2)
  have e1 : (𝚺 s ≺ 2, 𝚺 i ≺ (nS s), 𝚺 p ≺ mm, kM g p s i * (FS (psi g s i) u * x p)) = 𝚺 L ≺ (2 * kN), 𝚺 s ≺ 2, 𝚺 i ≺ (nS s), XX g u s i * 𝚺 q ≺ mm, tv mm (kY g L) x q * kF g L q s i := by
    simp only [kM, XX, tv]; /-> ⊢ ∑ s ∈ range 2, ∑ i ∈ range (nS s), ∑ p ∈ range mm, (∑ L ∈ range (2 * kN), ∑ q ∈ range mm, kY g L p q * kF g L q s i) * (FS (psi g s i) u * x p) = ∑ L ∈ range (2 * kN), ∑ s ∈ range 2, ∑ i ∈ range (nS s), FS (psi g s i) u * ∑ q ∈ range mm, (∑ i ∈ range mm, kY g L i q * x i) * kF g L q s i -/ sring 3 0 0 1 0
  have e2 : (𝚺 p q ≺ mm, kLeak g p q * (x p * x q)) = 𝚺 L ≺ (2 * kN), 1 / (4 * kTau g L) * quad mm (kLam g L) (tv mm (kY g L) x) := by
    simp only [← quad_sw]; simp only [quad, sw, kLeak, kYL]; /-> ⊢ ∑ p ∈ range mm, ∑ q ∈ range mm, (∑ L ∈ range (2 * kN), 1 / (4 * kTau g L) * ∑ l ∈ range mm, kY g L q l * ∑ j ∈ range mm, kY g L p j * kLam g L l j) * (x p * x q) = ∑ x_1 ∈ range (2 * kN), 1 / (4 * kTau g x_1) * ∑ i ∈ range mm, ∑ j ∈ range mm, (x i * ∑ l ∈ range mm, kY g x_1 j l * ∑ j ∈ range mm, kY g x_1 i j * kLam g x_1 l j) * x j -/ sring 2 0 0 0 0
  rw [e1, e2, sum_mul, sum_mul, ← sum_add_distrib, ← sum_add_distrib, ← sum_add_distrib]
  --> ⊢ ∑ x_1 ∈ range (2 * kN), (∑ s ∈ range 2, ∑ i ∈ range (nS s), XX g u s i * ∑ q ∈ range mm, tv mm (kY g x_1) x q * kF g x_1 q s i + kTau g x_1 * QQ (fun x => oI) (XX g u)) ≤ ∑ x_1 ∈ range (2 * kN), (… + kTau g x_1 * FS u u + 1 / (4 * kTau g x_1) * quad mm (kLam g x_1) (tv mm (kY g x_1) x))
  refine sum_le fun L _ => ?_
  --> L : ℕ;  x✝ : L < 2 * kN
  --> ⊢ ∑ s ∈ range 2, ∑ i ∈ range (nS s), XX g u s i * ∑ q ∈ range mm, tv mm (kY g L) x q * kF g L q s i + kTau g L * QQ (fun x => oI) (XX g u) ≤ ∑ x_1 ∈ range mm, ∑ x_2 ∈ range mm, kY g L x_1 x_2 * (FS (fun x => fK g L 0 x * md g (mE x_2) x) u * x x_1) + kTau g L * FS u u + 1 / (4 * kTau g L) * quad mm (kLam g L) (tv mm (kY g L) x)
  have tf (q) : Trial fun x => fK g L 0 x * md g (mE q) x := by fun_prop
  have hv := trial_lc (n := mm) (c := tv mm (kY g L) x) tf
  --> hv : Trial (lc mm (tv mm (kY g L) x) fun j x => fK g L 0 x * md g (mE j) x)
  have e3 : (𝚺 p q ≺ mm, kY g L p q * (FS (fun x => fK g L 0 x * md g (mE q) x) u * x p)) = FS (lc mm (tv mm (kY g L) x) fun q x => fK g L 0 x * md g (mE q) x) u := by
    rw [f_lcl isFS tf hu]; simp only [tv]; /-> ⊢ … = ∑ j ∈ range mm, (∑ i ∈ range mm, kY g L i j * x i) * FS (fun x => fK g L 0 x * md g (mE j) x) u -/ sring 1 0
  rw [e3]
  --> ⊢ … ≤ FS (lc mm (tv mm (kY g L) x) fun q x => fK g L 0 x * md g (mE q) x) u + kTau g L * FS u u + …
  generalize tv mm (kY g L) x = w at *
  --> w : ℕ → ℝ;  hv : Trial (lc mm w fun j x => fK g L 0 x * md g (mE j) x);  e3 : … = FS (lc mm w …) u
  --> ⊢ ∑ s ∈ range 2, ∑ i ∈ range (nS s), XX g u s i * ∑ q ∈ range mm, w q * kF g L q s i + … ≤ FS (lc mm w …) u + kTau g L * FS u u + 1 / (4 * kTau g L) * quad mm (kLam g L) w
  have x1 {s i} (hs : s < 2) (hi : i < nS s) : XX g (lc mm w fun q x => fK g L 0 x * md g (mE q) x) s i = 𝚺 q ≺ mm, w q * kF g L q s i := by
    rw [XX, f_lcr isFS tf (trial_psi ..)]; sums 0
    --> x✝ : x✝¹ ∈ range mm
    --> ⊢ (w x✝¹ * FS (psi g s i) fun x => fK g L 0 x * md g (mE x✝¹) x) = w x✝¹ * kF g L x✝¹ s i
    rw [kF, ← FK_psi H _ _ _ two_pos hs hi]; /-> ⊢ … = w x✝¹ * FP (fK g L 0) (psi g s i) (md g (mE x✝¹)) -/ simp only [FS, FP, mul_left_comm]
  have x2 : quad mm (kLam g L) w = rest g FS (fun _ => oI) (lc mm w fun q x => fK g L 0 x * md g (mE q) x) := by
    unfold kLam rest; rw [quad_sub]; refine congrArg₂ _ ?_ ?_
    --> ⊢ quad mm (fun p q => sgn (L % 2 * (mE p % 2 + mE q % 2)) * kF0 g (L / 2) 1 q (mE p % 2) (mE p / 2)) w = FS … (lc mm w fun q x => fK g L 0 x * md g (mE q) x)
    · rw [f_lcl isFS tf hv]; refine sum_cg fun p hp => ?_
      --> p : ℕ;  hp : p < mm
      --> ⊢ ∑ j ∈ range mm, w p * … p j * w j = w p * FS (fun x => fK g L 0 x * md g (mE p) x) (lc mm w fun j x => fK g L 0 x * md g (mE j) x)
      rw [f_lcr isFS tf (tf p), mul_sum]; sums 0
      --> x✝ : x✝¹ ∈ range mm
      --> ⊢ w p * … p x✝¹ * w x✝¹ = w p * (w x✝¹ * FS … fun x => fK g L 0 x * md g (mE x✝¹) x)
      dsimp only; rw [← FK_psi H _ _ _ one_lt_two (m2 _) (mE_lt hp), mul_assoc, mul_comm (FP ..)]
      --> ⊢ w p * (w x✝¹ * FP (fK g L 1) (psi g (mE p % 2) (mE p / 2)) (md g (mE x✝¹))) = …
      simp only [FP, FS, fK_sq, md]; congr 3; ext; /-> x✝¹ : x✝² ∈ range mm;  x✝ : Space  ⊢ fK g L 0 x✝ * fK g L 0 x✝ * (psi g (mE p % 2) (mE p / 2) x✝ * psi g (mE x✝² % 2) (mE x✝² / 2) x✝) = fK g L 0 x✝ * psi g (mE p % 2) (mE p / 2) x✝ * (fK g L 0 x✝ * psi g (mE x✝² % 2) (mE x✝² / 2) x✝) -/ ring
    --> ⊢ quad mm (fun p q => ∑ s ∈ range 2, ∑ i ∈ range (nS s), kF g L p s i * kF g L q s i) w = QQ (fun x => oI) (XX g …)
    · simp only [QQ, quad_oI, quad_sum]; refine sum_cg fun s hs => sum_cg fun i hi => ?_
      --> s : ℕ;  hs : s < 2;  i : ℕ;  hi : i < nS s
      --> ⊢ quad mm (fun i_1 j => kF g L i_1 s i * kF g L j s i) w = XX g … s i * XX g (lc mm w fun q x => fK g L 0 x * md g (mE q) x) s i
      rw [x1 hs hi, sum_mul_sum]; unfold quad; /-> ⊢ ∑ i_1 ∈ range mm, ∑ j ∈ range mm, w i_1 * (fun i_2 j => kF g L i_2 s i * kF g L j s i) i_1 j * w j = ∑ i_1 ∈ range mm, ∑ j ∈ range mm, w i_1 * kF g L i_1 s i * (w j * kF g L j s i) -/ sring 0 0
  --> x2 : quad mm (kLam g L) w = rest g FS (fun x => oI) (lc mm w fun q x => fK g L 0 x * md g (mE q) x)
  rw [x2]
  --> ⊢ … ≤ … + 1 / (4 * kTau g L) * rest g FS (fun x => oI) (lc mm w fun q x => fK g L 0 x * md g (mE q) x)
  have tp : 0 < kTau g L := exp_pos _
  generalize (lc mm w fun q x => fK g L 0 x * md g (mE q) x) = v at *
  --> v : Space → ℝ;  hv : Trial v
  --> e3 : ∑ p ∈ range mm, ∑ q ∈ range mm, kY g L p q * (FS (fun x => fK g L 0 x * md g (mE q) x) u * x p) = FS v u
  --> x1 : ∀ {s i : ℕ}, s < 2 → i < nS s → XX g v s i = ∑ q ∈ range mm, w q * kF g L q s i
  --> x2 : quad mm (kLam g L) w = rest g FS (fun x => oI) v
  --> ⊢ … ≤ FS v u + kTau g L * FS u u + 1 / (4 * kTau g L) * rest g FS (fun x => oI) v
  have S := S_low O hg (u := fun x => v x + 2 * kTau g L * u x) (by fun_prop)
  --> S : QQ (fun x => oI) (XX g fun x => v x + 2 * kTau g L * u x) ≤ FS (fun x => v x + 2 * kTau g L * u x) fun x => v x + 2 * kTau g L * u x
  have x3 : (𝚺 s ≺ 2, 𝚺 i ≺ (nS s), XX g u s i * 𝚺 q ≺ mm, w q * kF g L q s i) = 𝚺 s ≺ 2, bil (nS s) (nS s) oI (XX g v s) (XX g u s) :=
    sum_cg fun s hs => sum_cg fun i hi => by rw [← x1 hs hi]; /-> s : ℕ;  hs : s < 2;  i : ℕ;  hi : i < nS s  ⊢ XX g u s i * XX g v s i = ∑ k ∈ range (nS s), XX g v s i * oI i k * XX g u s k -/ simp [oI, hi, mul_comm]
  have nn : 0 ≤ QQ (fun _ => oI) (XX g u) := by simp only [QQ, quad_oI, ← sq]; /-> ⊢ 0 ≤ ∑ x ∈ range 2, ∑ x_1 ∈ range (nS x), XX g u x x_1 ^ 2 -/ positivity
  --> nn : 0 ≤ QQ (fun x => oI) (XX g u)
  simp only [f_sq isFS hv hu, XX_add hv hu, QQ, quad_lin oI_symm, sum_add_distrib, ← mul_sum] at S
  --> S : ∑ x ∈ range 2, quad (nS x) oI (XX g v x) + 2 * (2 * kTau g L) * ∑ i ∈ range 2, bil (nS i) (nS i) oI (XX g v i) (XX g u i) + (2 * kTau g L) ^ 2 * ∑ i ∈ range 2, quad (nS i) oI (XX g u i) ≤ FS v v + 2 * (2 * kTau g L) * FS u v + (2 * kTau g L) ^ 2 * FS u u
  rw [x3, rest, isFS.symm v u hv hu]; unfold QQ at *
  --> nn : 0 ≤ ∑ s ∈ range 2, quad (nS s) ((fun x => oI) s) (XX g u s)
  --> ⊢ ∑ s ∈ range 2, bil (nS s) (nS s) oI (XX g v s) (XX g u s) + kTau g L * ∑ s ∈ range 2, quad (nS s) ((fun x => oI) s) (XX g u s) ≤ FS u v + kTau g L * FS u u + 1 / (4 * kTau g L) * (FS v v - ∑ s ∈ range 2, quad (nS s) ((fun x => oI) s) (XX g v s))
  field_simp; /-> ⊢ kTau g L * (… + kTau g L * ∑ x ∈ range 2, quad (nS x) oI (XX g u x)) * 4 ≤ kTau g L * (FS u v + kTau g L * FS u u) * 4 + (FS v v - ∑ x ∈ range 2, quad (nS x) oI (XX g v x)) -/ linarith
theorem onsager_op {X ι : Type} {K : X → X → ℝ} (h : PosKernel K) {N} (x : Fin N → X) (s : Finset ι) (q : ι → ℝ) (p : ι → X) (n) (Y : ℕ → ℝ) (z : ℕ → X) (ψ : ℝ) :
    (∑ i, (∑ a ∈ s, q a * K (x i) (p a) - K (x i) (x i) / 2) - (∑ a ∈ s, ∑ b ∈ s, q a * K (p a) (p b) * q b) / 2) * ψ ^ 2 +
    (𝚺 L ≺ n, (∑ i, K (x i) (z L) - ∑ a ∈ s, q a * K (p a) (z L)) * (ψ * Y L)) - (𝚺 L M ≺ n, Y L * K (z L) (z M) * Y M) / 2 ≤ (∑ i, ∑ j ∈ Iio i, K (x i) (x j)) * ψ ^ 2 := by
  have := h.sum_nonneg ((univ : Finset (Fin N)).disjSum (s.disjSum (range n))) (Sum.elim (fun _ => -ψ) (Sum.elim (fun a => ψ * q a) Y)) (Sum.elim x (Sum.elim p z))
  --> this : 0 ≤ ∑ i ∈ univ.disjSum (s.disjSum (range n)), ∑ j ∈ univ.disjSum (s.disjSum (range n)), Sum.elim (fun x => -ψ) (Sum.elim (fun a => ψ * q a) Y) i * K (Sum.elim x (Sum.elim p z) i) (Sum.elim x (Sum.elim p z) j) * Sum.elim (fun x => -ψ) (Sum.elim (fun a => ψ * q a) Y) j
  simp only [sum_disjSum, Sum.elim_inl, Sum.elim_inr, sum_add_distrib] at this
  have e1 : ∑ i, ∑ j, -ψ * K (x i) (x j) * -ψ = ψ ^ 2 * ∑ i, ∑ j, K (x i) (x j) := by sring 0 0
  have e2 : ∑ i, ∑ a ∈ s, -ψ * K (x i) (p a) * (ψ * q a) = -ψ ^ 2 * ∑ i, ∑ a ∈ s, q a * K (x i) (p a) := by sring 0 0
  have e3 : ∑ a ∈ s, ∑ i, ψ * q a * K (p a) (x i) * -ψ = -ψ ^ 2 * ∑ i, ∑ a ∈ s, q a * K (x i) (p a) := by simp only [h.symm (p _) (x _)]; /-> ⊢ ∑ x_1 ∈ s, ∑ x_2, ψ * q x_1 * K (x x_2) (p x_1) * -ψ = -ψ ^ 2 * ∑ i, ∑ a ∈ s, q a * K (x i) (p a) -/ sring 1 0
  have e4 : ∑ a ∈ s, ∑ b ∈ s, ψ * q a * K (p a) (p b) * (ψ * q b) = ψ ^ 2 * ∑ a ∈ s, ∑ b ∈ s, q a * K (p a) (p b) * q b := by sring 0 0
  have e5 : (∑ i, 𝚺 L ≺ n, -ψ * K (x i) (z L) * Y L) = -1 * 𝚺 L ≺ n, (∑ i, K (x i) (z L)) * (ψ * Y L) := by sring 1 0
  have e6 : (𝚺 L ≺ n, ∑ i, Y L * K (z L) (x i) * -ψ) = -1 * 𝚺 L ≺ n, (∑ i, K (x i) (z L)) * (ψ * Y L) := by simp only [h.symm (z _) (x _)]; /-> ⊢ ∑ x_1 ∈ range n, ∑ x_2, Y x_1 * K (x x_2) (z x_1) * -ψ = -1 * ∑ L ∈ range n, (∑ i, K (x i) (z L)) * (ψ * Y L) -/ sring 0 0
  have e7 : (∑ a ∈ s, 𝚺 L ≺ n, ψ * q a * K (p a) (z L) * Y L) = 𝚺 L ≺ n, (∑ a ∈ s, q a * K (p a) (z L)) * (ψ * Y L) := by sring 1 0
  have e8 : (𝚺 L ≺ n, ∑ a ∈ s, Y L * K (z L) (p a) * (ψ * q a)) = 𝚺 L ≺ n, (∑ a ∈ s, q a * K (p a) (z L)) * (ψ * Y L) := by simp only [h.symm (z _) (p _)]; /-> ⊢ ∑ x ∈ range n, ∑ x_1 ∈ s, Y x * K (p x_1) (z x) * (ψ * q x_1) = … -/ sring 0 0
  rw [e1, e2, e3, e4, e5, e6, e7, e8, QM.Kernel.sum_pairs _ fun _ _ => h.symm _ _] at this
  simp only [sub_mul _ _ (ψ * _), sum_sub_distrib, ← sum_div]; /-> ⊢ (∑ x_1, ∑ a ∈ s, q a * K (x x_1) (p a) - (∑ i, K (x i) (x i)) / 2 - …) * ψ ^ 2 + (∑ x_1 ∈ range n, (∑ i, K (x i) (z x_1)) * (ψ * Y x_1) - ∑ x ∈ range n, (∑ a ∈ s, q a * K (p a) (z x)) * (ψ * Y x)) - … ≤ … -/ linarith
theorem long_point (g) : ∃ c : ℕ → ℝ, ∀ (x : Config 19) (Y : ℕ → ℝ) (ψ : ℝ),
    (∑ i, (0.1 - 𝚺 a ≺ 5, LX g a 3 (x i)) - 𝚺 k ≺ 7, (kJJ g k / 2 + 19 * (ld k / 2))) * ψ ^ 2 +
    (𝚺 L ≺ (2 * kN), (∑ i, fK g L 0 (x i) - c L) * (ψ * Y L)) - (𝚺 L M ≺ (2 * kN), kK g L M * (Y L * Y M)) / 2 ≤ (∑ i, ∑ j ∈ Iio i, Vl ‖x i - x j‖) * ψ ^ 2 := by
  refine ⟨fun L => 𝚺 k ≺ 4, 𝚺 a ≺ 5, 𝚺 i ≺ 3, vQ g a i * (lK k (wid i) * exp (-lE k (wid i) * ‖nuc g a - zp g L‖ ^ 2)), fun x Y ψ => ?_⟩
  --> x : Config 19;  Y : ℕ → ℝ;  ψ : ℝ
  --> ⊢ … + ∑ L ∈ range (2 * kN), (∑ i, fK g L 0 (x i) - (fun L => ∑ k ∈ range 4, ∑ a ∈ range 5, ∑ i ∈ range 3, vQ g a i * (lK k (wid i) * rexp (-lE k (wid i) * ‖nuc g a - zp g L‖ ^ 2))) L) * (ψ * Y L) - … ≤ …
  have P (k) : PosKernel fun x y : Space × ℝ => lK k (|x.2| + |y.2|) * exp (-lE k (|x.2| + |y.2|) * ‖x.1 - y.1‖ ^ 2) := by
    have := la_pos k; have := ld_pos k
    --> this✝ : 0 < la k;  this : 0 < ld k
    refine ((posKernel_cloud_overlap (Prod.fst : Space × ℝ → _) (s := fun x => 1 / (2 * la k) + |x.2|) fun _ => by positivity).const_mul (a := ld k / √(la k) ^ 3) (by positivity)).congr fun x y => ?_
    --> x y : Space × ℝ
    --> ⊢ ld k / √(la k) ^ 3 * (rexp (-‖x.1 - y.1‖ ^ 2 / (1 / (2 * la k) + |x.2| + (1 / (2 * la k) + |y.2|))) / √(1 / (2 * la k) + |x.2| + (1 / (2 * la k) + |y.2|)) ^ 3) = …
    rw [show 1 / (2 * la k) + |x.2| + (1 / (2 * la k) + |y.2|) = (1 + la k * (|x.2| + |y.2|)) / la k by field_simp; ring, lK, lE, sqrt_div (by positivity)]
    --> ⊢ ld k / √(la k) ^ 3 * (rexp (-‖x.1 - y.1‖ ^ 2 / ((1 + la k * (|x.2| + |y.2|)) / la k)) / (√(1 + la k * (|x.2| + |y.2|)) / √(la k)) ^ 3) = ld k / √(1 + la k * (|x.2| + |y.2|)) ^ 3 * rexp (-(la k / (1 + la k * (|x.2| + |y.2|))) * ‖x.1 - y.1‖ ^ 2)
    field_simp
  have := sum_le (n := 7) fun k _ => onsager_op (P k) (fun i => (x i, 0)) (range 5 ×ˢ range 3) (fun a => vQ g a.1 a.2) (fun a => (nuc g a.1, wid a.2)) (if k < 4 then 2 * kN else 0) Y (fun L => (zp g L, 0)) ψ
  have k0 (k) : lK k 0 = ld k := by simp [lK]
  have e0 (k) : lE k 0 = la k := by simp [lE]
  simp only [sum_product, abs_zero, abs_of_pos (wid_pos _), add_zero, zero_add, k0, e0] at this
  refine le_of_eq_of_le ?_ (this.trans_eq (by simp only [Vl]; /-> ⊢ ∑ x_1 ∈ range 7, (∑ x_2, ∑ x_3 < x_2, ld x_1 * rexp (-la x_1 * ‖x x_2 - x x_3‖ ^ 2)) * ψ ^ 2 = (∑ i, ∑ j < i, ∑ k ∈ range 7, ld k * rexp (-la k * ‖x i - x j‖ ^ 2)) * ψ ^ 2 -/ sring 1 1 0))
  rw [sum_sub_distrib (s := range 7), sum_add_distrib (s := range 7) (f := fun k => _ * ψ ^ 2), ← sum_mul, ← sum_div]
  refine congrArg₂ _ (congrArg₂ _ (congrArg (· * _) ?_) ?_) (congrArg (· / _) ?_)
  --> ⊢ … - … = ∑ i ∈ range 7, (∑ x_1, (∑ x_2 ∈ range 5, ∑ x_3 ∈ range 3, vQ g x_2 x_3 * (lK i (wid x_3) * rexp (-lE i (wid x_3) * ‖x x_1 - nuc g x_2‖ ^ 2)) - ld i * rexp (-la i * ‖x x_1 - x x_1‖ ^ 2) / 2) - (∑ x ∈ range 5, ∑ x_1 ∈ range 3, ∑ x_2 ∈ range 5, ∑ x_3 ∈ range 3, vQ g x x_1 * (lK i (wid x_1 + wid x_3) * rexp (-lE i (wid x_1 + wid x_3) * ‖nuc g x - nuc g x_2‖ ^ 2)) * vQ g x_2 x_3) / 2)
  · have u (y) : 0.1 - (𝚺 a ≺ 5, LX g a 3 y) = 𝚺 k ≺ 7, 𝚺 a ≺ 5, 𝚺 i ≺ 3, vQ g a i * (lK k (wid i) * exp (-lE k (wid i) * ‖y - nuc g a‖ ^ 2)) := by
      have q (a : ℕ) : LX g a 3 y = 0.02 - 𝚺 k ≺ 7, 𝚺 i ≺ 3, vQ g a i * (lK k (wid i) * sg (lE k (wid i)) (nuc g a) y) := by
        simp [LX, gsum, pN, pC, pE, sum_range_succ, show sg 0 (nuc g a) y = 1 by simp [sg]]; ring
      rw [sum_comm]; simp only [q, sum_sub_distrib, sg]; /-> ⊢ 0.1 - (∑ x ∈ range 5, 2e-2 - ∑ x ∈ range 5, ∑ k ∈ range 7, ∑ i ∈ range 3, vQ g x i * (lK k (wid i) * rexp (-lE k (wid i) * ‖y - nuc g x‖ ^ 2))) = ∑ x ∈ range 5, ∑ k ∈ range 7, ∑ i ∈ range 3, vQ g x i * (lK k (wid i) * rexp (-lE k (wid i) * ‖y - nuc g x‖ ^ 2)) -/ norm_num
    simp only [u]; rw [sum_comm, ← sum_sub_distrib]; sums 0
    --> x✝ : x✝¹ ∈ range 7  ⊢ (long)
    simp only [kJJ, dsq (nuc _ _), sum_sub_distrib, sub_self]; simp [nuc]; ring
  --> ⊢ … = ∑ x_1 ∈ range 7, ∑ x_2 ∈ range (if x_1 < 4 then 2 * kN else 0), (∑ x_3, ld x_1 * rexp (-la x_1 * ‖x x_3 - zp g x_2‖ ^ 2) - ∑ x ∈ range 5, ∑ x_3 ∈ range 3, vQ g x x_3 * (lK x_1 (wid x_3) * rexp (-lE x_1 (wid x_3) * ‖nuc g x - zp g x_2‖ ^ 2))) * (ψ * Y x_2)
  · rw [sum_ext (o := 4) (m := 7) (by simp) fun k h _ => by simp [not_lt.2 h]]
    --> ⊢ … = ∑ i ∈ range 4, ∑ x_1 ∈ range (if i < 4 then 2 * kN else 0), (∑ x_2, ld i * rexp (-la i * ‖x x_2 - zp g x_1‖ ^ 2) - ∑ x ∈ range 5, ∑ x_2 ∈ range 3, vQ g x x_2 * (lK i (wid x_2) * rexp (-lE i (wid x_2) * ‖nuc g x - zp g x_1‖ ^ 2))) * (ψ * Y x_1)
    rw [sum_cg (n := 4) fun k hk => by rewrite [if_pos hk]; rfl]; symm; sums 1
    --> x✝ : x✝¹ ∈ range (2 * kN)
    --> ⊢ ∑ x_1 ∈ range 4, (∑ x_2, ld x_1 * rexp (-la x_1 * ‖x x_2 - zp g x✝¹‖ ^ 2) - ∑ x ∈ range 5, ∑ x_2 ∈ range 3, vQ g x x_2 * (lK x_1 (wid x_2) * rexp (-lE x_1 (wid x_2) * ‖nuc g x - zp g x✝¹‖ ^ 2))) * (ψ * Y x✝¹) = (∑ i, fK g x✝¹ 0 (x i) - … x✝¹) * (ψ * Y x✝¹)
    rw [← sum_mul, sum_sub_distrib, sum_comm]; /-> ⊢ (∑ y, ∑ x_1 ∈ range 4, ld x_1 * rexp (-la x_1 * ‖x y - zp g x✝¹‖ ^ 2) - ∑ x ∈ range 4, ∑ x_1 ∈ range 5, ∑ x_2 ∈ range 3, vQ g x_1 x_2 * (lK x (wid x_2) * rexp (-lE x (wid x_2) * ‖nuc g x_1 - zp g x✝¹‖ ^ 2))) * (ψ * Y x✝¹) = … -/ simp only [fK0, sg]
  --> ⊢ ∑ L ∈ range (2 * kN), … = ∑ i ∈ range 7, ∑ x ∈ range (if i < 4 then 2 * kN else 0), ∑ x_1 ∈ range (if i < 4 then 2 * kN else 0), Y x * (ld i * rexp (-la i * ‖zp g x - zp g x_1‖ ^ 2)) * Y x_1
  · rw [sum_ext (o := 4) (m := 7) (by simp) fun k h _ => by simp [not_lt.2 h]]
    --> ⊢ … = ∑ i ∈ range 4, …
    rw [sum_cg (n := 4) fun k hk => by rewrite [if_pos hk]; rfl]; symm
    --> ⊢ ∑ i ∈ range 4, ∑ x ∈ range (2 * kN), ∑ x_1 ∈ range (2 * kN), … = ∑ L ∈ range (2 * kN), ∑ M ∈ range (2 * kN), kK g L M * (Y L * Y M)
    simp only [kK, dsq, sum_mul]; sums 1 1 0; simp [zp]; /-> x✝⁴ : x✝⁵ ∈ range (2 * kN);  x✝² : x✝³ ∈ range (2 * kN);  x✝ : x✝¹ ∈ range 4  ⊢ Y x✝⁵ * (ld x✝¹ * rexp (-(la x✝¹ * ((kZ g x✝⁵ 0 - kZ g x✝³ 0) ^ 2 + (kZ g x✝⁵ 1 - kZ g x✝³ 1) ^ 2 + (kZ g x✝⁵ 2 - kZ g x✝³ 2) ^ 2)))) * Y x✝³ = ld x✝¹ * rexp (-(la x✝¹ * ((kZ g x✝⁵ 0 - kZ g x✝³ 0) ^ 2 + (kZ g x✝⁵ 1 - kZ g x✝³ 1) ^ 2 + (kZ g x✝⁵ 2 - kZ g x✝³ 2) ^ 2))) * (Y x✝⁵ * Y x✝³) -/ ring
end LB
end
end

-- Module Fx
section
noncomputable section
set_option maxHeartbeats 200000
namespace LB
open Finset Numerics
def sv (M : ℕ) (P : ℕ → ℕ) (k : ℕ) : ℝ := ((un (P (k / 2)) k % M : ℕ) : ℝ) - M / 2
def mac (M N u v : ℕ) : ℕ := u % M * (v % N) + (M - u % M) * (N - v % N) + (u / 4294967296 % M * (v / 4294967296 % N) + (M - u / 4294967296 % M) * (N - v / 4294967296 % N))
theorem mac_sum {M N} (hM : 0 < M) (hN : 0 < N) (h) (P Q : ℕ → ℕ) : ((𝚺 k ≺ h, mac M N (P k) (Q k) : ℕ) : ℝ) = 2 * (𝚺 k ≺ (2 * h), sv M P k * sv N Q k) + h * (M * N) := by
  induction h with
  --> ⊢ ↑(∑ k ∈ range 0, mac M N (P k) (Q k)) = 2 * ∑ k ∈ range (2 * 0), sv M P k * sv N Q k + ↑0 * (↑M * ↑N)
  | zero => simp
  | succ h ih =>
    --> ih : ↑(∑ k ∈ range h, mac M N (P k) (Q k)) = 2 * ∑ k ∈ range (2 * h), sv M P k * sv N Q k + ↑h * (↑M * ↑N)
    --> ⊢ ↑(∑ k ∈ range (h + 1), mac M N (P k) (Q k)) = 2 * ∑ k ∈ range (2 * (h + 1)), sv M P k * sv N Q k + ↑(h + 1) * (↑M * ↑N)
    rw [sum_range_succ, Nat.cast_add, ih, Nat.mul_succ, sum_range_succ, sum_range_succ]
    --> ⊢ 2 * ∑ k ∈ range (2 * h), sv M P k * sv N Q k + ↑h * (↑M * ↑N) + ↑(mac M N (P h) (Q h)) = 2 * (∑ x ∈ range (2 * h), sv M P x * sv N Q x + sv M P (2 * h) * sv N Q (2 * h) + sv M P (2 * h + 1) * sv N Q (2 * h + 1)) + ↑(h + 1) * (↑M * ↑N)
    simp [mac, sv, un, Nat.cast_sub (Nat.mod_lt _ hM).le, Nat.cast_sub (Nat.mod_lt _ hN).le, show (2 * h + 1) / 2 = h by omega]; ring
theorem macA_sum (h) (P Q : ℕ → ℕ) : ((𝚺 k ≺ h, macA (P k) (Q k) : ℕ) : ℝ) = 2 * (𝚺 k ≺ (2 * h), sv 4194304 P k * sv 2147483648 Q k) + h * 9007199254740992 :=
  (mac_sum (M := 4194304) (N := 2147483648) (by norm_num) (by norm_num) h P Q).trans (by norm_num)
theorem macB_sum (h) (P Q : ℕ → ℕ) : ((𝚺 k ≺ h, macB (P k) (Q k) : ℕ) : ℝ) = 2 * (𝚺 k ≺ (2 * h), sv 2147483648 P k * sv 2147483648 Q k) + h * 4611686018427387904 := …  -- left out, as it's much like another proof
theorem macC_sum (h) (P Q : ℕ → ℕ) : ((𝚺 k ≺ h, macC (P k) (Q k) : ℕ) : ℝ) = 2 * (𝚺 k ≺ (2 * h), sv 134217728 P k * sv 134217728 Q k) + h * 18014398509481984 :=
  (mac_sum (M := 134217728) (N := 134217728) (by norm_num) (by norm_num) h P Q).trans (by norm_num)
theorem un_pk (f : ℕ → ℕ) (k) : un (pk (f (2 * (k / 2))) (f (2 * (k / 2) + 1))) k % 2147483648 = min (f k) 2147483647 := by
  unfold un pk; split_ifs with h
  --> h : k % 2 = 0
  --> ⊢ (min (f (2 * (k / 2))) 2147483647 + 4294967296 * min (f (2 * (k / 2) + 1)) 2147483647) % 2147483648 = min (f k) 2147483647
  · rw [show 2 * (k / 2) = k by omega]; /-> ⊢ (min (f k) 2147483647 + 4294967296 * min (f (k + 1)) 2147483647) % 2147483648 = min (f k) 2147483647 -/ omega
  --> h : ¬k % 2 = 0
  --> ⊢ (min (f (2 * (k / 2))) 2147483647 + 4294967296 * min (f (2 * (k / 2) + 1)) 2147483647) / 4294967296 % 2147483648 = min (f k) 2147483647
  · rw [show 2 * (k / 2) + 1 = k by omega]; /-> ⊢ (min (f (2 * (k / 2))) 2147483647 + 4294967296 * min (f k) 2147483647) / 4294967296 % 2147483648 = min (f k) 2147483647 -/ omega
theorem cast_nd (a b) : (nd a b : ℝ) = |(a : ℝ) - b| := by
  unfold nd; rcases le_total a b with h | h
  · rw [abs_of_nonpos (by simpa)]; simp [h]
  · rw [abs_of_nonneg (by simpa)]; simp [h]
theorem requant {x a b d : ℕ} (h : x = min ((a - b) / d) 2147483647) (r : nd x 1073741824 < 1073741823) :
    (d : ℝ) * x + b ≤ a ∧ (a : ℝ) + 1 ≤ d * x + d + b := by
  unfold nd at r
  --> r : x - 1073741824 + (1073741824 - x) < 1073741823
  have e : x = (a - b) / d ∧ 0 < x := by generalize (a - b) / d = y at *; /-> y : ℕ;  h : x = min y 2147483647  ⊢ x = y ∧ 0 < x -/ omega
  have p := Nat.div_pos_iff.1 (e.1 ▸ e.2)
  --> p : 0 < d ∧ d ≤ a - b
  have m := Nat.div_add_mod (a - b) d; have l := Nat.mod_lt (a - b) p.1
  --> m : d * ((a - b) / d) + (a - b) % d = a - b;  l : (a - b) % d < d
  rw [← e.1] at m; clear h r e
  --> m : d * x + (a - b) % d = a - b
  have a1 : d * x + b ≤ a := by omega
  have a2 : a + 1 ≤ d * x + d + b := by omega
  exact ⟨by exact_mod_cast a1, by exact_mod_cast a2⟩
theorem floor_sum (h) (f : ℕ → ℕ) : 8192 * ((𝚺 k ≺ h, f k / 8192 : ℕ) : ℝ) ≤ (𝚺 k ≺ h, f k : ℕ) ∧ ((𝚺 k ≺ h, f k : ℕ) : ℝ) ≤ 8192 * (𝚺 k ≺ h, f k / 8192 : ℕ) + 8192 * h := by
  norm_cast
  --> ⊢ 8192 * ∑ k ∈ range h, f k / 8192 ≤ ∑ k ∈ range h, f k ∧ ∑ k ∈ range h, f k ≤ 8192 * ∑ k ∈ range h, f k / 8192 + 8192 * h
  induction h with
  --> ⊢ 8192 * ∑ k ∈ range 0, f k / 8192 ≤ ∑ k ∈ range 0, f k ∧ ∑ k ∈ range 0, f k ≤ 8192 * ∑ k ∈ range 0, f k / 8192 + 8192 * 0
  | zero => simp
  --> ih : 8192 * ∑ k ∈ range h, f k / 8192 ≤ ∑ k ∈ range h, f k ∧ ∑ k ∈ range h, f k ≤ 8192 * ∑ k ∈ range h, f k / 8192 + 8192 * h
  --> ⊢ 8192 * ∑ k ∈ range (h + 1), f k / 8192 ≤ ∑ k ∈ range (h + 1), f k ∧ ∑ k ∈ range (h + 1), f k ≤ 8192 * ∑ k ∈ range (h + 1), f k / 8192 + 8192 * (h + 1)
  | succ h ih => simp only [sum_range_succ]; /-> ⊢ 8192 * (∑ k ∈ range h, f k / 8192 + f h / 8192) ≤ ∑ k ∈ range h, f k + f h ∧ ∑ k ∈ range h, f k + f h ≤ 8192 * (∑ k ∈ range h, f k / 8192 + f h / 8192) + 8192 * (h + 1) -/ omega
theorem dot_err (n) {a a' b b' e : ℕ → ℝ} {η : ℝ} (ha : ∀ k < n, |a k - a' k| ≤ η) (hb : ∀ k < n, |b k - b' k| ≤ e k) :
    |(𝚺 k ≺ n, a k * b k) - 𝚺 k ≺ n, a' k * b' k| ≤ (𝚺 k ≺ n, |a k| * e k) + η * 𝚺 k ≺ n, |b' k| := by
  rw [← sum_sub_distrib, mul_sum, ← sum_add_distrib]
  --> ⊢ |∑ x ∈ range n, (a x * b x - a' x * b' x)| ≤ ∑ x ∈ range n, (|a x| * e x + η * |b' x|)
  refine (abs_sum_le_sum_abs ..).trans (sum_le fun k hk => ?_)
  --> k : ℕ;  hk : k < n  ⊢ |a k * b k - a' k * b' k| ≤ |a k| * e k + η * |b' k|
  rw [show a k * b k - a' k * b' k = a k * (b k - b' k) + (a k - a' k) * b' k by ring]
  --> ⊢ |a k * (b k - b' k) + (a k - a' k) * b' k| ≤ |a k| * e k + η * |b' k|
  refine (abs_add_le ..).trans ?_
  --> ⊢ |a k * (b k - b' k)| + |(a k - a' k) * b' k| ≤ |a k| * e k + η * |b' k|
  rw [abs_mul, abs_mul]; gcongr; /-> ⊢ |b k - b' k| ≤ e k -/ exacts [hb k hk, ha k hk]
end LB
end
end

-- Module Tl
def Tl.Facts : Prop :=
  (∀ «y» : ℕ, «y» < (4 : ℕ) → (∀ «s» : ℕ, «s» < (2 : ℕ) → (((Numerics.«tM0» «y» «s») ≤ (Numerics.«tN0» «y» «s»)) ∧ (((Numerics.«tN0» «y» «s») ≤ (Numerics.«tN0» «y» (0 : ℕ))) ∧ ((((2 : ℕ) * (Numerics.«tN0» «y» «s»)) ≤ (Numerics.«nS» «s»)) ∧ (((Numerics.«mS» «s») ≤ … (the rest restates the numerics in Lean)
section
noncomputable section
set_option maxHeartbeats 200000
namespace LB
open Finset QM Real Numerics
structure Ctx (g B : ℕ) : Prop where
  H : Ky.Facts
  T : Tl.Facts
  hg : g < 2
  hB : B < nB
variable {g B C : ℕ}
def tau (g B s a : ℕ) : ℕ → ℝ := sv 4194304 fun l => tT g (tAd g 0 B s a + l)
theorem tau_n (s a b) : tau g B s a b = (tTn g B s a b : ℝ) - 2097152 := by simp only [tau, sv, tTn]; /-> ⊢ ↑(un (tT g (tAd g 0 B s a + b / 2)) b % 4194304) - ↑4194304 / 2 = ↑(un (tT g (tAd g 0 B s a + b / 2)) b % 4194304) - 2097152 -/ norm_num
theorem sv31 (P k) : sv 2147483648 P k = ((un (P (k / 2)) k % 2147483648 : ℕ) : ℝ) - 1073741824 := by rw [sv]; /-> ⊢ ↑(un (P (k / 2)) k % 2147483648) - ↑2147483648 / 2 = ↑(un (P (k / 2)) k % 2147483648) - 1073741824 -/ norm_num
theorem bad0 {n} {P : ℕ → ℕ} (h : (𝚺 k ≺ n, bad (P k) k) = 0) {k} (hk : k < n) : nd (un (P k) k % 2147483648) 1073741824 < 1073741823 := by
  simpa [bad] using sum_eq_zero_iff.1 h k (mem_range.2 hk)
theorem tnL_le (o) : tnL o ≤ 10 := by unfold tnL; /-> ⊢ (if o = 1 then 1 else 10) ≤ 10 -/ split_ifs <;> simp
namespace Ctx
variable (X : Ctx g B)
include X
theorem ty : tTy g B < 4 := (X.T.2.1 g X.hg B X.hB).1
theorem N0 {s} (hs : s < 2) : tN g B s ≤ tN g B 0 := (X.T.1 _ X.ty s hs).2.1
theorem Nn {s} (hs : s < 2) : 2 * tN g B s ≤ nS s := (X.T.1 _ X.ty s hs).2.2.1
theorem len (s a) : tLen g B s a ≤ tN g B ((s + B) % 2) := by
  unfold tLen; split_ifs; /-> h✝ : a < 2 * tM0 (tTy g B) s  ⊢ tN g B ((s + B) % 2) ≤ tN g B ((s + B) % 2) -/ exacts [le_rfl, (X.T.1 _ X.ty _ (m2 _)).1]
theorem memo (F : ℕ → ℕ → ℕ → ℕ → ℕ) {c s i k} (hc : c < 2) (hs : s < 2) (hi : i < tR g c B s) (hk : k < tN g B 0) :
    (let B' := tOwn g c ((tAd g c B s i + k) / 1024); let y := tAd g c B s i + k - 1024 * tOff g c B'; let r := y / tN g B' 0
      if r < tR g c B' 0 + tR g c B' 1 then F B' (r / tR g c B' 0) (r % tR g c B' 0) (y % tN g B' 0) else 0) = F B s i k := by
  have r0 : i < tR g c B 0 := hi.trans_le (by
    --> ⊢ tR g c B s ≤ tR g c B 0
    unfold tR; split_ifs; /-> h✝ : c = 0  ⊢ 2 * tN g B s ≤ 2 * tN g B 0 -/ exacts [by have := X.N0 hs; omega, (X.T.1 _ X.ty s hs).2.2.2.1, (X.H.1 s hs).2])
  have r : i + tR g c B 0 * s < tR g c B 0 + tR g c B 1 := by interval_cases s <;> omega
  have o : tOwn g c ((tAd g c B s i + k) / 1024) = B := by
    rw [tAd, add_assoc, Nat.mul_add_div (by simp)]
    --> ⊢ tOwn g c (tOff g c B + (tN g B 0 * (i + tR g c B 0 * s) + k) / 1024) = B
    exact (X.T.2.1 g X.hg B X.hB).2.2 c hc _ (Nat.lt_succ_of_le (Nat.div_le_div_right (by nlinarith)))
  have y : tAd g c B s i + k - 1024 * tOff g c B = k + tN g B 0 * (i + tR g c B 0 * s) := by unfold tAd; /-> ⊢ 1024 * tOff g c B + tN g B 0 * (i + tR g c B 0 * s) + k - 1024 * tOff g c B = k + tN g B 0 * (i + tR g c B 0 * s) -/ omega
  have d1 := (Nat.div_mod_unique (Nat.zero_lt_of_lt hk)).2 ⟨Eq.refl (k + tN g B 0 * (i + tR g c B 0 * s)), hk⟩
  --> d1 : (k + tN g B 0 * (i + tR g c B 0 * s)) / tN g B 0 = i + tR g c B 0 * s ∧ (k + tN g B 0 * (i + tR g c B 0 * s)) % tN g B 0 = k
  have d2 := (Nat.div_mod_unique (Nat.zero_lt_of_lt r0)).2 ⟨Eq.refl (i + tR g c B 0 * s), r0⟩
  --> d2 : (i + tR g c B 0 * s) / tR g c B 0 = s ∧ (i + tR g c B 0 * s) % tR g c B 0 = i
  simp only [o, y, d1, d2, r, if_true]
theorem memo' (F : ℕ → ℕ → ℕ → ℕ → ℕ) (P : ℕ → ℕ) {c s i k t} (hc : c < 2) (hs : s < 2) (hi : i < tR g c B s) (ht : t < 2) (hk : k < 2 * tN g B t)
    (hP : ∀ x, P x = (let B' := tOwn g c (x / 1024); let y := x - 1024 * tOff g c B'; let r := y / tN g B' 0
      if r < tR g c B' 0 + tR g c B' 1 then pk (F B' (r / tR g c B' 0) (r % tR g c B' 0) (2 * (y % tN g B' 0))) (F B' (r / tR g c B' 0) (r % tR g c B' 0) (2 * (y % tN g B' 0) + 1)) else 0)) :
    un (P (tAd g c B s i + k / 2)) k % 2147483648 = min (F B s i k) 2147483647 := by
  rw [(hP _).trans (X.memo (fun B s i k => pk (F B s i (2 * k)) (F B s i (2 * k + 1))) hc hs hi (by have := X.N0 ht; omega)), un_pk]
theorem tau_zero {s a b} (hs : s < 2) (ha : a < 2 * tN g B s) (hb : b < 2 * tN g B ((s + B) % 2)) (h : 2 * tLen g B s a ≤ b) : tau g B s a b = 0 := by
  have := X.memo' (tTf g) (tT g) two_pos hs ha (m2 _) hb fun _ => by simp only [tT, tTp]
  --> this : un (tT g (tAd g 0 B s a + b / 2)) b % 2147483648 = min (tTf g B s a b) 2147483647
  simp only [tTf, not_lt.2 h, if_false] at this
  --> this : un (tT g (tAd g 0 B s a + b / 2)) b % 2147483648 = min 2097152 2147483647
  rw [tau_n, show tTn g B s a b = 2097152 by unfold tTn; omega]; /-> ⊢ ↑2097152 - 2097152 = 0 -/ norm_num
theorem tau_symm {s a b} (hs : s < 2) (ha : a < 2 * tN g B s) (hb : b < 2 * tN g B ((s + B) % 2)) : tau g B ((s + B) % 2) b a = sgn (B / 2) * tau g B s a b := by
  have := X.T.2.2.1 g X.hg B X.hB s hs a ha b hb
  --> this : if B / 2 % 2 = 0 then tTn g B ((s + B) % 2) b a = tTn g B s a b else tTn g B ((s + B) % 2) b a + tTn g B s a b = 4194304
  rw [tau_n, tau_n, sgn]; split_ifs at this ⊢
  --> h✝ : B / 2 % 2 = 0;  this : tTn g B ((s + B) % 2) b a = tTn g B s a b
  --> ⊢ ↑(tTn g B ((s + B) % 2) b a) - 2097152 = 1 * (↑(tTn g B s a b) - 2097152)
  · rw [this, one_mul]
  --> h✝ : ¬B / 2 % 2 = 0;  this : tTn g B ((s + B) % 2) b a + tTn g B s a b = 4194304
  --> ⊢ ↑(tTn g B ((s + B) % 2) b a) - 2097152 = -1 * (↑(tTn g B s a b) - 2097152)
  · have := congrArg (Nat.cast (R := ℝ)) this; push_cast at this; /-> this : ↑(tTn g B ((s + B) % 2) b a) + ↑(tTn g B s a b) = 4194304 -/ linarith
theorem mq {o L s a b} (ho : o < 3) (hL : L < tnL o) (hs : s < 2) (ha : a < 2 * tN g B s) (hb : b < 2 * tN g B ((s + xp L) % 2)) :
    |tMr g o L s a b - sv 2147483648 (fun l => tMf (tMa g o L s a + l)) b| ≤ 0.501 := by
  rw [sv31]; /-> ⊢ |tMr g o L s a b - (↑(un (tMf (tMa g o L s a + b / 2)) b % 2147483648) - 1073741824)| ≤ 0.501 -/ exact X.T.2.2.2.1 g X.hg o ho L hL s hs a (ha.trans_le (X.Nn hs)) b (hb.trans_le (X.Nn (m2 _)))
omit X in
theorem l1 {s a} (ha : a < 2 * tN g B s) : tL1 g B s a = 𝚺 b ≺ (2 * tN g B ((s + B) % 2)), |tau g B s a b| := by
  simp only [tL1, ha, if_true, Nat.cast_sum, cast_nd, tau_n, Nat.cast_ofNat]
theorem errZ {L t b s k} (hL : L < 10) (ht : t < 2) (hb : b < 2 * tN g B t) (e : (t + xp L + B) % 2 = s) (hk : k < 2 * tN g B s) :
    |(𝚺 l ≺ (2 * tN g B ((s + B) % 2)), tMr g 2 L t b l * tau g B s k l) - tDv g B / 2 * sv 2147483648 (fun l => tZ g L (tAd g 0 B t b + l)) k| ≤ tEz g B s k := by
  have e' : (t + xp L) % 2 = (s + B) % 2 := by omega
  have m := X.memo' (tZf g L) (tZ g L) two_pos ht hb (e ▸ m2 _) hk fun _ => by simp only [tZ, tZp]
  --> m : un (tZ g L (tAd g 0 B t b + k / 2)) k % 2147483648 = min (tZf g L B t b k) 2147483647
  simp only [tZf, e, hk, if_true] at m
  --> m : … = min ((∑ x ∈ range (tLen g B s k), macA (tT g (tAd g 0 B s k + x)) (tMf (tMa g 2 L t b + x)) + tDv g B * 1073741824 + tDv g B / 2 - tLen g B s k * 9007199254740992) / tDv g B) 2147483647
  have r := requant m (bad0 (P := fun k => tZ g L (tAd g 0 B t b + k / 2)) ((X.T.2.2.2.2.1 g X.hg B X.hB t ht b hb).1 L hL) (by rwa [e]))
  have d := dot_err (2 * tN g B ((s + B) % 2)) (b := tau g B s k) (b' := tau g B s k) (e := fun _ => 0) (fun l hl => X.mq (o := 2) (by simp) hL ht hb (by rwa [e'])) (by simp)
  --> d : |∑ k_1 ∈ range (2 * tN g B ((s + B) % 2)), tMr g 2 L t b k_1 * tau g B s k k_1 - ∑ k_1 ∈ range (2 * tN g B ((s + B) % 2)), sv 2147483648 (fun l => tMf (tMa g 2 L t b + l)) k_1 * tau g B s k k_1| ≤ ∑ k ∈ range (2 * tN g B ((s + B) % 2)), |tMr g 2 L t b k| * 0 + 0.501 * ∑ k_1 ∈ range (2 * tN g B ((s + B) % 2)), |tau g B s k k_1|
  simp only [mul_zero, sum_const_zero, ← l1 hk, mul_comm (sv 2147483648 _ _)] at d
  --> d : |… - ∑ x ∈ range (2 * tN g B ((s + B) % 2)), tau g B s k x * sv 2147483648 (fun l => tMf (tMa g 2 L t b + l)) x| ≤ 0 + 0.501 * tL1 g B s k
  simp only [Nat.cast_add, Nat.cast_mul, Nat.cast_ofNat] at r
  rw [macA_sum, ← tau, ← sum_ext (Nat.mul_le_mul_left 2 (X.len s k)) fun l h1 h2 => by rw [X.tau_zero (e ▸ m2 _) hk h2 h1, zero_mul]] at r
  have h1 : 2 * ((tDv g B / 2 : ℕ) : ℝ) ≤ tDv g B := by norm_cast; /-> ⊢ 2 * (tDv g B / 2) ≤ tDv g B -/ omega
  have h2 : (tDv g B : ℝ) ≤ 2 * ((tDv g B / 2 : ℕ) : ℝ) + 1 := by norm_cast; /-> ⊢ tDv g B ≤ 2 * (tDv g B / 2) + 1 -/ omega
  rw [sv31, tEz]; rw [abs_le] at d ⊢; constructor <;> linarith only [r.1, r.2, d.1, d.2, h1, h2]
end Ctx
def Yt (g o B s a b : ℕ) : ℝ := 𝚺 L ≺ (tnL o), 𝚺 k ≺ (2 * tN g B ((s + xp L) % 2)), tMr g o L s a k *
  𝚺 l ≺ (2 * tN g B (((s + xp L) % 2 + B) % 2)), tMr g 2 L ((s + B) % 2) b l * tau g B ((s + xp L) % 2) k l
def TT (g B : ℕ) (F : ℕ → ℕ → ℕ → ℕ → ℝ) : ℝ := 𝚺 s ≺ 2, 𝚺 a ≺ (2 * tN g B s), 𝚺 b ≺ (2 * tN g B ((s + B) % 2)), tau g B s a b * F s a ((s + B) % 2) b
theorem sum_flip (B) (N : ℕ → ℕ) (F : ℕ → ℕ → ℕ → ℕ → ℝ) : (𝚺 s ≺ 2, 𝚺 a ≺ (N s), 𝚺 b ≺ (N ((s + B) % 2)), F s a ((s + B) % 2) b) =
    𝚺 s ≺ 2, 𝚺 a ≺ (N s), 𝚺 b ≺ (N ((s + B) % 2)), F ((s + B) % 2) b s a := by
  rcases Nat.mod_two_eq_zero_or_one B with h | h
  --> h : B % 2 = 0
  · simp only [sum2, zero_add, h, show (1 + B) % 2 = 1 by omega]; /-> ⊢ ∑ x ∈ range (N 0), ∑ x_1 ∈ range (N 0), F 0 x 0 x_1 + ∑ x ∈ range (N 1), ∑ x_1 ∈ range (N 1), F 1 x 1 x_1 = ∑ x ∈ range (N 0), ∑ x_1 ∈ range (N 0), F 0 x_1 0 x + ∑ x ∈ range (N 1), ∑ x_1 ∈ range (N 1), F 1 x_1 1 x -/ exact congrArg₂ _ sum_comm sum_comm
  --> h : B % 2 = 1
  · simp only [sum2, zero_add, h, show (1 + B) % 2 = 0 by omega]; /-> ⊢ ∑ x ∈ range (N 0), ∑ x_1 ∈ range (N 1), F 0 x 1 x_1 + ∑ x ∈ range (N 1), ∑ x_1 ∈ range (N 0), F 1 x 0 x_1 = ∑ x ∈ range (N 0), ∑ x_1 ∈ range (N 1), F 1 x_1 0 x + ∑ x ∈ range (N 1), ∑ x_1 ∈ range (N 0), F 0 x_1 1 x -/ exact (add_comm ..).trans (congrArg₂ _ sum_comm sum_comm)
theorem TT_congr {F G : ℕ → ℕ → ℕ → ℕ → ℝ} (h : ∀ s < 2, ∀ a < 2 * tN g B s, ∀ b < 2 * tN g B ((s + B) % 2), F s a ((s + B) % 2) b = G s a ((s + B) % 2) b) : TT g B F = TT g B G :=
  sum_cg fun s hs => sum_cg fun a ha => sum_cg fun b hb => congrArg _ (h s hs a ha b hb)
theorem TT_mul (c : ℝ) (F : ℕ → ℕ → ℕ → ℕ → ℝ) : TT g B (fun s a t b => c * F s a t b) = c * TT g B F := by unfold TT; /-> ⊢ ∑ s ∈ range 2, ∑ a ∈ range (2 * tN g B s), ∑ b ∈ range (2 * tN g B ((s + B) % 2)), tau g B s a b * (fun s a t b => c * F s a t b) s a ((s + B) % 2) b = c * ∑ s ∈ range 2, ∑ a ∈ range (2 * tN g B s), ∑ b ∈ range (2 * tN g B ((s + B) % 2)), tau g B s a b * F s a ((s + B) % 2) b -/ sring 0 0 0
theorem TT_sum (S : Finset ℕ) (F : ℕ → ℕ → ℕ → ℕ → ℕ → ℝ) : TT g B (fun s a t b => ∑ i ∈ S, F i s a t b) = ∑ i ∈ S, TT g B (F i) := by unfold TT; /-> ⊢ ∑ s ∈ range 2, ∑ a ∈ range (2 * tN g B s), ∑ b ∈ range (2 * tN g B ((s + B) % 2)), tau g B s a b * (fun s a t b => ∑ i ∈ S, F i s a t b) s a ((s + B) % 2) b = ∑ i ∈ S, ∑ s ∈ range 2, ∑ a ∈ range (2 * tN g B s), ∑ b ∈ range (2 * tN g B ((s + B) % 2)), tau g B s a b * F i s a ((s + B) % 2) b -/ sring 3 0 0 0
def II (g B C L M : ℕ) : ℝ := TT g B fun s a t b => TT g C fun s' k t' l => FP (poly g L) (phi g s a) (phi g s' k) * FP (poly g M) (phi g t b) (phi g t' l)
def GT (g o B C : ℕ) : ℝ := if o = 0 then 𝚺 L ≺ 10, xw L * (II g B C (xl L) L + II g B C L (xl L)) else II g B C 0 0
theorem xl_ok {L} (h : L < 10) : xl L < 14 ∧ xp (xl L) = xp L := by interval_cases L <;> simp [xl, xp]
namespace Ctx
variable (X : Ctx g B)
include X
theorem flip (F : ℕ → ℕ → ℕ → ℕ → ℝ) : TT g B F = sgn (B / 2) * TT g B fun s a t b => F t b s a := by
  rw [← TT_mul, TT, sum_flip B (fun s => 2 * tN g B s) fun s a t b => tau g B s a b * F s a t b]
  --> ⊢ ∑ s ∈ range 2, ∑ a ∈ range (2 * tN g B s), ∑ b ∈ range (2 * tN g B ((s + B) % 2)), tau g B ((s + B) % 2) b a * F ((s + B) % 2) b s a = TT g B fun s a t b => sgn (B / 2) * F t b s a
  exact sum_cg fun s hs => sum_cg fun a ha => sum_cg fun b hb => by rw [X.tau_symm hs ha hb]; /-> s : ℕ;  hs : s < 2;  a : ℕ;  ha : a < 2 * tN g B s;  b : ℕ;  hb : b < 2 * tN g B ((s + B) % 2)  ⊢ sgn (B / 2) * tau g B s a b * F ((s + B) % 2) b s a = tau g B s a b * (fun s a t b => sgn (B / 2) * F t b s a) s a ((s + B) % 2) b -/ ring
theorem errY {o s a b} (ho : o < 2) (hs : s < 2) (ha : a < 2 * tN g B s) (hb : b < 2 * tLen g B s a) :
    |Yt g o B s a b - 2048 * tDv g B * tDy g o B * sv 2147483648 (fun l => tY g o (tAd g 0 B s a + l)) b| ≤ tEa g o B s a + tEb g o B ((s + B) % 2) b := by
  have hb' : b < 2 * tN g B ((s + B) % 2) := by have := X.len s a; /-> this : tLen g B s a ≤ tN g B ((s + B) % 2) -/ omega
  have m := X.memo' (tYf g o) (tY g o) two_pos hs ha (m2 _) hb' fun _ => by simp only [tY, tYp]
  --> m : un (tY g o (tAd g 0 B s a + b / 2)) b % 2147483648 = min (tYf g o B s a b) 2147483647
  simp only [tYf, hb, if_true] at m
  --> m : … = min ((∑ L ∈ range (tnL o), tYL g o L B s a (tAd g 0 B ((s + B) % 2) b) + tDy g o B * 1073741824 - tHH g o B s * 562949953421312) / tDy g o B) 2147483647
  have r := requant m (bad0 (P := fun k => tY g o (tAd g 0 B s a + k / 2)) ((X.T.2.2.2.2.1 g X.hg B X.hB s hs a ha).2 o ho) hb)
  --> r : ↑(tDy g o B) * ↑(un (tY g o (tAd g 0 B s a + b / 2)) b % 2147483648) + ↑(tHH g o B s * 562949953421312) ≤ ↑(∑ L ∈ range (tnL o), tYL g o L B s a (tAd g 0 B ((s + B) % 2) b) + tDy g o B * 1073741824) ∧ ↑(∑ L ∈ range (tnL o), tYL g o L B s a (tAd g 0 B ((s + B) % 2) b) + tDy g o B * 1073741824) + 1 ≤ ↑(tDy g o B) * ↑(un (tY g o (tAd g 0 B s a + b / 2)) b % 2147483648) + ↑(tDy g o B) + ↑(tHH g o B s * 562949953421312)
  have e (L) : ((s + B) % 2 + xp L + B) % 2 = (s + xp L) % 2 := by omega
  have d := (abs_sum_le_sum_abs _ _).trans (sum_le (n := tnL o) fun L hL => dot_err (2 * tN g B ((s + xp L) % 2)) (fun k hk => X.mq (by omega) hL hs ha hk)
    fun k hk => X.errZ (hL.trans_le (tnL_le o)) (m2 _) hb' (e L) hk)
  have dv : (0 : ℝ) ≤ tDv g B / 2 := by positivity
  have e1 : tEb g o B ((s + B) % 2) b = 𝚺 L ≺ (tnL o), 0.501 * 𝚺 k ≺ (2 * tN g B ((s + xp L) % 2)), |tDv g B / 2 * sv 2147483648 (fun l => tZ g L (tAd g 0 B ((s + B) % 2) b + l)) k| := by
    simp only [tEb, e, abs_mul, abs_of_nonneg dv, Nat.cast_sum, cast_nd, sv31, Nat.cast_ofNat, mul_sum]
  have e2 : (𝚺 p ≺ 2, 𝚺 k ≺ (2 * tN g B ((s + p) % 2)), tAb g o p s a k * tEz g B ((s + p) % 2) k) = 𝚺 L ≺ (tnL o), 𝚺 k ≺ (2 * tN g B ((s + xp L) % 2)), |tMr g o L s a k| * tEz g B ((s + xp L) % 2) k := by
    simp only [tAb, sum_mul]; sums 2; /-> x✝ : x✝¹ ∈ range (tnL o)  ⊢ ∑ x ∈ range 2, ∑ x_1 ∈ range (2 * tN g B ((s + x) % 2)), (if xp x✝¹ = x then |tMr g o x✝¹ s a x_1| else 0) * tEz g B ((s + x) % 2) x_1 = ∑ k ∈ range (2 * tN g B ((s + xp x✝¹) % 2)), |tMr g o x✝¹ s a k| * tEz g B ((s + xp x✝¹) % 2) k -/ simp only [ite_mul, zero_mul, sum_ite_irrel, sum_const_zero, sum_ite_eq, mem_range, xp_lt, if_true]
  rw [sum_add_distrib, sum_sub_distrib, ← e1, ← e2] at d
  simp only [mul_left_comm (sv _ _ _) (_ / (2 : ℝ)), ← mul_sum _ _ (_ / (2 : ℝ))] at d
  have f (L) := floor_sum (tN g B ((s + xp L) % 2)) fun l => macB (tMf (tMa g o L s a + l)) (tZ g L (tAd g 0 B ((s + B) % 2) b + l))
  have f1 := sum_le (n := tnL o) fun L _ => (f L).1
  --> f1 : ∑ i ∈ range (tnL o), 8192 * ↑(∑ k ∈ range (tN g B ((s + xp i) % 2)), macB (tMf (tMa g o i s a + k)) (tZ g i (tAd g 0 B ((s + B) % 2) b + k)) / 8192) ≤ ∑ i ∈ range (tnL o), ↑(∑ k ∈ range (tN g B ((s + xp i) % 2)), macB (tMf (tMa g o i s a + k)) (tZ g i (tAd g 0 B ((s + B) % 2) b + k)))
  have f2 := sum_le (n := tnL o) fun L _ => (f L).2
  --> f2 : ∑ i ∈ range (tnL o), ↑(∑ k ∈ range (tN g B ((s + xp i) % 2)), macB (tMf (tMa g o i s a + k)) (tZ g i (tAd g 0 B ((s + B) % 2) b + k))) ≤ ∑ i ∈ range (tnL o), (8192 * ↑(∑ k ∈ range (tN g B ((s + xp i) % 2)), macB (tMf (tMa g o i s a + k)) (tZ g i (tAd g 0 B ((s + B) % 2) b + k)) / 8192) + 8192 * ↑(tN g B ((s + xp i) % 2)))
  simp only [macB_sum, sum_add_distrib, ← mul_sum, ← sum_mul] at f1 f2
  --> f1 : 8192 * ∑ i ∈ range (tnL o), … ≤ 2 * ∑ i ∈ range (tnL o), ∑ k ∈ range (2 * tN g B ((s + xp i) % 2)), sv 2147483648 (fun k => tMf (tMa g o i s a + k)) k * sv 2147483648 (fun k => tZ g i (tAd g 0 B ((s + B) % 2) b + k)) k + (∑ i ∈ range (tnL o), ↑(tN g B ((s + xp i) % 2))) * 4611686018427387904
  --> f2 : 2 * ∑ i ∈ range (tnL o), ∑ k ∈ range (2 * tN g B ((s + xp i) % 2)), sv 2147483648 (fun k => tMf (tMa g o i s a + k)) k * sv 2147483648 (fun k => tZ g i (tAd g 0 B ((s + B) % 2) b + k)) k + (∑ i ∈ range (tnL o), ↑(tN g B ((s + xp i) % 2))) * 4611686018427387904 ≤ 8192 * ∑ i ∈ range (tnL o), … + 8192 * ∑ i ∈ range (tnL o), ↑(tN g B ((s + xp i) % 2))
  simp only [Nat.cast_add, Nat.cast_mul, Nat.cast_ofNat, tHH, Nat.cast_sum (range (tnL o)), tYL] at r
  rw [tEa, sv31, tHH, Nat.cast_sum, Yt]; rw [abs_le] at d ⊢
  constructor <;> linarith only [d.1, d.2, mul_le_mul_of_nonneg_left r.1 dv, mul_le_mul_of_nonneg_left r.2 dv, mul_le_mul_of_nonneg_left f1 dv, mul_le_mul_of_nonneg_left f2 dv, dv,
    mul_nonneg dv (Nat.cast_nonneg (tDy g o B)), mul_nonneg dv (sum_nonneg (s := range (tnL o)) fun L _ => Nat.cast_nonneg (α := ℝ) (tN g B ((s + xp L) % 2)))]
theorem nest (Y : Ctx g C) (h : C ≤ B) (e : C % 4 = B % 4) {s} (hs : s < 2) : tN g B s ≤ tN g C s ∧ tM0 (tTy g B) s ≤ tM0 (tTy g C) s :=
  (X.T.1 _ Y.ty s hs).2.2.2.2.2.2 _ (Nat.lt_succ_of_le (((X.T.2.1 g X.hg B X.hB).2.1 C (by omega)).resolve_left (not_not.2 e)))
theorem errG (Y : Ctx g C) (h : C ≤ B) (e : C % 4 = B % 4) {o} (ho : o < 2) :
    |TT g B (fun s a _ b => Yt g o C s a b) - 1024 * tDv g C * tDy g o C * 𝚺 s ≺ 2, 𝚺 a ≺ (2 * tN g B s), tGr g o B C s a| ≤ 𝚺 s ≺ 2, 𝚺 a ≺ (2 * tN g B s), tL1 g B s a * tEr g o C s a := by
  have w (s) : (s + C) % 2 = (s + B) % 2 := by omega
  have R : (𝚺 s ≺ 2, 𝚺 a ≺ (2 * tN g B s), tL1 g B s a * tEr g o C s a) = 𝚺 s ≺ 2, 𝚺 a ≺ (2 * tN g B s), 𝚺 b ≺ (2 * tN g B ((s + B) % 2)), |tau g B s a b| * (tEa g o C s a + tEb g o C ((s + B) % 2) b) := by
    simp only [mul_add, sum_add_distrib]
    --> ⊢ … = ∑ x ∈ range 2, ∑ x_1 ∈ range (2 * tN g B x), ∑ x_2 ∈ range (2 * tN g B ((x + B) % 2)), |tau g B x x_1 x_2| * tEa g o C x x_1 + ∑ x ∈ range 2, ∑ x_1 ∈ range (2 * tN g B x), ∑ x_2 ∈ range (2 * tN g B ((x + B) % 2)), |tau g B x x_1 x_2| * tEb g o C ((x + B) % 2) x_2
    rw [sum_flip B (fun s => 2 * tN g B s) fun s a t b => |tau g B s a b| * tEb g o C t b]
    --> ⊢ … = … + ∑ s ∈ range 2, ∑ a ∈ range (2 * tN g B s), ∑ b ∈ range (2 * tN g B ((s + B) % 2)), |tau g B ((s + B) % 2) b a| * tEb g o C s a
    simp only [← sum_add_distrib]
    --> ⊢ … = ∑ x ∈ range 2, ∑ x_1 ∈ range (2 * tN g B x), ∑ x_2 ∈ range (2 * tN g B ((x + B) % 2)), (… + |tau g B ((x + B) % 2) x_2 x_1| * tEb g o C x x_1)
    refine sum_cg fun s hs => sum_cg fun a ha => ?_
    --> s : ℕ;  hs : s < 2;  a : ℕ;  ha : a < 2 * tN g B s
    --> ⊢ tL1 g B s a * tEr g o C s a = ∑ x ∈ range (2 * tN g B ((s + B) % 2)), (|tau g B s a x| * tEa g o C s a + |tau g B ((s + B) % 2) x a| * tEb g o C s a)
    rw [l1 ha, tEr, if_pos (by have := X.nest Y h e hs; omega), sum_mul]
    --> ⊢ ∑ i ∈ range (2 * tN g B ((s + B) % 2)), |tau g B s a i| * (tEa g o C s a + tEb g o C s a) = …
    refine sum_cg fun b hb => ?_
    --> b : ℕ;  hb : b < 2 * tN g B ((s + B) % 2)
    --> ⊢ |tau g B s a b| * (tEa g o C s a + tEb g o C s a) = |tau g B s a b| * tEa g o C s a + |tau g B ((s + B) % 2) b a| * tEb g o C s a
    rw [X.tau_symm hs ha hb, sgn]; /-> ⊢ … = |tau g B s a b| * tEa g o C s a + |(if B / 2 % 2 = 0 then 1 else -1) * tau g B s a b| * tEb g o C s a -/ split_ifs <;> simp [mul_add]
  rw [R, TT, mul_sum, ← sum_sub_distrib]
  --> ⊢ |∑ x ∈ range 2, (∑ a ∈ range (2 * tN g B x), ∑ b ∈ range (2 * tN g B ((x + B) % 2)), tau g B x a b * Yt g o C x a b - 1024 * ↑(tDv g C) * ↑(tDy g o C) * ∑ a ∈ range (2 * tN g B x), tGr g o B C x a)| ≤ ∑ s ∈ range 2, ∑ a ∈ range (2 * tN g B s), ∑ b ∈ range (2 * tN g B ((s + B) % 2)), |tau g B s a b| * (tEa g o C s a + tEb g o C ((s + B) % 2) b)
  refine (abs_sum_le_sum_abs ..).trans (sum_le fun s hs => ?_)
  --> s : ℕ;  hs : s < 2
  --> ⊢ |∑ a ∈ range (2 * tN g B s), ∑ b ∈ range (2 * tN g B ((s + B) % 2)), tau g B s a b * Yt g o C s a b - 1024 * ↑(tDv g C) * ↑(tDy g o C) * ∑ a ∈ range (2 * tN g B s), tGr g o B C s a| ≤ …
  rw [mul_sum, ← sum_sub_distrib]
  --> ⊢ |∑ x ∈ range (2 * tN g B s), (∑ b ∈ range (2 * tN g B ((s + B) % 2)), tau g B s x b * Yt g o C s x b - 1024 * ↑(tDv g C) * ↑(tDy g o C) * tGr g o B C s x)| ≤ …
  refine (abs_sum_le_sum_abs ..).trans (sum_le fun a ha => ?_)
  --> a : ℕ;  ha : a < 2 * tN g B s
  --> ⊢ |∑ b ∈ range (2 * tN g B ((s + B) % 2)), tau g B s a b * Yt g o C s a b - 1024 * ↑(tDv g C) * ↑(tDy g o C) * tGr g o B C s a| ≤ …
  have l := Nat.mul_le_mul_left 2 (X.len s a)
  --> l : 2 * tLen g B s a ≤ 2 * tN g B ((s + B) % 2)
  rw [sum_ext l fun b h1 h2 => by rw [X.tau_zero hs ha h2 h1, zero_mul], sum_ext l fun b h1 h2 => by rw [X.tau_zero hs ha h2 h1, abs_zero, zero_mul]]
  --> ⊢ |∑ i ∈ range (2 * tLen g B s a), tau g B s a i * Yt g o C s a i - …| ≤ ∑ i ∈ range (2 * tLen g B s a), |tau g B s a i| * (tEa g o C s a + tEb g o C ((s + B) % 2) i)
  simp only [tGr]; rw [macA_sum, ← tau, Nat.cast_mul, Nat.cast_ofNat, add_sub_cancel_right, mul_sum, mul_sum, ← sum_sub_distrib]
  --> ⊢ |∑ x ∈ range (2 * tLen g B s a), (tau g B s a x * Yt g o C s a x - 1024 * ↑(tDv g C) * ↑(tDy g o C) * (2 * (tau g B s a x * sv 2147483648 (fun l => tY g o (tAd g 0 C s a + l)) x)))| ≤ …
  refine (abs_sum_le_sum_abs ..).trans (sum_le fun b hb => ?_)
  --> b : ℕ;  hb : b < 2 * tLen g B s a
  --> ⊢ |tau g B s a b * Yt g o C s a b - 1024 * ↑(tDv g C) * ↑(tDy g o C) * (2 * (tau g B s a b * sv 2147483648 … b))| ≤ |tau g B s a b| * (tEa g o C s a + tEb g o C ((s + B) % 2) b)
  have n1 := X.nest Y h e hs; have n2 := X.nest Y h e (m2 (s + B)); have n3 : _ ≤ tN g B _ := (X.T.1 _ X.ty _ (m2 (s + B))).1
  --> n1 : tN g B s ≤ tN g C s ∧ tM0 (tTy g B) s ≤ tM0 (tTy g C) s
  --> n2 : tN g B ((s + B) % 2) ≤ tN g C ((s + B) % 2) ∧ tM0 (tTy g B) ((s + B) % 2) ≤ tM0 (tTy g C) ((s + B) % 2)
  --> n3 : tM0 (tTy g B) ((s + B) % 2) ≤ tN g B ((s + B) % 2)
  refine le_of_eq_of_le ?_ (mul_le_mul_of_nonneg_left (w s ▸ Y.errY (a := a) (b := b) ho hs (by omega) (by unfold tLen at hb ⊢; rw [w]; split_ifs at hb ⊢ <;> omega)) (abs_nonneg _))
  --> ⊢ … = |tau g B s a b| * |Yt g o C s a b - 2048 * ↑(tDv g C) * ↑(tDy g o C) * sv 2147483648 (fun l => tY g o (tAd g 0 C s a + l)) b|
  rw [← abs_mul]; congr 1; /-> ⊢ … = tau g B s a b * (Yt g o C s a b - …) -/ ring
theorem II_eq (Y : Ctx g C) {L M} (hL : L < 14) (hM : M < 14) (p : xp L = xp M) : II g B C L M = if B % 2 = C % 2 then TT g B fun s a _ b =>
    𝚺 k ≺ (2 * tN g C ((s + xp M) % 2)), xM g L s a k * 𝚺 l ≺ (2 * tN g C (((s + xp M) % 2 + C) % 2)), xM g M ((s + C) % 2) b l * tau g C ((s + xp M) % 2) k l else 0 := by
  rw [II, TT_congr (G := fun s a t b => 𝚺 k ≺ (2 * tN g C ((s + xp M) % 2)), 𝚺 l ≺ (2 * tN g C (((s + xp M) % 2 + C) % 2)), tau g C ((s + xp M) % 2) k l * (xM g L s a k * if B % 2 = C % 2 then xM g M t b l else 0))]
  --> ⊢ (TT g B fun s a t b => ∑ k ∈ range (2 * tN g C ((s + xp M) % 2)), ∑ l ∈ …, tau g C ((s + xp M) % 2) k l * (xM g L s a k * if B % 2 = C % 2 then xM g M t b l else 0)) = if B % 2 = C % 2 then TT g B fun s a x b => ∑ k ∈ range (2 * tN g C ((s + xp M) % 2)), xM g L s a k * ∑ l ∈ range (2 * tN g C (((s + xp M) % 2 + C) % 2)), … else 0
  · split_ifs with h
    --> h : B % 2 = C % 2
    --> ⊢ (TT g B fun s a t b => ∑ x ∈ range (2 * tN g C ((s + xp M) % 2)), ∑ x_1 ∈ …, tau g C ((s + xp M) % 2) x x_1 * (xM g L s a x * xM g M t b x_1)) = …
    · refine TT_congr fun s _ a _ b _ => ?_
      --> s : ℕ;  x✝² : s < 2;  a : ℕ;  x✝¹ : a < 2 * tN g B s;  b : ℕ;  x✝ : b < 2 * tN g B ((s + B) % 2)
      --> ⊢ ∑ x ∈ range (2 * tN g C ((s + xp M) % 2)), ∑ x_1 ∈ …, tau g C ((s + xp M) % 2) x x_1 * (xM g L s a x * xM g M ((s + B) % 2) b x_1) = …
      rw [show (s + C) % 2 = (s + B) % 2 by omega]; /-> ⊢ … = ∑ k ∈ range (2 * tN g C ((s + xp M) % 2)), xM g L s a k * ∑ l ∈ …, xM g M ((s + B) % 2) b l * tau g C ((s + xp M) % 2) k l -/ sring 0 0
    --> h : ¬B % 2 = C % 2
    --> ⊢ (TT g B fun s a t b => ∑ x ∈ range (2 * tN g C ((s + xp M) % 2)), ∑ x_1 ∈ …, tau g C ((s + xp M) % 2) x x_1 * (xM g L s a x * 0)) = 0
    · simp [TT]
  --> ⊢ ∀ s < 2, ∀ a < 2 * tN g B s, ∀ b < 2 * tN g B ((s + B) % 2), (TT g C fun s' k t' l => FP (poly g L) (phi g s a) (phi g s' k) * FP (poly g M) (phi g ((s + B) % 2) b) (phi g t' l)) = ∑ k ∈ range (2 * tN g C ((s + xp M) % 2)), ∑ l ∈ …, tau g C ((s + xp M) % 2) k l * (xM g L s a k * if B % 2 = C % 2 then xM g M ((s + B) % 2) b l else 0)
  intro s hs a ha b hb
  --> s : ℕ;  hs : s < 2;  a : ℕ;  ha : a < 2 * tN g B s;  b : ℕ;  hb : b < 2 * tN g B ((s + B) % 2)
  rw [TT_congr (G := fun s' k t' l => (if (s + xp M) % 2 = s' then xM g L s a k else 0) * if B % 2 = C % 2 then xM g M ((s + B) % 2) b l else 0)]
  --> ⊢ (TT g C fun s' k t' l => (if (s + xp M) % 2 = s' then xM g L s a k else 0) * …) = ∑ k ∈ range (2 * tN g C ((s + xp M) % 2)), ∑ l ∈ range (2 * tN g C (((s + xp M) % 2 + C) % 2)), tau g C ((s + xp M) % 2) k l * (xM g L s a k * if B % 2 = C % 2 then xM g M ((s + B) % 2) b l else 0)
  · generalize hF : (fun l => if B % 2 = C % 2 then xM g M ((s + B) % 2) b l else 0) = F
    --> F : ℕ → ℝ;  hF : (fun l => if B % 2 = C % 2 then xM g M ((s + B) % 2) b l else 0) = F
    simp only [congrFun hF]
    --> ⊢ (TT g C fun s' k t' l => … * F l) = ∑ x ∈ range (2 * tN g C ((s + xp M) % 2)), ∑ x_1 ∈ …, tau g C ((s + xp M) % 2) x x_1 * (xM g L s a x * F x_1)
    simp only [TT, ite_mul, mul_ite, zero_mul, mul_zero, sum_ite_irrel, sum_const_zero, sum_ite_eq, mem_range, m2, if_true]
  --> ⊢ ∀ s_1 < 2, ∀ a_2 < 2 * tN g C s_1, ∀ b_1 < 2 * tN g C ((s_1 + C) % 2), FP (poly g L) (phi g s a) (phi g s_1 a_2) * FP (poly g M) (phi g ((s + B) % 2) b) (phi g ((s_1 + C) % 2) b_1) = (if (s + xp M) % 2 = s_1 then xM g L s a a_2 else 0) * if B % 2 = C % 2 then xM g M ((s + B) % 2) b b_1 else 0
  intro s' hs' k hk l hl
  --> s' : ℕ;  hs' : s' < 2;  k : ℕ;  hk : k < 2 * tN g C s';  l : ℕ;  hl : l < 2 * tN g C ((s' + C) % 2)
  --> ⊢ FP (poly g L) (phi g s a) (phi g s' k) * FP (poly g M) (phi g ((s + B) % 2) b) (phi g ((s' + C) % 2) l) = (if (s + xp M) % 2 = s' then xM g L s a k else 0) * if B % 2 = C % 2 then xM g M ((s + B) % 2) b l else 0
  rw [FX_phi g hL hs hs' (ha.trans_le (X.Nn hs)) (hk.trans_le (Y.Nn hs')), FX_phi g hM (m2 _) (m2 _) (hb.trans_le (X.Nn (m2 _))) (hl.trans_le (Y.Nn (m2 _))), p]
  --> ⊢ (… * if ((s + B) % 2 + xp M) % 2 = (s' + C) % 2 then xM g M ((s + B) % 2) b l else 0) = (if (s + xp M) % 2 = s' then xM g L s a k else 0) * …
  split_ifs <;> first | rfl | omega | simp
theorem GT_eq (Y : Ctx g C) {o} (ho : o < 2) : GT g o B C = if B % 4 = C % 4 then ((if o = 0 then 2 else 1 : ℕ) : ℝ) / tSc g (10 + o) * TT g B (fun s a _ b => Yt g o C s a b) else 0 := by
  have f (L M) : II g B C L M = sgn (B / 2) * sgn (C / 2) * II g B C M L := by
    rw [II, X.flip, mul_assoc, II, ← TT_mul (sgn (C / 2))]; congr 2; ext s a t b; rw [Y.flip]; /-> s a t b : ℕ  ⊢ (sgn (C / 2) * TT g C fun s_1 a_1 t_1 b_1 => FP (poly g L) (phi g t b) (phi g t_1 b_1) * FP (poly g M) (phi g s a) (phi g s_1 a_1)) = sgn (C / 2) * TT g C fun s' k t' l => FP (poly g M) (phi g s a) (phi g s' k) * FP (poly g L) (phi g t b) (phi g t' l) -/ simp only [mul_comm (FP (poly g L) _ _)]
  have sp (i) : 0 < tSc g i := exp_pos _
  by_cases e : B / 2 % 2 = C / 2 % 2
  swap
  --> e : ¬B / 2 % 2 = C / 2 % 2
  · have : sgn (B / 2) * sgn (C / 2) = -1 := by unfold sgn; /-> ⊢ ((if B / 2 % 2 = 0 then 1 else -1) * if C / 2 % 2 = 0 then 1 else -1) = -1 -/ split_ifs <;> first | omega | simp
    rw [this] at f
    --> f : ∀ (L M : ℕ), II g B C L M = -1 * II g B C M L
    rw [if_neg (by omega), GT]; split_ifs
    --> h✝ : o = 0  ⊢ ∑ L ∈ range 10, xw L * (II g B C (xl L) L + II g B C L (xl L)) = 0
    · exact sum_eq_zero fun L _ => by rw [f L]; /-> L : ℕ;  x✝ : L ∈ range 10  ⊢ xw L * (II g B C (xl L) L + -1 * II g B C (xl L) L) = 0 -/ ring
    --> h✝ : ¬o = 0  ⊢ II g B C 0 0 = 0
    · linarith [f 0 0]
  --> e : B / 2 % 2 = C / 2 % 2
  have : sgn (B / 2) * sgn (C / 2) = 1 := by unfold sgn; /-> ⊢ ((if B / 2 % 2 = 0 then 1 else -1) * if C / 2 % 2 = 0 then 1 else -1) = 1 -/ split_ifs <;> first | omega | simp
  rw [this] at f
  --> f : ∀ (L M : ℕ), II g B C L M = 1 * II g B C M L
  have k {L} (h : L < 10) := X.II_eq Y (xl_ok h).1 (h.trans (by simp : 10 < 14)) (xl_ok h).2
  --> k : ∀ {L : ℕ}, L < 10 → II g B C (xl L) L = if B % 2 = C % 2 then TT g B fun s a x b => ∑ k ∈ range (2 * tN g C ((s + xp L) % 2)), xM g (xl L) s a k * ∑ l ∈ range (2 * tN g C (((s + xp L) % 2 + C) % 2)), xM g L ((s + C) % 2) b l * tau g C ((s + xp L) % 2) k l else 0
  have k0 := X.II_eq Y (L := 0) (M := 0) (by simp) (by simp) rfl
  --> k0 : II g B C 0 0 = if B % 2 = C % 2 then TT g B fun s a x b => ∑ k ∈ range (2 * tN g C ((s + xp 0) % 2)), xM g 0 s a k * ∑ l ∈ range (2 * tN g C (((s + xp 0) % 2 + C) % 2)), xM g 0 ((s + C) % 2) b l * tau g C ((s + xp 0) % 2) k l else 0
  by_cases w : B % 2 = C % 2
  swap
  --> w : ¬B % 2 = C % 2
  · rw [if_neg (by omega), GT]; split_ifs
    --> h✝ : o = 0  ⊢ ∑ L ∈ range 10, xw L * (II g B C (xl L) L + II g B C L (xl L)) = 0
    · exact sum_eq_zero fun L h => by rw [f L, k (mem_range.1 h), if_neg w]; /-> L : ℕ;  h : L ∈ range 10  ⊢ xw L * (0 + 1 * 0) = 0 -/ ring
    --> h✝ : ¬o = 0  ⊢ II g B C 0 0 = 0
    · rw [k0, if_neg w]
  --> w : B % 2 = C % 2
  rw [if_pos (by omega), GT]; unfold Yt; rw [TT_sum, mul_sum]
  --> ⊢ (if o = 0 then ∑ L ∈ range 10, xw L * (II g B C (xl L) L + II g B C L (xl L)) else II g B C 0 0) = ∑ i ∈ range (tnL o), … * TT g B fun s a x b => ∑ k ∈ range (2 * tN g C ((s + xp i) % 2)), tMr g o i s a k * ∑ l ∈ range (2 * tN g C (((s + xp i) % 2 + C) % 2)), tMr g 2 i ((s + C) % 2) b l * tau g C ((s + xp i) % 2) k l
  have := sp 10; have := sp 11; have := sp 0
  --> this✝¹ : 0 < tSc g 10;  this✝ : 0 < tSc g 11;  this : 0 < tSc g 0
  interval_cases o
  --> ho : 0 < 2
  --> ⊢ (if 0 = 0 then … else II g B C 0 0) = ∑ i ∈ range (tnL 0), ↑(if 0 = 0 then 2 else 1) / tSc g (10 + 0) * TT g B fun s a x b => ∑ k ∈ range (2 * tN g C ((s + xp i) % 2)), tMr g 0 i s a k * …
  · rw [if_pos rfl]; refine sum_cg (n := 10) fun L h => ?_
    --> L : ℕ;  h : L < 10
    --> ⊢ … = … * TT g B fun s a x b => ∑ k ∈ range (2 * tN g C ((s + xp L) % 2)), tMr g 0 L s a k * ∑ l ∈ range (2 * tN g C (((s + xp L) % 2 + C) % 2)), tMr g 2 L ((s + C) % 2) b l * tau g C ((s + xp L) % 2) k l
    have := sp L
    --> this : 0 < tSc g L
    rw [f L, one_mul, ← two_mul, k h, if_pos w]; simp only [← TT_mul, mul_sum]
    --> ⊢ (TT g B fun s a t b => ∑ x ∈ range (2 * tN g C ((s + xp L) % 2)), ∑ i ∈ …, xw L * (2 * (xM g (xl L) s a x * (xM g L ((s + C) % 2) b i * tau g C ((s + xp L) % 2) x i)))) = TT g B fun s a t b => ∑ x ∈ range (2 * tN g C ((s + xp L) % 2)), ∑ i ∈ range (2 * tN g C (((s + xp L) % 2 + C) % 2)), ↑(if True then 2 else 1) / tSc g (10 + 0) * (tMr g 0 L s a x * (tMr g 2 L ((s + C) % 2) b i * tau g C ((s + xp L) % 2) x i))
    refine TT_congr fun s _ a _ b _ => ?_
    --> s : ℕ;  x✝² : s < 2;  a : ℕ;  x✝¹ : a < 2 * tN g B s;  b : ℕ;  x✝ : b < 2 * tN g B ((s + B) % 2)
    --> ⊢ ∑ x ∈ range (2 * tN g C ((s + xp L) % 2)), ∑ i ∈ range (2 * tN g C (((s + xp L) % 2 + C) % 2)), xw L * (2 * (xM g (xl L) s a x * (xM g L ((s + C) % 2) b i * tau g C ((s + xp L) % 2) x i))) = ∑ x ∈ range (2 * tN g C ((s + xp L) % 2)), ∑ i ∈ range (2 * tN g C (((s + xp L) % 2 + C) % 2)), ↑(if True then 2 else 1) / tSc g (10 + 0) * (tMr g 0 L s a x * (tMr g 2 L ((s + C) % 2) b i * tau g C ((s + xp L) % 2) x i))
    sums 0 0; simp [tMr, tMs]; /-> x✝² : x✝³ ∈ range (2 * tN g C ((s + xp L) % 2));  x✝ : x✝¹ ∈ range (2 * tN g C (((s + xp L) % 2 + C) % 2))  ⊢ xw L * (2 * (xM g (xl L) s a x✝³ * (xM g L ((s + C) % 2) b x✝¹ * tau g C ((s + xp L) % 2) x✝³ x✝¹))) = 2 / tSc g 10 * (xw L * tSc g 10 / tSc g L * xM g (xl L) s a x✝³ * (tSc g L * xM g L ((s + C) % 2) b x✝¹ * tau g C ((s + xp L) % 2) x✝³ x✝¹)) -/ field_simp
  --> ho : 1 < 2
  --> ⊢ (if 1 = 0 then … else II g B C 0 0) = ∑ i ∈ range (tnL 1), ↑(if 1 = 0 then 2 else 1) / tSc g (10 + 1) * TT g B fun s a x b => ∑ k ∈ range (2 * tN g C ((s + xp i) % 2)), tMr g 1 i s a k * …
  · rw [if_neg one_ne_zero, show tnL 1 = 1 from rfl, sum_range_one, k0, if_pos w]; simp only [← TT_mul, mul_sum]
    --> ⊢ (TT g B fun s a x b => ∑ x ∈ range (2 * tN g C ((s + xp 0) % 2)), ∑ i ∈ range (2 * tN g C (((s + xp 0) % 2 + C) % 2)), xM g 0 s a x * (xM g 0 ((s + C) % 2) b i * tau g C ((s + xp 0) % 2) x i)) = TT g B fun s a t b => ∑ x ∈ range (2 * tN g C ((s + xp 0) % 2)), ∑ i ∈ range (2 * tN g C (((s + xp 0) % 2 + C) % 2)), … * (tMr g 1 0 s a x * (tMr g 2 0 ((s + C) % 2) b i * tau g C ((s + xp 0) % 2) x i))
    refine TT_congr fun s _ a _ b _ => ?_
    --> s : ℕ;  x✝² : s < 2;  a : ℕ;  x✝¹ : a < 2 * tN g B s;  b : ℕ;  x✝ : b < 2 * tN g B ((s + B) % 2)
    --> ⊢ ∑ x ∈ range (2 * tN g C ((s + xp 0) % 2)), ∑ i ∈ range (2 * tN g C (((s + xp 0) % 2 + C) % 2)), xM g 0 s a x * (xM g 0 ((s + C) % 2) b i * tau g C ((s + xp 0) % 2) x i) = ∑ x ∈ range (2 * tN g C ((s + xp 0) % 2)), ∑ i ∈ range (2 * tN g C (((s + xp 0) % 2 + C) % 2)), ↑(if 1 = 0 then 2 else 1) / tSc g (10 + 1) * (tMr g 1 0 s a x * (tMr g 2 0 ((s + C) % 2) b i * tau g C ((s + xp 0) % 2) x i))
    sums 0 0; simp [tMr, tMs]; /-> x✝² : x✝³ ∈ range (2 * tN g C ((s + xp 0) % 2));  x✝ : x✝¹ ∈ range (2 * tN g C (((s + xp 0) % 2 + C) % 2))  ⊢ xM g 0 s a x✝³ * (xM g 0 ((s + C) % 2) b x✝¹ * tau g C ((s + xp 0) % 2) x✝³ x✝¹) = (tSc g 11)⁻¹ * (tSc g 11 / tSc g 0 * xM g 0 s a x✝³ * (tSc g 0 * xM g 0 ((s + C) % 2) b x✝¹ * tau g C ((s + xp 0) % 2) x✝³ x✝¹)) -/ field_simp
end Ctx
def HT (g B C : ℕ) : ℝ := 𝚺 o ≺ 2, tWo g o B C * GT g o B C
theorem HT_symm : HT g B C = HT g C B := by
  have i (L M) : II g B C L M = II g C B L M := by
    simp only [II, TT, mul_sum]; sums 3 3 3 0 0 0
    --> x✝¹⁰ : x✝¹¹ ∈ range 2;  x✝⁸ : x✝⁹ ∈ range (2 * tN g C x✝¹¹)
    --> x✝⁶ : x✝⁷ ∈ range (2 * tN g C ((x✝¹¹ + C) % 2));  x✝⁴ : x✝⁵ ∈ range 2
    --> x✝² : x✝³ ∈ range (2 * tN g B x✝⁵);  x✝ : x✝¹ ∈ range (2 * tN g B ((x✝⁵ + B) % 2))
    --> ⊢ tau g B x✝⁵ x✝³ x✝¹ * (tau g C x✝¹¹ x✝⁹ x✝⁷ * (FP (poly g L) (phi g x✝⁵ x✝³) (phi g x✝¹¹ x✝⁹) * FP (poly g M) (phi g ((x✝⁵ + B) % 2) x✝¹) (phi g ((x✝¹¹ + C) % 2) x✝⁷))) = tau g C x✝¹¹ x✝⁹ x✝⁷ * (tau g B x✝⁵ x✝³ x✝¹ * (FP (poly g L) (phi g x✝¹¹ x✝⁹) (phi g x✝⁵ x✝³) * FP (poly g M) (phi g ((x✝¹¹ + C) % 2) x✝⁷) (phi g ((x✝⁵ + B) % 2) x✝¹)))
    rw [mul_left_comm]; /-> ⊢ tau g C x✝¹¹ x✝⁹ x✝⁷ * (tau g B x✝⁵ x✝³ x✝¹ * …) = … -/ congr 3 <;> exact (isFX ..).symm _ _ (trial_phi ..) (trial_phi ..)
  refine sum_cg fun o _ => congrArg₂ _ ?_ (by simp only [GT, i])
  --> o : ℕ;  x✝ : o < 2  ⊢ tWo g o B C = tWo g o C B
  simp only [tWo, tDs]; /-> ⊢ ∑ k ∈ range 6, (if o = 0 then sc k else sc k * sh k) * tD g B k * tD g C k = ∑ k ∈ range 6, (if o = 0 then sc k else sc k * sh k) * tD g C k * tD g B k -/ sring 0
theorem tH1_symm (e) : tH1 g e B C = tH1 g e C B := by simp only [tH1, max_comm, min_comm, eq_comm]
theorem HT_err (X : Ctx g B) (Y : Ctx g C) : |HT g B C - tH1 g 0 B C| ≤ tH1 g 1 B C := by
  wlog h : C ≤ B
  --> this : ∀ {g B C : ℕ}, Ctx g B → Ctx g C → C ≤ B → |HT g B C - tH1 g 0 B C| ≤ tH1 g 1 B C;  h : ¬C ≤ B
  · rw [HT_symm, tH1_symm 0, tH1_symm 1]; /-> ⊢ |HT g C B - tH1 g 0 C B| ≤ tH1 g 1 C B -/ exact this Y X (by omega)
  --> h : C ≤ B
  unfold tH1 HT; split_ifs with e
  --> e : B % 4 = C % 4
  --> ⊢ |∑ o ∈ range 2, tWo g o B C * GT g o B C - tH0 g 0 (max B C) (min B C / 4)| ≤ tH0 g 1 (max B C) (min B C / 4)
  · simp only [max_eq_left h, min_eq_right h, tH0, Nat.div_le_div_right h, if_true, show 4 * (C / 4) + B % 4 = C by omega, tHf, one_ne_zero, if_false, ← sum_sub_distrib]
    --> ⊢ |∑ x ∈ range 2, (tWo g x B C * GT g x B C - tWo g x B C * tGv g x B C)| ≤ ∑ x ∈ range 2, |tWo g x B C| * tGe g x B C
    refine (abs_sum_le_sum_abs ..).trans (sum_le fun o ho => ?_)
    --> o : ℕ;  ho : o < 2
    --> ⊢ |tWo g o B C * GT g o B C - tWo g o B C * tGv g o B C| ≤ |tWo g o B C| * tGe g o B C
    have p : 0 ≤ ((if o = 0 then 2 else 1 : ℕ) : ℝ) / tSc g (10 + o) := div_nonneg (Nat.cast_nonneg _) (exp_pos _).le
    rw [X.GT_eq Y ho, if_pos e, tGv, tGe, ← mul_sub, ← mul_sub, abs_mul, abs_mul, abs_of_nonneg p]
    --> ⊢ |tWo g o B C| * (↑(if o = 0 then 2 else 1) / tSc g (10 + o) * |(TT g B fun s a x b => Yt g o C s a b) - 1024 * ↑(tDv g C) * ↑(tDy g o C) * ∑ s ∈ range 2, ∑ a ∈ range (2 * tN g B s), tGr g o B C s a|) ≤ |tWo g o B C| * (↑(if o = 0 then 2 else 1) / tSc g (10 + o) * ∑ s ∈ range 2, ∑ a ∈ range (2 * tN g B s), tL1 g B s a * tEr g o C s a)
    exact mul_le_mul_of_nonneg_left (mul_le_mul_of_nonneg_left (X.errG Y h e.symm ho) p) (abs_nonneg _)
  --> e : ¬B % 4 = C % 4  ⊢ |∑ o ∈ range 2, tWo g o B C * GT g o B C - 0| ≤ 0
  · simp [sum2, X.GT_eq Y, e]
theorem HT_le (X : ∀ B < nB, Ctx g B) (z : ℕ → ℝ) : quad nB (HT g) z ≤ quad nB (tH g) z := by
  have wp (B) : 0 < tWt g B := exp_pos _
  have := sum_le fun B hB => sum_le fun C hC => show 2 * (z B * HT g B C * z C) ≤ 2 * (z B * tH1 g 0 B C * z C) + tH1 g 1 B C * tWt g C / tWt g B * z B ^ 2 + tH1 g 1 C B * tWt g B / tWt g C * z C ^ 2 by
    have h := abs_le.1 (HT_err (X B hB) (X C hC))
    --> hB : B < nB;  hC : C < nB
    --> h : -tH1 g 1 B C ≤ HT g B C - tH1 g 0 B C ∧ HT g B C - tH1 g 0 B C ≤ tH1 g 1 B C
    have := wp B; have := wp C
    --> this✝ : 0 < tWt g B;  this : 0 < tWt g C
    rw [tH1_symm 1 (B := C)]; field_simp
    --> ⊢ 2 * z B * HT g B C * z C * tWt g C * tWt g B ≤ z B * tWt g C * (2 * z C * tH1 g 0 B C * tWt g B + z B * tH1 g 1 B C * tWt g C) + z C ^ 2 * tH1 g 1 B C * tWt g B ^ 2
    linarith [mul_le_mul_of_nonneg_left h.1 (sq_nonneg (z B * tWt g C - z C * tWt g B)), mul_le_mul_of_nonneg_left h.2 (sq_nonneg (z B * tWt g C + z C * tWt g B))]
  --> this : ∑ i ∈ range nB, ∑ i_1 ∈ range nB, 2 * (z i * HT g i i_1 * z i_1) ≤ ∑ i ∈ range nB, ∑ i_1 ∈ range nB, (2 * (z i * tH1 g 0 i i_1 * z i_1) + tH1 g 1 i i_1 * tWt g i_1 / tWt g i * z i ^ 2 + tH1 g 1 i_1 i * tWt g i / tWt g i_1 * z i_1 ^ 2)
  simp only [sum_add_distrib, ← mul_sum] at this
  --> this : 2 * ∑ i ∈ range nB, ∑ i_1 ∈ range nB, z i * HT g i i_1 * z i_1 ≤ 2 * ∑ i ∈ range nB, ∑ i_1 ∈ range nB, z i * tH1 g 0 i i_1 * z i_1 + ∑ x ∈ range nB, ∑ x_1 ∈ range nB, tH1 g 1 x x_1 * tWt g x_1 / tWt g x * z x ^ 2 + ∑ x ∈ range nB, ∑ x_1 ∈ range nB, tH1 g 1 x_1 x * tWt g x / tWt g x_1 * z x_1 ^ 2
  rw [sum_comm (f := fun B C => tH1 g 1 C B * tWt g B / tWt g C * z C ^ 2)] at this
  --> this : … ≤ … + ∑ y ∈ range nB, ∑ x ∈ range nB, tH1 g 1 y x * tWt g x / tWt g y * z y ^ 2
  unfold tH; rw [quad_add, quad_diagonal]; simp only [quad, tHd, sum_div, sum_mul]; /-> ⊢ ∑ i ∈ range nB, ∑ j ∈ range nB, z i * HT g i j * z j ≤ ∑ i ∈ range nB, ∑ j ∈ range nB, z i * tH1 g 0 i j * z j + ∑ x ∈ range nB, ∑ i ∈ range nB, tH1 g 1 x i * tWt g i / tWt g x * z x ^ 2 -/ linarith
end LB
end
end

-- Module Alg
section
noncomputable section
set_option maxHeartbeats 200000
namespace LB
open Finset QM
open Numerics (psd)
def dl (p q : ℕ) : ℝ := if p = q then 1 else 0
theorem dl_comm (p q) : dl p q = dl q p := by simp [dl, eq_comm]
theorem sum_dl {n p : ℕ} (h : p ∈ range n) (f : ℕ → ℝ) : (𝚺 q ≺ n, dl p q * f q) = f p := by
  simp [dl, mem_range.1 h]
structure Car (F : Type) [SeminormedAddCommGroup F] [InnerProductSpace ℝ F] where
  Ψ : F
  (a c : ℕ → Fin 2 → Module.End ℝ F)
  normal : inner ℝ Ψ Ψ = 1
  adj p σ u w : inner ℝ (c p σ u) w = inner ℝ u (a p σ w)
  aa p σ q τ u : a p σ (a q τ u) = -a q τ (a p σ u)
  cc p σ q τ u : c p σ (c q τ u) = -c q τ (c p σ u)
  ac p σ q τ u : a p σ (c q τ u) = (if σ = τ then dl p q else 0) • u - c q τ (a p σ u)
variable {F : Type} [SeminormedAddCommGroup F] [InnerProductSpace ℝ F]
namespace Car
variable (K : Car F)
def comp (e : ℕ → ℕ) (he : Function.Injective e) : Car F :=
  ⟨K.Ψ, fun p => K.a (e p), fun p => K.c (e p), K.normal, fun _ => K.adj _, fun _ _ _ => K.aa _ _ _,
    fun _ _ _ => K.cc _ _ _, fun p σ q τ u => by simp [K.ac, dl, he.eq_iff]⟩
def γ (p q : ℕ) : ℝ := ∑ σ, inner ℝ (K.a p σ K.Ψ) (K.a q σ K.Ψ)
def Γ' (u : F) (p q r s : ℕ) : ℝ := ∑ σ, ∑ τ, inner ℝ (K.a q τ (K.a p σ u)) (K.a s τ (K.a r σ u))
def Γ := K.Γ' K.Ψ
theorem γ_comm (p q) : K.γ p q = K.γ q p := by simp [γ, real_inner_comm]
theorem Γ_comm (p q r s) : K.Γ p q r s = K.Γ r s p q := by simp [Γ, Γ', real_inner_comm]
theorem Γ_swap (p q r s) : K.Γ p q r s = K.Γ q p s r := by
  unfold Γ Γ'; sums 1 0; rw [K.aa q, K.aa s]; /-> x✝³ : Fin 2;  x✝² : x✝³ ∈ univ;  x✝¹ : Fin 2;  x✝ : x✝¹ ∈ univ  ⊢ inner ℝ (-(K.a p x✝¹) ((K.a q x✝³) K.Ψ)) (-(K.a r x✝¹) ((K.a s x✝³) K.Ψ)) = inner ℝ ((K.a p x✝¹) ((K.a q x✝³) K.Ψ)) ((K.a r x✝¹) ((K.a s x✝³) K.Ψ)) -/ simp
theorem adj' (p σ u w) : inner ℝ w (K.c p σ u) = inner ℝ (K.a p σ w) u := by
  rw [real_inner_comm, K.adj, real_inner_comm]
theorem icc (p σ q τ u w) : inner ℝ (K.c p σ u) (K.c q τ w) =
    (if σ = τ then dl p q else 0) * inner ℝ u w - inner ℝ (K.a q τ u) (K.a p σ w) := by
  rw [K.adj, K.ac, inner_sub_right, inner_smul_right, adj']
theorem norm_a (p σ u) : ‖K.a p σ u‖ ≤ ‖u‖ := by
  have := K.icc p σ p σ u u
  --> this : inner ℝ ((K.c p σ) u) ((K.c p σ) u) = (if σ = σ then dl p p else 0) * inner ℝ u u - inner ℝ ((K.a p σ) u) ((K.a p σ) u)
  simp [dl] at this
  --> this : ‖(K.c p σ) u‖ ^ 2 = ‖u‖ ^ 2 - ‖(K.a p σ) u‖ ^ 2
  exact le_of_sq_le_sq (by nlinarith [sq_nonneg ‖K.c p σ u‖]) (norm_nonneg _)
theorem norm_c (p σ u) : ‖K.c p σ u‖ ≤ ‖u‖ := by
  have := K.icc p σ p σ u u
  --> this : inner ℝ ((K.c p σ) u) ((K.c p σ) u) = (if σ = σ then dl p p else 0) * inner ℝ u u - inner ℝ ((K.a p σ) u) ((K.a p σ) u)
  simp [dl] at this
  --> this : ‖(K.c p σ) u‖ ^ 2 = ‖u‖ ^ 2 - ‖(K.a p σ) u‖ ^ 2
  exact le_of_sq_le_sq (by nlinarith [sq_nonneg ‖K.a p σ u‖]) (norm_nonneg _)
theorem abs_Γ' (u p q r s) : |K.Γ' u p q r s| ≤ 4 * ‖u‖ ^ 2 := by
  have h (σ τ) : |inner ℝ (K.a q τ (K.a p σ u)) (K.a s τ (K.a r σ u))| ≤ ‖u‖ ^ 2 := by
    refine (abs_real_inner_le_norm _ _).trans ?_
    --> ⊢ ‖(K.a q τ) ((K.a p σ) u)‖ * ‖(K.a s τ) ((K.a r σ) u)‖ ≤ ‖u‖ ^ 2
    rw [sq]; /-> ⊢ ‖(K.a q τ) ((K.a p σ) u)‖ * ‖(K.a s τ) ((K.a r σ) u)‖ ≤ ‖u‖ * ‖u‖ -/ gcongr <;> exact (K.norm_a ..).trans (K.norm_a ..)
  simp only [abs_le, Γ', Fin.sum_univ_two] at *
  --> h : ∀ (σ τ : Fin 2), -‖u‖ ^ 2 ≤ … ∧ inner ℝ ((K.a q τ) ((K.a p σ) u)) ((K.a s τ) ((K.a r σ) u)) ≤ ‖u‖ ^ 2
  --> ⊢ (long)
  constructor <;> linarith [h 0 0, h 0 1, h 1 0, h 1 1]
theorem normΨ : ‖K.Ψ‖ = 1 := by
  have := K.normal; rw [real_inner_self_eq_norm_sq] at this; /-> this : ‖K.Ψ‖ ^ 2 = 1 -/ nlinarith [norm_nonneg K.Ψ]
theorem γ_nonneg (p) : 0 ≤ K.γ p p := sum_nonneg fun _ _ => real_inner_self_nonneg
def w2 (p : ℕ) (σ : Fin 2) (q : ℕ) (τ : Fin 2) (r : ℕ) (σ' : Fin 2) (s : ℕ) (τ' : Fin 2) : ℝ :=
  inner ℝ (K.a q τ (K.a p σ K.Ψ)) (K.a s τ' (K.a r σ' K.Ψ))
def E (p q : ℕ) : F := ∑ σ, K.c q σ (K.a p σ K.Ψ)
theorem EE (p q r s) : inner ℝ (K.E p q) (K.E r s) = dl q s * K.γ p r + K.Γ p s q r := by
  simp only [E, sum_inner, inner_sum, icc, γ, Γ, Γ', K.aa q _ r]
  --> ⊢ ∑ x, ∑ x_1, ((if x_1 = x then dl q s else 0) * inner ℝ ((K.a p x_1) K.Ψ) ((K.a r x) K.Ψ) - inner ℝ ((K.a s x) ((K.a p x_1) K.Ψ)) (-(K.a r x) ((K.a q x_1) K.Ψ))) = dl q s * ∑ σ, inner ℝ ((K.a p σ) K.Ψ) ((K.a r σ) K.Ψ) + ∑ σ, ∑ τ, inner ℝ ((K.a s τ) ((K.a p σ) K.Ψ)) ((K.a r τ) ((K.a q σ) K.Ψ))
  simp [Fin.sum_univ_two]; ring
theorem EΨ (p q) : inner ℝ (K.E p q) K.Ψ = K.γ p q := by simp only [E, sum_inner, K.adj, γ]
end Car
def Pos4 (G : ℕ → ℕ → ℕ → ℕ → ℝ) : Prop := ∀ m (L : ℕ → ℕ → ℝ), 0 ≤ 𝚺 p q r s ≺ m, L p q * L r s * G p q r s
theorem inner22 (m) (L M : ℕ → ℕ → ℝ) (v w : ℕ → ℕ → F) :
    inner ℝ (𝚺 p q ≺ m, L p q • v p q) (𝚺 p q ≺ m, M p q • w p q) =
      𝚺 p q r s ≺ m, L p q * M r s * inner ℝ (v p q) (w r s) := by
  simp only [sum_inner]; simp only [inner_sum, real_inner_smul_left, real_inner_smul_right]; /-> ⊢ ∑ x ∈ range m, ∑ x_1 ∈ range m, ∑ x_2 ∈ range m, ∑ x_3 ∈ range m, M x_2 x_3 * (L x x_1 * inner ℝ (v x x_1) (w x_2 x_3)) = … -/ sring 0 0 0 0
theorem pos4_inner (v : ℕ → ℕ → F) : Pos4 fun p q r s => inner ℝ (v p q) (v r s) := fun m L => by
  --> ⊢ 0 ≤ ∑ p ∈ range m, ∑ q ∈ range m, ∑ r ∈ range m, ∑ s ∈ range m, L p q * L r s * (fun p q r s => inner ℝ (v p q) (v r s)) p q r s
  rw [← inner22]; /-> ⊢ 0 ≤ inner ℝ (∑ p ∈ range m, ∑ q ∈ range m, L p q • v p q) (∑ p ∈ range m, ∑ q ∈ range m, L p q • v p q) -/ exact real_inner_self_nonneg
theorem Pos4.add {G H} (h : Pos4 G) (k : Pos4 H) : Pos4 fun p q r s => G p q r s + H p q r s := fun m L => by
  --> ⊢ 0 ≤ ∑ p ∈ range m, ∑ q ∈ range m, ∑ r ∈ range m, ∑ s ∈ range m, L p q * L r s * (fun p q r s => G p q r s + H p q r s) p q r s
  simp only [mul_add, sum_add_distrib]; /-> ⊢ 0 ≤ ∑ x ∈ range m, ∑ x_1 ∈ range m, ∑ x_2 ∈ range m, ∑ x_3 ∈ range m, L x x_1 * L x_2 x_3 * G x x_1 x_2 x_3 + ∑ x ∈ range m, ∑ x_1 ∈ range m, ∑ x_2 ∈ range m, ∑ x_3 ∈ range m, L x x_1 * L x_2 x_3 * H x x_1 x_2 x_3 -/ exact add_nonneg (h m L) (k m L)
theorem Pos4.congr {G H} (h : Pos4 G) (k : ∀ p q r s, G p q r s = H p q r s) : Pos4 H := by
  intro m L; /-> m : ℕ;  L : ℕ → ℕ → ℝ  ⊢ 0 ≤ ∑ p ∈ range m, ∑ q ∈ range m, ∑ r ∈ range m, ∑ s ∈ range m, L p q * L r s * H p q r s -/ simpa only [k] using h m L
theorem pos4_spin (v : Fin 2 → Fin 2 → ℕ → ℕ → F) :
    Pos4 fun p q r s => ∑ σ, ∑ τ, inner ℝ (v σ τ p q) (v σ τ r s) := by
  simp only [Fin.sum_univ_two]
  --> ⊢ Pos4 fun p q r s => inner ℝ (v 0 0 p q) (v 0 0 r s) + inner ℝ (v 0 1 p q) (v 0 1 r s) + (inner ℝ (v 1 0 p q) (v 1 0 r s) + inner ℝ (v 1 1 p q) (v 1 1 r s))
  exact ((pos4_inner _).add (pos4_inner _)).add ((pos4_inner _).add (pos4_inner _))
def IsGram (Z : ℕ → ℕ → ℝ) : Prop := ∃ (n : ℕ) (L : ℕ → ℕ → ℝ), ∀ i j, Z i j = 𝚺 k ≺ n, L i k * L j k
theorem Pos4.gram {G Z} (h : Pos4 G) (hZ : IsGram Z) (m) : 0 ≤ 𝚺 p q r s ≺ m, Z (p * m + q) (r * m + s) * G p q r s := by
  obtain ⟨n, L, hL⟩ := hZ
  --> n : ℕ;  L : ℕ → ℕ → ℝ;  hL : ∀ (i j : ℕ), Z i j = ∑ k ∈ range n, L i k * L j k
  refine (sum_nonneg (s := range n) fun k _ => h m fun p q => L (p * m + q) k).trans_eq ?_
  --> ⊢ ∑ i ∈ range n, ∑ p ∈ range m, ∑ q ∈ range m, ∑ r ∈ range m, ∑ s ∈ range m, L (p * m + q) i * L (r * m + s) i * G p q r s = …
  symm; simp only [hL]; /-> ⊢ ∑ x ∈ range m, ∑ x_1 ∈ range m, ∑ x_2 ∈ range m, ∑ x_3 ∈ range m, (∑ k ∈ range n, L (x * m + x_1) k * L (x_2 * m + x_3) k) * G x x_1 x_2 x_3 = … -/ sring 4 0 0 0 0
namespace Car
variable (K : Car F)
def ev2 (m : ℕ) (h : ℕ → ℕ → ℝ) : ℝ := 𝚺 p q ≺ m, h p q * K.γ p q
def ev4 (m : ℕ) (W : ℕ → ℕ → ℕ → ℕ → ℝ) : ℝ := 𝚺 p q r s ≺ m, W p q r s * K.Γ p q r s
theorem posGt : Pos4 fun p q r s => 3 * (dl q s * K.γ p r) - 2 * K.Γ p s r q - K.Γ p s q r := by
  have A := (pos4_inner fun p q => K.c q 0 (K.a p 1 K.Ψ)).add (pos4_inner fun p q => K.c q 1 (K.a p 0 K.Ψ))
  --> A : Pos4 fun p q r s => inner ℝ ((K.c q 0) ((K.a p 1) K.Ψ)) ((K.c s 0) ((K.a r 1) K.Ψ)) + inner ℝ ((K.c q 1) ((K.a p 0) K.Ψ)) ((K.c s 1) ((K.a r 0) K.Ψ))
  refine ((A.add A).add (pos4_inner fun p q => K.c q 0 (K.a p 0 K.Ψ) - K.c q 1 (K.a p 1 K.Ψ))).congr fun p q r s => ?_
  --> p q r s : ℕ
  --> ⊢ inner ℝ ((K.c q 0) ((K.a p 1) K.Ψ)) ((K.c s 0) ((K.a r 1) K.Ψ)) + inner ℝ ((K.c q 1) ((K.a p 0) K.Ψ)) ((K.c s 1) ((K.a r 0) K.Ψ)) + (inner ℝ ((K.c q 0) ((K.a p 1) K.Ψ)) ((K.c s 0) ((K.a r 1) K.Ψ)) + inner ℝ ((K.c q 1) ((K.a p 0) K.Ψ)) ((K.c s 1) ((K.a r 0) K.Ψ))) + inner ℝ ((K.c q 0) ((K.a p 0) K.Ψ) - (K.c q 1) ((K.a p 1) K.Ψ)) ((K.c s 0) ((K.a r 0) K.Ψ) - (K.c s 1) ((K.a r 1) K.Ψ)) = …
  simp only [inner_sub_left, inner_sub_right, icc, γ, Γ, Γ', K.aa q _ r]
  simp [Fin.sum_univ_two]; ring
theorem posQ : Pos4 fun p q r s => K.Γ p q r s + dl p r * (4 * dl q s - 2 * K.γ q s) - 2 * (dl q s * K.γ p r) +
    dl p s * (K.γ q r - 2 * dl q r) + dl q r * K.γ p s := by
  refine (pos4_spin fun σ τ p q => K.c p σ (K.c q τ K.Ψ)).congr fun p q r s => ?_
  --> p q r s : ℕ  ⊢ ∑ σ, ∑ τ, inner ℝ ((K.c p σ) ((K.c q τ) K.Ψ)) ((K.c r σ) ((K.c s τ) K.Ψ)) = …
  rw [K.Γ_comm, K.γ_comm q, K.γ_comm q, K.γ_comm p, K.γ_comm p]
  --> ⊢ … = K.Γ r s p q + dl p r * (4 * dl q s - 2 * K.γ s q) - 2 * (dl q s * K.γ r p) + dl p s * (K.γ r q - 2 * dl q r) + dl q r * K.γ s p
  simp only [icc, K.ac, inner_sub_left, inner_sub_right, real_inner_smul_left, real_inner_smul_right, K.normal]
  simp only [K.adj, K.adj', γ, Γ, Γ', K.aa s _ r, K.aa q _ p]
  simp [Fin.sum_univ_two, dl_comm r q]; ring
theorem c24 (m) (Z : ℕ → ℕ → ℕ → ℕ → ℝ) (f : ℕ → ℕ → ℝ) :
    (𝚺 p q r s ≺ m, Z p q r s * (dl q s * f p r)) = 𝚺 p r ≺ m, (𝚺 q ≺ m, Z p q r q) * f p r := by
  simp only [sum_mul]; sums 0 1 0; simp_all [dl]
theorem Gs_eq (m) (Z : ℕ → ℕ → ℕ → ℕ → ℝ) : (𝚺 p q r s ≺ m, Z p q r s * inner ℝ (K.E p q) (K.E r s)) =
    K.ev2 m (fun p r => 𝚺 q ≺ m, Z p q r q) + K.ev4 m fun p q r s => Z p r s q := by
  simp only [EE, mul_add, sum_add_distrib, c24, ev2, ev4]; congr 1; /-> ⊢ ∑ x ∈ range m, ∑ x_1 ∈ range m, ∑ x_2 ∈ range m, ∑ x_3 ∈ range m, Z x x_1 x_2 x_3 * K.Γ x x_3 x_1 x_2 = ∑ x ∈ range m, ∑ x_1 ∈ range m, ∑ x_2 ∈ range m, ∑ x_3 ∈ range m, Z x x_2 x_3 x_1 * K.Γ x x_1 x_2 x_3 -/ sums 0 2
theorem sosGs {Z} (hZ : IsGram Z) (m) : 0 ≤ Z (m * m) (m * m) + 2 * K.ev2 m (fun p q => Z (p * m + q) (m * m)) +
    (K.ev2 m (fun p r => 𝚺 q ≺ m, Z (p * m + q) (r * m + q)) + K.ev4 m fun p q r s => Z (p * m + r) (s * m + q)) := by
  rw [← K.Gs_eq m fun p q r s => Z (p * m + q) (r * m + s)]
  --> ⊢ 0 ≤ … + ∑ p ∈ range m, ∑ q ∈ range m, ∑ r ∈ range m, ∑ s ∈ range m, Z (p * m + q) (r * m + s) * inner ℝ (K.E p q) (K.E r s)
  obtain ⟨n, L, hL⟩ := hZ
  --> n : ℕ;  L : ℕ → ℕ → ℝ;  hL : ∀ (i j : ℕ), Z i j = ∑ k ∈ range n, L i k * L j k
  refine (sum_nonneg (s := range n) fun k _ => real_inner_self_nonneg
    (x := L (m * m) k • K.Ψ + 𝚺 p q ≺ m, L (p * m + q) k • K.E p q)).trans_eq ?_
  --> ⊢ ∑ i ∈ range n, inner ℝ (L (m * m) i • K.Ψ + ∑ p ∈ range m, ∑ q ∈ range m, L (p * m + q) i • K.E p q) (L (m * m) i • K.Ψ + ∑ p ∈ range m, ∑ q ∈ range m, L (p * m + q) i • K.E p q) = …
  simp only [real_inner_add_add_self, inner22, sum_add_distrib, hL, ev2]
  congr 1; congr 1
  --> ⊢ ∑ x ∈ range n, inner ℝ (L (m * m) x • K.Ψ) (L (m * m) x • K.Ψ) = ∑ k ∈ range n, L (m * m) k * L (m * m) k
  · simp only [real_inner_smul_left, real_inner_smul_right, K.normal, mul_one]
  --> ⊢ ∑ x ∈ range n, 2 * inner ℝ (L (m * m) x • K.Ψ) (∑ p ∈ range m, ∑ q ∈ range m, L (p * m + q) x • K.E p q) = 2 * ∑ x ∈ range m, ∑ x_1 ∈ range m, (∑ k ∈ range n, L (x * m + x_1) k * L (m * m) k) * K.γ x x_1
  · simp only [inner_sum, real_inner_smul_left, real_inner_smul_right, real_inner_comm _ K.Ψ, EΨ]; /-> ⊢ ∑ x ∈ range n, 2 * ∑ x_1 ∈ range m, ∑ x_2 ∈ range m, L (x_1 * m + x_2) x * (L (m * m) x * K.γ x_1 x_2) = … -/ sring 1 1 0
  --> ⊢ ∑ x ∈ range n, ∑ p ∈ range m, ∑ q ∈ range m, ∑ r ∈ range m, ∑ s ∈ range m, L (p * m + q) x * L (r * m + s) x * inner ℝ (K.E p q) (K.E r s) = ∑ x ∈ range m, ∑ x_1 ∈ range m, ∑ x_2 ∈ range m, ∑ x_3 ∈ range m, (∑ k ∈ range n, L (x * m + x_1) k * L (x_2 * m + x_3) k) * inner ℝ (K.E x x_1) (K.E x_2 x_3)
  · sring 1 1 1 1 0
theorem sosGt {Z} (hZ : IsGram Z) (m) : 0 ≤ 3 * K.ev2 m (fun p r => 𝚺 q ≺ m, Z (p * m + q) (r * m + q)) -
    2 * (K.ev4 m fun p q r s => Z (p * m + s) (r * m + q)) - K.ev4 m fun p q r s => Z (p * m + r) (s * m + q) := by
  refine (K.posGt.gram hZ m).trans_eq ?_
  --> ⊢ ∑ p ∈ range m, ∑ q ∈ range m, ∑ r ∈ range m, ∑ s ∈ range m, Z (p * m + q) (r * m + s) * (3 * (dl q s * K.γ p r) - 2 * K.Γ p s r q - K.Γ p s q r) = …
  simp only [mul_sub, sum_sub_distrib, mul_left_comm _ (3:ℝ), mul_left_comm _ (2:ℝ), ← mul_sum, c24, ev2, ev4]
  congr 1; congr 2
  --> ⊢ ∑ i ∈ range m, ∑ i_1 ∈ range m, ∑ i_2 ∈ range m, ∑ i_3 ∈ range m, Z (i * m + i_1) (i_2 * m + i_3) * K.Γ i i_3 i_2 i_1 = ∑ x ∈ range m, ∑ x_1 ∈ range m, ∑ x_2 ∈ range m, ∑ x_3 ∈ range m, Z (x * m + x_3) (x_2 * m + x_1) * K.Γ x x_1 x_2 x_3
  · sums 0 2 1
  --> ⊢ ∑ x ∈ range m, ∑ x_1 ∈ range m, ∑ x_2 ∈ range m, ∑ x_3 ∈ range m, Z (x * m + x_1) (x_2 * m + x_3) * K.Γ x x_3 x_1 x_2 = ∑ x ∈ range m, ∑ x_1 ∈ range m, ∑ x_2 ∈ range m, ∑ x_3 ∈ range m, Z (x * m + x_2) (x_3 * m + x_1) * K.Γ x x_1 x_2 x_3
  · sums 0 2
theorem sosQ {Z} (hZ : IsGram Z) (m) : 0 ≤ (K.ev4 m fun p q r s => Z (p * m + q) (r * m + s)) +
    K.ev2 m (fun p q => 𝚺 x ≺ m, (Z (x * m + p) (q * m + x) + Z (p * m + x) (x * m + q) - 2 * Z (x * m + p) (x * m + q) - 2 * Z (p * m + x) (q * m + x))) +
    𝚺 p x ≺ m, (4 * Z (x * m + p) (x * m + p) - 2 * Z (x * m + p) (p * m + x)) := by
  refine (K.posQ.gram hZ m).trans_eq ?_
  --> ⊢ ∑ p ∈ range m, ∑ q ∈ range m, ∑ r ∈ range m, ∑ s ∈ range m, Z (p * m + q) (r * m + s) * (K.Γ p q r s + dl p r * (4 * dl q s - 2 * K.γ q s) - 2 * (dl q s * K.γ p r) + dl p s * (K.γ q r - 2 * dl q r) + dl q r * K.γ p s) = …
  have a (Z : ℕ → ℕ → ℕ → ℕ → ℝ) (f : ℕ → ℕ → ℝ) : (𝚺 p q r s ≺ m, Z p q r s * (dl p r * f q s)) = 𝚺 p q ≺ m, (𝚺 x ≺ m, Z x p x q) * f p q := by
    rw [← c24 m fun p q r s => Z q p s r]; /-> ⊢ … = ∑ p ∈ range m, ∑ q ∈ range m, ∑ r ∈ range m, ∑ s ∈ range m, Z q p s r * (dl q s * f p r) -/ sums 1 0 1
  have b (Z : ℕ → ℕ → ℕ → ℕ → ℝ) (f : ℕ → ℕ → ℝ) : (𝚺 p q r s ≺ m, Z p q r s * (dl p s * f q r)) = 𝚺 p q ≺ m, (𝚺 x ≺ m, Z x p q x) * f p q := by
    rw [← c24 m fun p q r s => Z q p r s]; /-> ⊢ … = ∑ p ∈ range m, ∑ q ∈ range m, ∑ r ∈ range m, ∑ s ∈ range m, Z q p r s * (dl q s * f p r) -/ sums 1
  have c (Z : ℕ → ℕ → ℕ → ℕ → ℝ) (f : ℕ → ℕ → ℝ) : (𝚺 p q r s ≺ m, Z p q r s * (dl q r * f p s)) = 𝚺 p q ≺ m, (𝚺 x ≺ m, Z p x x q) * f p q := by
    rw [← c24 m fun p q r s => Z p q s r]; /-> ⊢ … = ∑ p ∈ range m, ∑ q ∈ range m, ∑ r ∈ range m, ∑ s ∈ range m, Z p q s r * (dl q s * f p r) -/ sums 0 0 1
  simp only [mul_add, sum_add_distrib (f := fun _ => _ * _), sum_add_distrib, mul_sub _ _ (2 * (dl _ _ * _)), sum_sub_distrib, a, b, c, mul_left_comm _ (2:ℝ), ← mul_sum, c24, ev2, ev4]
  simp only [mul_sub, sub_mul, add_mul, sum_add_distrib, sum_sub_distrib, mul_left_comm _ (2:ℝ), mul_left_comm _ (4:ℝ), mul_assoc (2:ℝ), ← mul_sum]
  have d (f : ℕ → ℕ → ℝ) : (𝚺 p q ≺ m, f p q * dl p q) = 𝚺 p ≺ m, f p p := by sums 0; /-> x✝ : x✝¹ ∈ range m  ⊢ ∑ q ∈ range m, f x✝¹ q * dl x✝¹ q = f x✝¹ x✝¹ -/ simp_all [dl]
  simp only [d]; ring
theorem ev4_nonneg (m) (W : ℕ → ℕ → ℕ → ℕ → ℝ)
    (h : psd (m * m) fun i j => W (i / m) (i % m) (j / m) (j % m) + W (i % m) (i / m) (j % m) (j / m)) : 0 ≤ K.ev4 m W := by
  have P (v : ℕ → F) : psd (m * m) fun i j => inner ℝ (v i) (v j) := fun x => by
    --> v : ℕ → F;  x : ℕ → ℝ
    refine (real_inner_self_nonneg (x := 𝚺 i ≺ (m * m), x i • v i)).trans_eq ?_
    --> ⊢ inner ℝ (∑ i ∈ range (m * m), x i • v i) (∑ i ∈ range (m * m), x i • v i) = …
    simp only [sum_inner]; simp only [inner_sum, real_inner_smul_left, real_inner_smul_right]; /-> ⊢ ∑ x_1 ∈ range (m * m), ∑ x_2 ∈ range (m * m), x x_2 * (x x_1 * inner ℝ (v x_1) (v x_2)) = ∑ x_1 ∈ range (m * m), ∑ x_2 ∈ range (m * m), x x_1 * inner ℝ (v x_1) (v x_2) * x x_2 -/ sring 0 0
  have G : psd (m * m) fun i j => K.Γ (i / m) (i % m) (j / m) (j % m) := by
    simp only [Γ, Γ', Fin.sum_univ_two]
    --> ⊢ psd (m * m) fun i j => inner ℝ ((K.a (i % m) 0) ((K.a (i / m) 0) K.Ψ)) ((K.a (j % m) 0) ((K.a (j / m) 0) K.Ψ)) + inner ℝ ((K.a (i % m) 1) ((K.a (i / m) 0) K.Ψ)) ((K.a (j % m) 1) ((K.a (j / m) 0) K.Ψ)) + (inner ℝ ((K.a (i % m) 0) ((K.a (i / m) 1) K.Ψ)) ((K.a (j % m) 0) ((K.a (j / m) 1) K.Ψ)) + inner ℝ ((K.a (i % m) 1) ((K.a (i / m) 1) K.Ψ)) ((K.a (j % m) 1) ((K.a (j / m) 1) K.Ψ)))
    exact psd_add (psd_add (P _) (P _)) (psd_add (P _) (P _))
  have fl (f : ℕ → ℕ → ℕ → ℕ → ℝ) : (𝚺 i j ≺ (m * m), f (i / m) (i % m) (j / m) (j % m)) = 𝚺 p q r s ≺ m, f p q r s := by
    simp only [sum_range_div_mod m m (f _ _)]; /-> ⊢ ∑ x ∈ range (m * m), ∑ i ∈ range m, ∑ j ∈ range m, f (x / m) (x % m) i j = … -/ exact sum_range_div_mod m m fun p q => 𝚺 r s ≺ m, f p q r s
  have := (psd_trace h G fun _ _ _ _ => K.Γ_comm ..).trans_eq (fl fun p q r s => (W p q r s + W q p s r) * K.Γ p q r s)
  --> this : 0 ≤ ∑ p ∈ range m, ∑ q ∈ range m, ∑ r ∈ range m, ∑ s ∈ range m, (W p q r s + W q p s r) * K.Γ p q r s
  have e : (𝚺 p q r s ≺ m, W q p s r * K.Γ p q r s) = K.ev4 m W := by unfold ev4; sums 1 0 1 0; /-> x✝⁶ : x✝⁷ ∈ range m;  x✝⁴ : x✝⁵ ∈ range m;  x✝² : x✝³ ∈ range m;  x✝ : x✝¹ ∈ range m  ⊢ W x✝⁷ x✝⁵ x✝³ x✝¹ * K.Γ x✝⁵ x✝⁷ x✝¹ x✝³ = W x✝⁷ x✝⁵ x✝³ x✝¹ * K.Γ x✝⁷ x✝⁵ x✝³ x✝¹ -/ rw [K.Γ_swap]
  simp only [add_mul, sum_add_distrib, e] at this
  --> this : 0 ≤ ∑ x ∈ range m, ∑ x_1 ∈ range m, ∑ x_2 ∈ range m, ∑ x_3 ∈ range m, W x x_1 x_2 x_3 * K.Γ x x_1 x_2 x_3 + K.ev4 m W
  unfold ev4 at *; /-> e : … = ∑ p ∈ range m, ∑ q ∈ range m, ∑ r ∈ range m, ∑ s ∈ range m, W p q r s * K.Γ p q r s;  this : 0 ≤ … + ∑ p ∈ range m, ∑ q ∈ range m, ∑ r ∈ range m, ∑ s ∈ range m, W p q r s * K.Γ p q r s  ⊢ 0 ≤ ∑ p ∈ range m, ∑ q ∈ range m, ∑ r ∈ range m, ∑ s ∈ range m, W p q r s * K.Γ p q r s -/ linarith
theorem inner11 (m) (x y : ℕ → ℝ) (v w : ℕ → F) : inner ℝ (𝚺 p ≺ m, x p • v p) (𝚺 p ≺ m, y p • w p) =
    𝚺 p q ≺ m, x p * y q * inner ℝ (v p) (w q) := by
  simp only [sum_inner]; simp only [inner_sum, real_inner_smul_left, real_inner_smul_right]; /-> ⊢ ∑ x_1 ∈ range m, ∑ x_2 ∈ range m, y x_2 * (x x_1 * inner ℝ (v x_1) (w x_2)) = … -/ sring 0 0
theorem ll (m) (x : ℕ → ℝ) : ∑ σ, inner ℝ (𝚺 p ≺ m, x p • K.a p σ K.Ψ) (𝚺 p ≺ m, x p • K.a p σ K.Ψ) = K.ev2 m fun p q => x p * x q := by
  simp only [inner11, ev2, γ]; /-> ⊢ ∑ x_1, ∑ p ∈ range m, ∑ q ∈ range m, x p * x q * inner ℝ ((K.a p x_1) K.Ψ) ((K.a q x_1) K.Ψ) = ∑ p ∈ range m, ∑ q ∈ range m, x p * x q * ∑ σ, inner ℝ ((K.a p σ) K.Ψ) ((K.a q σ) K.Ψ) -/ sring 1 1 0
theorem hh (m) (x : ℕ → ℝ) : ∑ σ, inner ℝ (𝚺 p ≺ m, x p • K.c p σ K.Ψ) (𝚺 p ≺ m, x p • K.c p σ K.Ψ) =
    2 * (𝚺 p ≺ m, x p * x p) - K.ev2 m fun p q => x p * x q := by
  simp only [inner11, icc, K.normal, mul_sub, sum_sub_distrib, ev2]; congr 1
  --> ⊢ ∑ x_1, ∑ x_2 ∈ range m, ∑ x_3 ∈ range m, x x_2 * x x_3 * ((if True then dl x_2 x_3 else 0) * 1) = 2 * ∑ p ∈ range m, x p * x p
  · simp [dl]; sums 0; /-> x✝ : x✝¹ ∈ range m  ⊢ (if x✝¹ < m then x x✝¹ * x x✝¹ else 0) = x x✝¹ * x x✝¹ -/ simp_all
  --> ⊢ ∑ x_1, ∑ x_2 ∈ range m, ∑ x_3 ∈ range m, x x_2 * x x_3 * inner ℝ ((K.a x_3 x_1) K.Ψ) ((K.a x_2 x_1) K.Ψ) = ∑ x_1 ∈ range m, ∑ x_2 ∈ range m, x x_1 * x x_2 * K.γ x_1 x_2
  · simp only [γ, mul_sum]; sums 1 1 0; /-> x✝⁴ : x✝⁵ ∈ range m;  x✝² : x✝³ ∈ range m;  x✝¹ : Fin 2;  x✝ : x✝¹ ∈ univ  ⊢ x x✝⁵ * x x✝³ * inner ℝ ((K.a x✝³ x✝¹) K.Ψ) ((K.a x✝⁵ x✝¹) K.Ψ) = x x✝⁵ * x x✝³ * inner ℝ ((K.a x✝⁵ x✝¹) K.Ψ) ((K.a x✝³ x✝¹) K.Ψ) -/ rw [real_inner_comm]
theorem ev2_ge (m k) (h b : ℕ → ℕ → ℝ) (H : psd m fun p q => h p q + 𝚺 i ≺ k, b i p * b i q) :
    -(2 * 𝚺 i ≺ k, 𝚺 p ≺ m, b i p * b i p) ≤ K.ev2 m h := by
  have A := psd_trace H (B := K.γ) (fun x => by
    refine ((sum_nonneg fun _ _ => real_inner_self_nonneg).trans_eq (K.ll m x)).trans_eq ?_
    --> ⊢ (K.ev2 m fun p q => x p * x q) = ∑ i ∈ range m, ∑ j ∈ range m, x i * K.γ i j * x j
    unfold ev2; sring 0 0) fun _ _ _ _ => K.γ_comm ..
  --> A : 0 ≤ ∑ i ∈ range m, ∑ j ∈ range m, (h i j + ∑ i_1 ∈ range k, b i_1 i * b i_1 j) * K.γ i j
  have B := sum_nonneg (s := range k) fun i _ => (sum_nonneg fun _ _ => real_inner_self_nonneg).trans_eq (K.hh m (b i))
  --> B : 0 ≤ ∑ i ∈ range k, (2 * ∑ p ∈ range m, b i p * b i p - K.ev2 m fun p q => b i p * b i q)
  have e : (𝚺 p q ≺ m, (𝚺 i ≺ k, b i p * b i q) * K.γ p q) = 𝚺 i ≺ k, K.ev2 m fun p q => b i p * b i q := by
    unfold ev2; /-> ⊢ … = ∑ i ∈ range k, ∑ p ∈ range m, ∑ q ∈ range m, (fun p q => b i p * b i q) p q * K.γ p q -/ sring 2 0 0
  simp only [add_mul, sum_add_distrib, e] at A
  --> A : 0 ≤ ∑ x ∈ range m, ∑ x_1 ∈ range m, h x x_1 * K.γ x x_1 + ∑ i ∈ range k, K.ev2 m fun p q => b i p * b i q
  rw [sum_sub_distrib, ← mul_sum] at B
  --> B : 0 ≤ 2 * ∑ i ∈ range k, ∑ p ∈ range m, b i p * b i p - ∑ x ∈ range k, K.ev2 m fun p q => b x p * b x q
  rw [ev2]; /-> ⊢ -(2 * ∑ i ∈ range k, ∑ p ∈ range m, b i p * b i p) ≤ ∑ p ∈ range m, ∑ q ∈ range m, h p q * K.γ p q -/ linarith

def th (σ : Fin 2) (q r s : ℕ) : F := ∑ τ, K.c q τ (K.a s τ (K.a r σ K.Ψ))
def th' (σ : Fin 2) (q r s : ℕ) : F := ∑ τ, K.c r σ (K.c s τ (K.a q τ K.Ψ))
theorem ath (p q r s) : ∑ σ, inner ℝ (K.a p σ K.Ψ) (K.th σ q r s) = K.Γ p q r s := by
  simp only [th, inner_sum, adj', Γ, Γ']
theorem cth (p q r s) : ∑ σ, inner ℝ (K.c p σ K.Ψ) (K.th' σ q r s) =
    2 * (dl r p * K.γ q s) - dl s p * K.γ q r - K.Γ p q r s := by
  rw [K.Γ_comm, K.γ_comm q, K.γ_comm q]
  --> ⊢ ∑ σ, inner ℝ ((K.c p σ) K.Ψ) (K.th' σ q r s) = 2 * (dl r p * K.γ s q) - dl s p * K.γ r q - K.Γ r s p q
  simp only [th', inner_sum, icc, K.ac, inner_sub_left, inner_sub_right, real_inner_smul_left, real_inner_smul_right]
  --> ⊢ ∑ σ, ∑ x, ((if True then dl p r else 0) * inner ℝ K.Ψ ((K.c s x) ((K.a q x) K.Ψ)) - ((if σ = x then dl p s else 0) * inner ℝ ((K.a r σ) K.Ψ) ((K.a q x) K.Ψ) - inner ℝ ((K.a r σ) K.Ψ) ((K.c s x) ((K.a p σ) ((K.a q x) K.Ψ))))) = …
  simp only [K.adj, K.adj', γ, Γ, Γ', K.aa p _ q]
  simp [Fin.sum_univ_two, dl_comm p]; ring
theorem thth (q r s Q R S) : ∑ σ, (inner ℝ (K.th σ q r s) (K.th σ Q R S) + inner ℝ (K.th' σ q r s) (K.th' σ Q R S)) =
    dl q Q * K.Γ r s R S + 2 * (dl r R * dl s S * K.γ q Q) - dl r S * dl s R * K.γ q Q +
    2 * (dl r R * K.Γ q S s Q) - dl r S * K.Γ q R s Q - dl s R * K.Γ q S r Q - dl s S * K.Γ q R Q r := by
  simp only [th, th', inner_sum, sum_inner, icc, K.ac, inner_sub_left, inner_sub_right, real_inner_smul_left, real_inner_smul_right]
  simp only [K.adj, K.adj', γ, Γ, Γ', K.aa Q _ r, K.aa Q _ s, K.aa q _ R, K.aa q _ S, map_neg, neg_neg]
  simp only [real_inner_comm (K.a s _ (K.a r _ (K.a Q _ _))) (K.a S _ _)]
  simp [Fin.sum_univ_two, dl_comm R s]; ring
def t2N (m o : ℕ) (N : ℕ → ℕ → ℕ → ℕ → ℕ → ℕ → ℝ) : ℝ :=
  (𝚺 r s R S ≺ o, (𝚺 q ≺ m, N q r s q R S) * K.Γ r s R S) +
  K.ev2 m (fun q Q => 𝚺 r s ≺ o, (2 * N q r s Q r s - N q r s Q s r)) +
  (𝚺 q ≺ m, 𝚺 u v ≺ o, 𝚺 Q ≺ m, (𝚺 x ≺ o, (2 * N q x v Q x u - N q x v Q u x - N q v x Q x u)) * K.Γ q u v Q) -
  𝚺 q ≺ m, 𝚺 u ≺ o, 𝚺 Q ≺ m, 𝚺 v ≺ o, (𝚺 x ≺ o, N q v x Q u x) * K.Γ q u Q v
theorem t2N_eq (m o N) : (𝚺 q ≺ m, 𝚺 r s ≺ o, 𝚺 Q ≺ m, 𝚺 R S ≺ o, N q r s Q R S *
    ∑ σ, (inner ℝ (K.th σ q r s) (K.th σ Q R S) + inner ℝ (K.th' σ q r s) (K.th' σ Q R S))) = K.t2N m o N := by
  simp only [thth, t2N, ev2]
  simp only [sum_mul, mul_add, mul_sub, sub_mul, sum_add_distrib, sum_sub_distrib, ← add_sub_assoc]
  refine congrArg₂ HSub.hSub (congrArg₂ HSub.hSub (congrArg₂ HSub.hSub (congrArg₂ HAdd.hAdd (congrArg₂ HSub.hSub (congrArg₂ HAdd.hAdd ?_ ?_) ?_) ?_) ?_) ?_) ?_
  --> ⊢ ∑ x ∈ range m, ∑ x_1 ∈ range o, ∑ x_2 ∈ range o, ∑ x_3 ∈ range m, ∑ x_4 ∈ range o, ∑ x_5 ∈ range o, N x x_1 x_2 x_3 x_4 x_5 * (dl x x_3 * K.Γ x_1 x_2 x_4 x_5) = ∑ x ∈ range o, ∑ x_1 ∈ range o, ∑ x_2 ∈ range o, ∑ x_3 ∈ range o, ∑ i ∈ range m, N i x x_1 i x_2 x_3 * K.Γ x x_1 x_2 x_3
  · sums 1 1 2 2 0; /-> x✝⁸ : x✝⁹ ∈ range o;  x✝⁶ : x✝⁷ ∈ range o;  x✝⁴ : x✝⁵ ∈ range o;  x✝² : x✝³ ∈ range o;  x✝ : x✝¹ ∈ range m  ⊢ ∑ x ∈ range m, N x✝¹ x✝⁹ x✝⁷ x x✝⁵ x✝³ * (dl x✝¹ x * K.Γ x✝⁹ x✝⁷ x✝⁵ x✝³) = N x✝¹ x✝⁹ x✝⁷ x✝¹ x✝⁵ x✝³ * K.Γ x✝⁹ x✝⁷ x✝⁵ x✝³ -/ simp_all [dl]
  --> ⊢ ∑ x ∈ range m, ∑ x_1 ∈ range o, ∑ x_2 ∈ range o, ∑ x_3 ∈ range m, ∑ x_4 ∈ range o, ∑ x_5 ∈ range o, N x x_1 x_2 x_3 x_4 x_5 * (2 * (dl x_1 x_4 * dl x_2 x_5 * K.γ x x_3)) = ∑ x ∈ range m, ∑ x_1 ∈ range m, ∑ x_2 ∈ range o, ∑ i ∈ range o, 2 * N x x_2 i x_1 x_2 i * K.γ x x_1
  · sums 0 2 0 0; simp_all [dl]; /-> x✝³ : x✝⁷ < m;  x✝² : x✝⁶ < m;  x✝¹ : x✝⁵ < o;  x✝ : x✝⁴ < o  ⊢ N x✝⁷ x✝⁵ x✝⁴ x✝⁶ x✝⁵ x✝⁴ * (2 * K.γ x✝⁷ x✝⁶) = 2 * N x✝⁷ x✝⁵ x✝⁴ x✝⁶ x✝⁵ x✝⁴ * K.γ x✝⁷ x✝⁶ -/ ring
  --> ⊢ ∑ x ∈ range m, ∑ x_1 ∈ range o, ∑ x_2 ∈ range o, ∑ x_3 ∈ range m, ∑ x_4 ∈ range o, ∑ x_5 ∈ range o, N x x_1 x_2 x_3 x_4 x_5 * (dl x_1 x_5 * dl x_2 x_4 * K.γ x x_3) = ∑ x ∈ range m, ∑ x_1 ∈ range m, ∑ x_2 ∈ range o, ∑ i ∈ range o, N x x_2 i x_1 i x_2 * K.γ x x_1
  · sums 0 2 0 0; /-> x✝⁶ : x✝⁷ ∈ range m;  x✝⁴ : x✝⁵ ∈ range m;  x✝² : x✝³ ∈ range o;  x✝ : x✝¹ ∈ range o  ⊢ ∑ x ∈ range o, ∑ x_1 ∈ range o, N x✝⁷ x✝³ x✝¹ x✝⁵ x x_1 * (dl x✝³ x_1 * dl x✝¹ x * K.γ x✝⁷ x✝⁵) = N x✝⁷ x✝³ x✝¹ x✝⁵ x✝¹ x✝³ * K.γ x✝⁷ x✝⁵ -/ simp_all [dl]
  --> ⊢ ∑ x ∈ range m, ∑ x_1 ∈ range o, ∑ x_2 ∈ range o, ∑ x_3 ∈ range m, ∑ x_4 ∈ range o, ∑ x_5 ∈ range o, N x x_1 x_2 x_3 x_4 x_5 * (2 * (dl x_1 x_4 * K.Γ x x_5 x_2 x_3)) = ∑ x ∈ range m, ∑ x_1 ∈ range o, ∑ x_2 ∈ range o, ∑ x_3 ∈ range m, ∑ i ∈ range o, 2 * N x i x_2 x_3 i x_1 * K.Γ x x_1 x_2 x_3
  · sums 0 4 1 1 0; simp_all [dl]; /-> x✝⁴ : x✝⁹ < m;  x✝³ : x✝⁸ < o;  x✝² : x✝⁷ < o;  x✝¹ : x✝⁶ < m;  x✝ : x✝⁵ < o  ⊢ N x✝⁹ x✝⁵ x✝⁷ x✝⁶ x✝⁵ x✝⁸ * (2 * K.Γ x✝⁹ x✝⁸ x✝⁷ x✝⁶) = 2 * N x✝⁹ x✝⁵ x✝⁷ x✝⁶ x✝⁵ x✝⁸ * K.Γ x✝⁹ x✝⁸ x✝⁷ x✝⁶ -/ ring
  --> ⊢ ∑ x ∈ range m, ∑ x_1 ∈ range o, ∑ x_2 ∈ range o, ∑ x_3 ∈ range m, ∑ x_4 ∈ range o, ∑ x_5 ∈ range o, N x x_1 x_2 x_3 x_4 x_5 * (dl x_1 x_5 * K.Γ x x_4 x_2 x_3) = ∑ x ∈ range m, ∑ x_1 ∈ range o, ∑ x_2 ∈ range o, ∑ x_3 ∈ range m, ∑ i ∈ range o, N x i x_2 x_3 x_1 i * K.Γ x x_1 x_2 x_3
  · sums 0 3 1 1 0; /-> x✝⁸ : x✝⁹ ∈ range m;  x✝⁶ : x✝⁷ ∈ range o;  x✝⁴ : x✝⁵ ∈ range o;  x✝² : x✝³ ∈ range m;  x✝ : x✝¹ ∈ range o  ⊢ ∑ x ∈ range o, N x✝⁹ x✝¹ x✝⁵ x✝³ x✝⁷ x * (dl x✝¹ x * K.Γ x✝⁹ x✝⁷ x✝⁵ x✝³) = N x✝⁹ x✝¹ x✝⁵ x✝³ x✝⁷ x✝¹ * K.Γ x✝⁹ x✝⁷ x✝⁵ x✝³ -/ simp_all [dl]
  --> ⊢ ∑ x ∈ range m, ∑ x_1 ∈ range o, ∑ x_2 ∈ range o, ∑ x_3 ∈ range m, ∑ x_4 ∈ range o, ∑ x_5 ∈ range o, N x x_1 x_2 x_3 x_4 x_5 * (dl x_2 x_4 * K.Γ x x_5 x_1 x_3) = ∑ x ∈ range m, ∑ x_1 ∈ range o, ∑ x_2 ∈ range o, ∑ x_3 ∈ range m, ∑ i ∈ range o, N x x_2 i x_3 i x_1 * K.Γ x x_1 x_2 x_3
  · sums 0 4 0 1 0; /-> x✝⁸ : x✝⁹ ∈ range m;  x✝⁶ : x✝⁷ ∈ range o;  x✝⁴ : x✝⁵ ∈ range o;  x✝² : x✝³ ∈ range m;  x✝ : x✝¹ ∈ range o  ⊢ ∑ x ∈ range o, N x✝⁹ x✝⁵ x✝¹ x✝³ x x✝⁷ * (dl x✝¹ x * K.Γ x✝⁹ x✝⁷ x✝⁵ x✝³) = N x✝⁹ x✝⁵ x✝¹ x✝³ x✝¹ x✝⁷ * K.Γ x✝⁹ x✝⁷ x✝⁵ x✝³ -/ simp_all [dl]
  --> ⊢ ∑ x ∈ range m, ∑ x_1 ∈ range o, ∑ x_2 ∈ range o, ∑ x_3 ∈ range m, ∑ x_4 ∈ range o, ∑ x_5 ∈ range o, N x x_1 x_2 x_3 x_4 x_5 * (dl x_2 x_5 * K.Γ x x_4 x_3 x_1) = ∑ x ∈ range m, ∑ x_1 ∈ range o, ∑ x_2 ∈ range m, ∑ x_3 ∈ range o, ∑ i ∈ range o, N x x_3 i x_2 x_1 i * K.Γ x x_1 x_2 x_3
  · sums 0 3 2 0 0; /-> x✝⁸ : x✝⁹ ∈ range m;  x✝⁶ : x✝⁷ ∈ range o;  x✝⁴ : x✝⁵ ∈ range m;  x✝² : x✝³ ∈ range o;  x✝ : x✝¹ ∈ range o  ⊢ ∑ x ∈ range o, N x✝⁹ x✝³ x✝¹ x✝⁵ x✝⁷ x * (dl x✝¹ x * K.Γ x✝⁹ x✝⁷ x✝⁵ x✝³) = N x✝⁹ x✝³ x✝¹ x✝⁵ x✝⁷ x✝¹ * K.Γ x✝⁹ x✝⁷ x✝⁵ x✝³ -/ simp_all [dl]
def cub (m o : ℕ) (t : ℕ → ℕ → ℕ → ℝ) (v : ℕ → ℕ → ℕ → F) : F := 𝚺 q ≺ m, 𝚺 r s ≺ o, t q r s • v q r s
theorem in_cub (m o t) (w : Fin 2 → F) (v : Fin 2 → ℕ → ℕ → ℕ → F) : ∑ σ, inner ℝ (w σ) (cub m o t (v σ)) =
    𝚺 q ≺ m, 𝚺 r s ≺ o, t q r s * ∑ σ, inner ℝ (w σ) (v σ q r s) := by
  simp only [cub, inner_sum, real_inner_smul_right]; /-> ⊢ ∑ σ, ∑ x ∈ range m, ∑ x_1 ∈ range o, ∑ x_2 ∈ range o, t x x_1 x_2 * inner ℝ (w σ) (v σ x x_1 x_2) = … -/ sring 1 1 1 0
theorem in_lin (m) (l : ℕ → ℝ) (w : Fin 2 → F) (v : ℕ → Fin 2 → F) : ∑ σ, inner ℝ (𝚺 p ≺ m, l p • v p σ) (w σ) =
    𝚺 p ≺ m, l p * ∑ σ, inner ℝ (v p σ) (w σ) := by
  simp only [sum_inner, real_inner_smul_left]; /-> ⊢ ∑ x, ∑ x_1 ∈ range m, l x_1 * inner ℝ (v x_1 x) (w x) = ∑ p ∈ range m, l p * ∑ σ, inner ℝ (v p σ) (w σ) -/ sring 1 0
theorem t2_norm (m o) (A : Finset ℕ) (t : ℕ → ℕ → ℕ → ℕ → ℝ) (l l' : ℕ → ℕ → ℝ) :
    ∑ a ∈ A, ∑ σ, ‖(𝚺 p ≺ m, l a p • K.a p σ K.Ψ) + cub m o (t a) (K.th σ)‖ ^ 2 ≤
    K.t2N m o (fun q r s Q R S => ∑ a ∈ A, t a q r s * t a Q R S) +
    2 * (𝚺 p q ≺ m, 𝚺 r s ≺ o, (∑ a ∈ A, (l a p - l' a p) * t a q r s) * K.Γ p q r s) +
    2 * (𝚺 q ≺ m, 𝚺 s ≺ o, (∑ a ∈ A, 𝚺 r ≺ o, l' a r * (2 * t a q r s - t a q s r)) * K.γ q s) +
    K.ev2 m (fun p q => ∑ a ∈ A, (l a p * l a q - l' a p * l' a q)) + 2 * (∑ a ∈ A, 𝚺 p ≺ m, l' a p * l' a p) ∨ m < o := by
  rcases lt_or_ge m o with ho | ho
  --> ho : m < o
  · exact .inr ho
  --> ho : o ≤ m
  left
  refine (le_add_of_nonneg_right (b := ∑ a ∈ A, ∑ σ, ‖(𝚺 p ≺ m, l' a p • K.c p σ K.Ψ) + cub m o (t a) (K.th' σ)‖ ^ 2) (by positivity)).trans_eq ?_
  --> ⊢ … + ∑ a ∈ A, ∑ σ, ‖∑ p ∈ range m, l' a p • (K.c p σ) K.Ψ + cub m o (t a) (K.th' σ)‖ ^ 2 = …
  simp only [← real_inner_self_eq_norm_sq, real_inner_add_add_self]
  simp only [sum_add_distrib, ll, hh, ← mul_sum, ← t2N_eq]
  have e1 (v : Fin 2 → ℕ → ℕ → ℕ → F) : ∑ a ∈ A, ∑ σ, inner ℝ (cub m o (t a) (v σ)) (cub m o (t a) (v σ)) =
      𝚺 q ≺ m, 𝚺 r s ≺ o, 𝚺 Q ≺ m, 𝚺 R S ≺ o, (∑ a ∈ A, t a q r s * t a Q R S) * ∑ σ, inner ℝ (v σ q r s) (v σ Q R S) := by
    simp only [cub, sum_inner]; simp only [inner_sum, real_inner_smul_left, real_inner_smul_right]; sums 2 2 2 2 2 2; rw [sum_mul]; /-> x✝¹⁰ : x✝¹¹ ∈ range m;  x✝⁸ : x✝⁹ ∈ range o;  x✝⁶ : x✝⁷ ∈ range o;  x✝⁴ : x✝⁵ ∈ range m;  x✝² : x✝³ ∈ range o;  x✝ : x✝¹ ∈ range o  ⊢ ∑ x ∈ A, ∑ x_1, t x x✝⁵ x✝³ x✝¹ * (t x x✝¹¹ x✝⁹ x✝⁷ * inner ℝ (v x_1 x✝¹¹ x✝⁹ x✝⁷) (v x_1 x✝⁵ x✝³ x✝¹)) = ∑ i ∈ A, t i x✝¹¹ x✝⁹ x✝⁷ * t i x✝⁵ x✝³ x✝¹ * ∑ σ, inner ℝ (v σ x✝¹¹ x✝⁹ x✝⁷) (v σ x✝⁵ x✝³ x✝¹) -/ sring 0 0
  have e2 (l : ℕ → ℕ → ℝ) : (∑ a ∈ A, 𝚺 p ≺ m, l a p * 𝚺 q ≺ m, 𝚺 r s ≺ o, t a q r s * K.Γ p q r s) =
      𝚺 p q ≺ m, 𝚺 r s ≺ o, (∑ a ∈ A, l a p * t a q r s) * K.Γ p q r s := by sring 1 1 1 1 0
  have e3 (l : ℕ → ℕ → ℝ) : ∑ a ∈ A, K.ev2 m (fun p q => l a p * l a q) = K.ev2 m fun p q => ∑ a ∈ A, l a p * l a q := by
    unfold ev2; /-> ⊢ ∑ a ∈ A, ∑ p ∈ range m, ∑ q ∈ range m, (fun p q => l a p * l a q) p q * K.γ p q = ∑ p ∈ range m, ∑ q ∈ range m, (fun p q => ∑ a ∈ A, l a p * l a q) p q * K.γ p q -/ sring 1 1 0
  have e4 : (∑ a ∈ A, 𝚺 p ≺ m, l' a p * 𝚺 q ≺ m, 𝚺 r s ≺ o, t a q r s * (2 * (dl r p * K.γ q s))) =
      𝚺 q ≺ m, 𝚺 s ≺ o, (∑ a ∈ A, 𝚺 r ≺ o, l' a r * (2 * t a q r s)) * K.γ q s := by
    simp only [mul_sum, sum_mul]; sums 2 3 0; rw [sum_comm]; refine sum_cg fun r hr => ?_
    --> x✝⁴ : x✝⁵ ∈ range m;  x✝² : x✝³ ∈ range o;  x✝ : x✝¹ ∈ A;  r : ℕ;  hr : r < o
    --> ⊢ ∑ x ∈ range m, l' x✝¹ x * (t x✝¹ x✝⁵ r x✝³ * (2 * (dl r x * K.γ x✝⁵ x✝³))) = l' x✝¹ r * (2 * t x✝¹ x✝⁵ r x✝³) * K.γ x✝⁵ x✝³
    simp [dl, hr.trans_le ho]; /-> ⊢ l' x✝¹ r * (t x✝¹ x✝⁵ r x✝³ * (2 * K.γ x✝⁵ x✝³)) = l' x✝¹ r * (2 * t x✝¹ x✝⁵ r x✝³) * K.γ x✝⁵ x✝³ -/ ring
  have e5 : (∑ a ∈ A, 𝚺 p ≺ m, l' a p * 𝚺 q ≺ m, 𝚺 r s ≺ o, t a q r s * (dl s p * K.γ q r)) =
      𝚺 q ≺ m, 𝚺 s ≺ o, (∑ a ∈ A, 𝚺 r ≺ o, l' a r * t a q s r) * K.γ q s := by
    simp only [mul_sum, sum_mul]; sums 2 2 0; rw [sum_comm]; refine sum_cg fun r hr => ?_
    --> x✝⁴ : x✝⁵ ∈ range m;  x✝² : x✝³ ∈ range o;  x✝ : x✝¹ ∈ A;  r : ℕ;  hr : r < o
    --> ⊢ ∑ x ∈ range m, l' x✝¹ x * (t x✝¹ x✝⁵ x✝³ r * (dl r x * K.γ x✝⁵ x✝³)) = l' x✝¹ r * t x✝¹ x✝⁵ x✝³ r * K.γ x✝⁵ x✝³
    simp [dl, hr.trans_le ho]; /-> ⊢ l' x✝¹ r * (t x✝¹ x✝⁵ x✝³ r * K.γ x✝⁵ x✝³) = l' x✝¹ r * t x✝¹ x✝⁵ x✝³ r * K.γ x✝⁵ x✝³ -/ ring
  rw [e1, e1]
  simp only [in_lin]; simp only [in_cub, ath, cth]
  simp only [mul_add, mul_sub, sub_mul, sum_add_distrib, sum_sub_distrib, e2, e3, e4, e5]
  simp only [ev2, sub_mul, sum_sub_distrib, ← mul_sum]; ring
theorem sq_bound (x : ℕ) (k : ℝ) (w : Fin 2 → F) :
    0 ≤ k ^ 2 * K.γ x x + 2 * k * ∑ σ, inner ℝ (K.a x σ K.Ψ) (w σ) + ∑ σ, ‖w σ‖ ^ 2 := by
  simp only [γ, mul_sum, ← sum_add_distrib]
  --> ⊢ 0 ≤ ∑ x_1, (k ^ 2 * inner ℝ ((K.a x x_1) K.Ψ) ((K.a x x_1) K.Ψ) + 2 * k * inner ℝ ((K.a x x_1) K.Ψ) (w x_1) + ‖w x_1‖ ^ 2)
  refine sum_nonneg fun σ _ => (real_inner_self_nonneg (x := k • K.a x σ K.Ψ + w σ)).trans_eq ?_
  --> σ : Fin 2;  x✝ : σ ∈ univ
  --> ⊢ inner ℝ (k • (K.a x σ) K.Ψ + w σ) (k • (K.a x σ) K.Ψ + w σ) = k ^ 2 * inner ℝ ((K.a x σ) K.Ψ) ((K.a x σ) K.Ψ) + 2 * k * inner ℝ ((K.a x σ) K.Ψ) (w σ) + ‖w σ‖ ^ 2
  simp only [real_inner_add_add_self, real_inner_smul_left, real_inner_smul_right, ← real_inner_self_eq_norm_sq]; /-> ⊢ k * (k * …) + 2 * (k * inner ℝ ((K.a x σ) K.Ψ) (w σ)) + inner ℝ (w σ) (w σ) = k ^ 2 * inner ℝ ((K.a x σ) K.Ψ) ((K.a x σ) K.Ψ) + … + inner ℝ (w σ) (w σ) -/ ring
theorem semi (e he) (m o x : ℕ) (k k' d : ℝ) (hk : 0 < k') (t g : ℕ → ℕ → ℕ → ℝ) (l : ℕ → ℝ)
    (hd : (𝚺 q ≺ m, 𝚺 r s ≺ o, |g q r s - k * t q r s|) ≤ d) :
    0 ≤ (k ^ 2 + k' ^ 2) * K.γ x x + 2 * (𝚺 p ≺ m, k * l p * K.γ x (e p)) +
      2 * (𝚺 q ≺ m, 𝚺 r s ≺ o, g q r s * K.Γ x (e q) (e r) (e s)) + 2 * (d / k' * 2) ^ 2 +
      ∑ σ, ‖(𝚺 p ≺ m, l p • (K.comp e he).a p σ (K.comp e he).Ψ) + cub m o t ((K.comp e he).th σ)‖ ^ 2 := by
  have A := K.sq_bound x k fun σ => (𝚺 p ≺ m, l p • (K.comp e he).a p σ (K.comp e he).Ψ) + cub m o t ((K.comp e he).th σ)
  --> A : 0 ≤ k ^ 2 * K.γ x x + 2 * k * ∑ σ, inner ℝ ((K.a x σ) K.Ψ) (∑ p ∈ range m, l p • ((K.comp e he).a p σ) (K.comp e he).Ψ + cub m o t ((K.comp e he).th σ)) + ∑ σ, ‖∑ p ∈ range m, l p • ((K.comp e he).a p σ) (K.comp e he).Ψ + cub m o t ((K.comp e he).th σ)‖ ^ 2
  have B := K.sq_bound x k' fun σ => cub m o (fun q r s => (g q r s - k * t q r s) / k') ((K.comp e he).th σ)
  --> B : 0 ≤ k' ^ 2 * K.γ x x + 2 * k' * ∑ σ, inner ℝ ((K.a x σ) K.Ψ) (cub m o (fun q r s => (g q r s - k * t q r s) / k') ((K.comp e he).th σ)) + ∑ σ, ‖cub m o (fun q r s => (g q r s - k * t q r s) / k') ((K.comp e he).th σ)‖ ^ 2
  have e1 (q r s) : ∑ σ, inner ℝ (K.a x σ K.Ψ) ((K.comp e he).th σ q r s) = K.Γ x (e q) (e r) (e s) := K.ath ..
  have e2 : k * ∑ σ, inner ℝ (K.a x σ K.Ψ) (𝚺 p ≺ m, l p • (K.comp e he).a p σ (K.comp e he).Ψ) = 𝚺 p ≺ m, k * l p * K.γ x (e p) := by
    simp only [inner_sum, real_inner_smul_right, γ, comp]; /-> ⊢ k * ∑ σ, ∑ x_1 ∈ range m, l x_1 * inner ℝ ((K.a x σ) K.Ψ) ((K.a (e x_1) σ) K.Ψ) = ∑ p ∈ range m, k * l p * ∑ σ, inner ℝ ((K.a x σ) K.Ψ) ((K.a (e p) σ) K.Ψ) -/ sring 1 0
  have C (σ) : ‖cub m o (fun q r s => (g q r s - k * t q r s) / k') ((K.comp e he).th σ)‖ ^ 2 ≤ (d / k' * 2) ^ 2 := by
    gcongr
    --> ⊢ ‖cub m o (fun q r s => (g q r s - k * t q r s) / k') ((K.comp e he).th σ)‖ ≤ d / k' * 2
    refine le_trans ?_ (mul_le_mul_of_nonneg_right (div_le_div_of_nonneg_right hd hk.le) two_pos.le)
    --> ⊢ … ≤ (∑ q ∈ range m, ∑ r ∈ range o, ∑ s ∈ range o, |g q r s - k * t q r s|) / k' * 2
    simp only [sum_div, sum_mul]
    --> ⊢ … ≤ ∑ x ∈ range m, ∑ x_1 ∈ range o, ∑ i ∈ range o, |g x x_1 i - k * t x x_1 i| / k' * 2
    refine norm_sum_le_of_le _ fun q _ => norm_sum_le_of_le _ fun r _ => norm_sum_le_of_le _ fun s _ => ?_
    --> q : ℕ;  x✝² : q ∈ range m;  r : ℕ;  x✝¹ : r ∈ range o;  s : ℕ;  x✝ : s ∈ range o
    --> ⊢ ‖… q r s • (K.comp e he).th σ q r s‖ ≤ |g q r s - k * t q r s| / k' * 2
    rw [norm_smul, Real.norm_eq_abs, abs_div, abs_of_pos hk]
    --> ⊢ |g q r s - k * t q r s| / k' * ‖(K.comp e he).th σ q r s‖ ≤ |g q r s - k * t q r s| / k' * 2
    gcongr
    --> ⊢ ‖(K.comp e he).th σ q r s‖ ≤ 2
    refine (norm_sum_le_of_le (n := fun _ => 1) _ fun τ _ => ?_).trans (by simp)
    --> τ : Fin 2;  x✝ : τ ∈ univ
    --> ⊢ ‖((K.comp e he).c q τ) (((K.comp e he).a s τ) (((K.comp e he).a r σ) (K.comp e he).Ψ))‖ ≤ 1
    exact (K.norm_c ..).trans ((K.norm_a ..).trans ((K.norm_a ..).trans K.normΨ.le))
  simp only [inner_add_right, sum_add_distrib, in_cub, e1] at A B
  --> A : 0 ≤ k ^ 2 * K.γ x x + 2 * k * (∑ x_1, inner ℝ ((K.a x x_1) K.Ψ) (∑ p ∈ range m, l p • ((K.comp e he).a p x_1) (K.comp e he).Ψ) + ∑ x_1 ∈ range m, ∑ x_2 ∈ range o, ∑ x_3 ∈ range o, t x_1 x_2 x_3 * K.Γ x (e x_1) (e x_2) (e x_3)) + …
  --> B : 0 ≤ k' ^ 2 * K.γ x x + 2 * k' * ∑ x_1 ∈ range m, ∑ x_2 ∈ range o, ∑ x_3 ∈ range o, (g x_1 x_2 x_3 - k * t x_1 x_2 x_3) / k' * K.Γ x (e x_1) (e x_2) (e x_3) + …
  have e3 : (𝚺 q ≺ m, 𝚺 r s ≺ o, g q r s * K.Γ x (e q) (e r) (e s)) = k * (𝚺 q ≺ m, 𝚺 r s ≺ o, t q r s * K.Γ x (e q) (e r) (e s)) +
      k' * 𝚺 q ≺ m, 𝚺 r s ≺ o, (g q r s - k * t q r s) / k' * K.Γ x (e q) (e r) (e s) := by
    simp only [mul_sum, ← sum_add_distrib]; sums 0 0 0; field_simp; /-> x✝⁴ : x✝⁵ ∈ range m;  x✝² : x✝³ ∈ range o;  x✝ : x✝¹ ∈ range o  ⊢ g x✝⁵ x✝³ x✝¹ * K.Γ x (e x✝⁵) (e x✝³) (e x✝¹) = K.Γ x (e x✝⁵) (e x✝³) (e x✝¹) * (k * t x✝⁵ x✝³ x✝¹ + (g x✝⁵ x✝³ x✝¹ - k * t x✝⁵ x✝³ x✝¹)) -/ ring
  rw [Fin.sum_univ_two] at B
  --> B : 0 ≤ … + (‖cub m o … ((K.comp e he).th 0)‖ ^ 2 + ‖cub m o (fun q r s => (g q r s - k * t q r s) / k') ((K.comp e he).th 1)‖ ^ 2)
  linarith [C 0, C 1]
theorem norm_cre (B : Finset (ℕ × Fin 2)) (k : ℕ → ℝ) (hk : ∀ b ∈ B, 0 < k b.1) (v : ℕ × Fin 2 → F) :
    ‖∑ b ∈ B, K.c b.1 b.2 (v b)‖ ^ 2 ≤ ∑ b ∈ B, ‖v b‖ ^ 2 + ∑ b ∈ B, ∑ c ∈ B, k c.1 / k b.1 * ‖K.a c.1 c.2 (v b)‖ ^ 2 := by
  rw [← real_inner_self_eq_norm_sq, sum_inner]
  --> ⊢ ∑ i ∈ B, inner ℝ ((K.c i.1 i.2) (v i)) (∑ b ∈ B, (K.c b.1 b.2) (v b)) ≤ …
  simp only [inner_sum, icc, sum_sub_distrib]
  --> ⊢ ∑ x ∈ B, ∑ x_1 ∈ B, (if x.2 = x_1.2 then dl x.1 x_1.1 else 0) * inner ℝ (v x) (v x_1) - ∑ x ∈ B, ∑ x_1 ∈ B, inner ℝ ((K.a x_1.1 x_1.2) (v x)) ((K.a x.1 x.2) (v x_1)) ≤ …
  rw [sub_eq_add_neg]; refine add_le_add (le_of_eq (sum_congr rfl fun b hb => ?_)) ?_
  --> b : ℕ × Fin 2;  hb : b ∈ B
  --> ⊢ ∑ x ∈ B, (if b.2 = x.2 then dl b.1 x.1 else 0) * inner ℝ (v b) (v x) = ‖v b‖ ^ 2
  · rw [sum_eq_single_of_mem b hb]
    --> ⊢ (if b.2 = b.2 then dl b.1 b.1 else 0) * inner ℝ (v b) (v b) = ‖v b‖ ^ 2
    · simp [dl]
    --> ⊢ ∀ b_1 ∈ B, b_1 ≠ b → (if b.2 = b_1.2 then dl b.1 b_1.1 else 0) * inner ℝ (v b) (v b_1) = 0
    · intro c _ h; simp only [dl]; split_ifs <;> simp; /-> c : ℕ × Fin 2;  a✝ : c ∈ B;  h : c ≠ b;  h✝¹ : b.2 = c.2;  h✝ : b.1 = c.1  ⊢ inner ℝ (v b) (v c) = 0 -/ exact absurd (Prod.ext (Eq.symm ‹_›) (Eq.symm ‹_›)) h
  --> ⊢ -∑ x ∈ B, ∑ x_1 ∈ B, inner ℝ ((K.a x_1.1 x_1.2) (v x)) ((K.a x.1 x.2) (v x_1)) ≤ ∑ b ∈ B, ∑ c ∈ B, k c.1 / k b.1 * ‖(K.a c.1 c.2) (v b)‖ ^ 2
  · have : 0 ≤ ∑ b ∈ B, ∑ c ∈ B, (k c.1 / k b.1 * ‖K.a c.1 c.2 (v b)‖ ^ 2 + 2 * inner ℝ (K.a c.1 c.2 (v b)) (K.a b.1 b.2 (v c)) + k b.1 / k c.1 * ‖K.a b.1 b.2 (v c)‖ ^ 2) := by
      refine sum_nonneg fun b hb => sum_nonneg fun c hc => ?_
      --> b : ℕ × Fin 2;  hb : b ∈ B;  c : ℕ × Fin 2;  hc : c ∈ B
      --> ⊢ 0 ≤ k c.1 / k b.1 * ‖(K.a c.1 c.2) (v b)‖ ^ 2 + 2 * inner ℝ ((K.a c.1 c.2) (v b)) ((K.a b.1 b.2) (v c)) + k b.1 / k c.1 * ‖(K.a b.1 b.2) (v c)‖ ^ 2
      have := hk b hb; have := hk c hc
      --> this✝ : 0 < k b.1;  this : 0 < k c.1
      refine (div_nonneg (real_inner_self_nonneg (x := k c.1 • K.a c.1 c.2 (v b) + k b.1 • K.a b.1 b.2 (v c))) (by positivity : 0 ≤ k b.1 * k c.1)).trans_eq ?_
      --> ⊢ inner ℝ (k c.1 • (K.a c.1 c.2) (v b) + k b.1 • (K.a b.1 b.2) (v c)) (k c.1 • (K.a c.1 c.2) (v b) + k b.1 • (K.a b.1 b.2) (v c)) / (k b.1 * k c.1) = …
      simp only [real_inner_add_add_self, real_inner_smul_left, real_inner_smul_right, ← real_inner_self_eq_norm_sq]; /-> ⊢ (k c.1 * (k c.1 * inner ℝ ((K.a c.1 c.2) (v b)) ((K.a c.1 c.2) (v b))) + 2 * (k b.1 * (k c.1 * …)) + k b.1 * (k b.1 * inner ℝ ((K.a b.1 b.2) (v c)) ((K.a b.1 b.2) (v c)))) / (k b.1 * k c.1) = k c.1 / k b.1 * inner ℝ ((K.a c.1 c.2) (v b)) ((K.a c.1 c.2) (v b)) + 2 * inner ℝ ((K.a c.1 c.2) (v b)) ((K.a b.1 b.2) (v c)) + k b.1 / k c.1 * inner ℝ ((K.a b.1 b.2) (v c)) ((K.a b.1 b.2) (v c)) -/ field_simp
    simp only [sum_add_distrib, ← mul_sum] at this
    --> this : 0 ≤ ∑ x ∈ B, ∑ x_1 ∈ B, k x_1.1 / k x.1 * ‖(K.a x_1.1 x_1.2) (v x)‖ ^ 2 + 2 * ∑ i ∈ B, ∑ i_1 ∈ B, inner ℝ ((K.a i_1.1 i_1.2) (v i)) ((K.a i.1 i.2) (v i_1)) + ∑ x ∈ B, ∑ x_1 ∈ B, k x.1 / k x_1.1 * ‖(K.a x.1 x.2) (v x_1)‖ ^ 2
    rw [sum_comm (f := fun b c : ℕ × Fin 2 => k b.1 / k c.1 * _)] at this; /-> this : 0 ≤ … + ∑ y ∈ B, ∑ x ∈ B, k x.1 / k y.1 * ‖(K.a x.1 x.2) (v y)‖ ^ 2 -/ linarith
theorem ext_pairs (e : ℕ → ℕ) (o : ℕ) (A : Finset ℕ) (k : ℕ → ℝ) (hk : ∀ a ∈ A, 0 < k a) (t : ℕ → ℕ → ℕ → ℕ → ℝ) (ε : ℝ)
    (hε : 4 * (𝚺 p q r s ≺ o, |∑ a ∈ A, ∑ b ∈ A, k a / k b * (t a b p q * t a b r s)|) ≤ ε) :
    0 ≤ (1 + ε) * (∑ a ∈ A, k a * K.γ a a) + 2 * (∑ a ∈ A, ∑ b ∈ A, 𝚺 r s ≺ o, k a * t a b r s * K.Γ a b (e r) (e s)) +
      𝚺 p q r s ≺ o, (∑ a ∈ A, ∑ b ∈ A, k a * (t a b p q * t a b r s)) * K.Γ (e p) (e q) (e r) (e s) := by
  let P (a σ b τ) (u : F) : F := 𝚺 r s ≺ o, t a b r s • K.a (e s) τ (K.a (e r) σ u)
  have hP (a σ b τ c ρ u) : K.a c ρ (P a σ b τ u) = P a σ b τ (K.a c ρ u) := by
    simp only [P, map_sum, map_smul, K.aa c ρ (e _), map_neg, neg_neg]
  have hN (w : ℕ → ℕ → ℝ) (u) : ∑ a ∈ A, ∑ σ, ∑ b ∈ A, ∑ τ, w a b * ‖P a σ b τ u‖ ^ 2 =
      𝚺 p q r s ≺ o, (∑ a ∈ A, ∑ b ∈ A, w a b * (t a b p q * t a b r s)) * K.Γ' u (e p) (e q) (e r) (e s) := by
    simp only [← real_inner_self_eq_norm_sq]; simp only [P, inner22, Γ']; /-> ⊢ ∑ x ∈ A, ∑ x_1, ∑ x_2 ∈ A, ∑ x_3, w x x_2 * ∑ p ∈ range o, ∑ q ∈ range o, ∑ r ∈ range o, ∑ s ∈ range o, t x x_2 p q * t x x_2 r s * inner ℝ ((K.a (e q) x_3) ((K.a (e p) x_1) u)) ((K.a (e s) x_3) ((K.a (e r) x_1) u)) = ∑ p ∈ range o, ∑ q ∈ range o, ∑ r ∈ range o, ∑ s ∈ range o, … * ∑ σ, ∑ τ, inner ℝ ((K.a (e q) τ) ((K.a (e p) σ) u)) ((K.a (e s) τ) ((K.a (e r) σ) u)) -/ sring 4 4 4 4 1 2 0 0
  have h1 := sum_nonneg fun a (ha : a ∈ A) => mul_nonneg (hk a ha).le
    ((K.sq_bound a 1 fun σ => ∑ b ∈ A ×ˢ univ, K.c b.1 b.2 (P a σ b.1 b.2 K.Ψ)).trans (add_le_add le_rfl
      (sum_le_sum fun σ _ => K.norm_cre (A ×ˢ univ) k (fun b hb => hk _ (mem_product.1 hb).1) _)))
  --> h1 : 0 ≤ ∑ i ∈ A, k i * (1 ^ 2 * K.γ i i + 2 * 1 * ∑ σ, inner ℝ ((K.a i σ) K.Ψ) (∑ b ∈ A ×ˢ univ, (K.c b.1 b.2) (P i σ b.1 b.2 K.Ψ)) + ∑ i_1, (∑ b ∈ A ×ˢ univ, ‖P i i_1 b.1 b.2 K.Ψ‖ ^ 2 + ∑ b ∈ A ×ˢ univ, ∑ c ∈ A ×ˢ univ, k c.1 / k b.1 * ‖(K.a c.1 c.2) (P i i_1 b.1 b.2 K.Ψ)‖ ^ 2))
  simp only [sum_product, hP, mul_add, sum_add_distrib, one_pow, one_mul] at h1
  --> h1 : 0 ≤ ∑ x ∈ A, k x * K.γ x x + ∑ x ∈ A, k x * (2 * 1 * ∑ x_1, inner ℝ ((K.a x x_1) K.Ψ) (∑ x_2 ∈ A, ∑ x_3, (K.c x_2 x_3) (P x x_1 x_2 x_3 K.Ψ))) + (∑ x ∈ A, k x * ∑ x_1, ∑ x_2 ∈ A, ∑ x_3, ‖P x x_1 x_2 x_3 K.Ψ‖ ^ 2 + ∑ x ∈ A, k x * ∑ x_1, ∑ x_2 ∈ A, ∑ x_3, ∑ x_4 ∈ A, ∑ x_5, k x_4 / k x_2 * ‖P x x_1 x_2 x_3 ((K.a x_4 x_5) K.Ψ)‖ ^ 2)
  have h2 : ∑ a ∈ A, k a * ∑ σ, ∑ b ∈ A, ∑ τ, ∑ c ∈ A, ∑ ρ, k c / k b * ‖P a σ b τ (K.a c ρ K.Ψ)‖ ^ 2 ≤ ε * ∑ a ∈ A, k a * K.γ a a := by
    calc _ = ∑ c ∈ A, ∑ ρ, k c * ∑ a ∈ A, ∑ σ, ∑ b ∈ A, ∑ τ, k a / k b * ‖P a σ b τ (K.a c ρ K.Ψ)‖ ^ 2 := by sring 4 4 0 0 0 0
      _ ≤ ∑ c ∈ A, ∑ ρ, k c * (ε * ‖K.a c ρ K.Ψ‖ ^ 2) := by
        refine sum_le_sum fun c hc => sum_le_sum fun ρ _ => mul_le_mul_of_nonneg_left ?_ (hk c hc).le
        --> c : ℕ;  hc : c ∈ A;  ρ : Fin 2;  x✝ : ρ ∈ univ
        --> ⊢ ∑ a ∈ A, ∑ σ, ∑ b ∈ A, ∑ τ, k a / k b * ‖P a σ b τ ((K.a c ρ) K.Ψ)‖ ^ 2 ≤ ε * ‖(K.a c ρ) K.Ψ‖ ^ 2
        refine le_trans ?_ (mul_le_mul_of_nonneg_right hε (sq_nonneg _))
        --> ⊢ … ≤ (4 * ∑ p ∈ range o, ∑ q ∈ range o, ∑ r ∈ range o, ∑ s ∈ range o, |∑ a ∈ A, ∑ b ∈ A, k a / k b * (t a b p q * t a b r s)|) * ‖(K.a c ρ) K.Ψ‖ ^ 2
        rw [hN, mul_comm 4, mul_assoc]; simp only [sum_mul]
        --> ⊢ ∑ x ∈ range o, ∑ x_1 ∈ range o, ∑ x_2 ∈ range o, ∑ x_3 ∈ range o, ∑ x_4 ∈ A, ∑ i ∈ A, k x_4 / k i * (t x_4 i x x_1 * t x_4 i x_2 x_3) * K.Γ' ((K.a c ρ) K.Ψ) (e x) (e x_1) (e x_2) (e x_3) ≤ ∑ x ∈ range o, ∑ x_1 ∈ range o, ∑ x_2 ∈ range o, ∑ i ∈ range o, |∑ a ∈ A, ∑ b ∈ A, k a / k b * (t a b x x_1 * t a b x_2 i)| * (4 * ‖(K.a c ρ) K.Ψ‖ ^ 2)
        refine sum_le fun _ _ => sum_le fun _ _ => sum_le fun _ _ => sum_le fun _ _ => (le_abs_self _).trans ?_
        --> x✝⁶ : x✝⁷ < o;  x✝⁴ : x✝⁵ < o;  x✝² : x✝³ < o;  x✝ : x✝¹ < o
        --> ⊢ |∑ x ∈ A, ∑ i ∈ A, k x / k i * (t x i x✝⁷ x✝⁵ * t x i x✝³ x✝¹) * K.Γ' ((K.a c ρ) K.Ψ) (e x✝⁷) (e x✝⁵) (e x✝³) (e x✝¹)| ≤ |∑ a ∈ A, ∑ b ∈ A, k a / k b * (t a b x✝⁷ x✝⁵ * t a b x✝³ x✝¹)| * (4 * ‖(K.a c ρ) K.Ψ‖ ^ 2)
        simp only [← sum_mul]; rw [abs_mul]; gcongr; /-> ⊢ |K.Γ' ((K.a c ρ) K.Ψ) (e x✝⁷) (e x✝⁵) (e x✝³) (e x✝¹)| ≤ 4 * ‖(K.a c ρ) K.Ψ‖ ^ 2 -/ exact K.abs_Γ' ..
      _ = _ := by simp only [γ, real_inner_self_eq_norm_sq]; /-> ⊢ ∑ c ∈ A, ∑ ρ, k c * (ε * ‖(K.a c ρ) K.Ψ‖ ^ 2) = ε * ∑ x ∈ A, k x * ∑ x_1, ‖(K.a x x_1) K.Ψ‖ ^ 2 -/ sring 0 0
  have h3 : ∑ a ∈ A, k a * ∑ σ, ∑ b ∈ A, ∑ τ, ‖P a σ b τ K.Ψ‖ ^ 2 = ∑ a ∈ A, ∑ σ, ∑ b ∈ A, ∑ τ, k a * ‖P a σ b τ K.Ψ‖ ^ 2 := by simp only [mul_sum]
  have h4 : ∑ a ∈ A, k a * (2 * 1 * ∑ σ, inner ℝ (K.a a σ K.Ψ) (∑ b ∈ A, ∑ τ, K.c b τ (P a σ b τ K.Ψ))) =
      2 * (∑ a ∈ A, ∑ b ∈ A, 𝚺 r s ≺ o, k a * t a b r s * K.Γ a b (e r) (e s)) := by
    simp only [inner_sum, adj', P, real_inner_smul_right, Γ, Γ']; /-> ⊢ ∑ x ∈ A, k x * (2 * 1 * ∑ x_1, ∑ x_2 ∈ A, ∑ x_3, ∑ x_4 ∈ range o, ∑ x_5 ∈ range o, t x x_2 x_4 x_5 * inner ℝ ((K.a x_2 x_3) ((K.a x x_1) K.Ψ)) ((K.a (e x_5) x_3) ((K.a (e x_4) x_1) K.Ψ))) = 2 * ∑ a ∈ A, ∑ b ∈ A, ∑ r ∈ range o, ∑ s ∈ range o, k a * t a b r s * ∑ σ, ∑ τ, inner ℝ ((K.a b τ) ((K.a a σ) K.Ψ)) ((K.a (e s) τ) ((K.a (e r) σ) K.Ψ)) -/ sring 0 1 2 2 0 0
  rw [h3, h4, hN (fun a _ => k a)] at h1
  --> h1 : 0 ≤ ∑ x ∈ A, k x * K.γ x x + 2 * ∑ a ∈ A, ∑ b ∈ A, ∑ r ∈ range o, ∑ s ∈ range o, k a * t a b r s * K.Γ a b (e r) (e s) + (∑ p ∈ range o, ∑ q ∈ range o, ∑ r ∈ range o, ∑ s ∈ range o, (∑ a ∈ A, ∑ b ∈ A, k a * (t a b p q * t a b r s)) * K.Γ' K.Ψ (e p) (e q) (e r) (e s) + …)
  unfold Γ at *; linarith
end Car
end LB
end
end

-- Module Lift
section
noncomputable section
set_option maxHeartbeats 200000
namespace LB
open Finset QM QM.Fock
open QM.FockSpace (rapid_excite)
variable {ψ : Config 19 → ℝ}
def r1 (ψ : Config 19 → ℝ) (f g : Space → ℝ) : ℝ := ∑ i, rdm₁ ψ i f g
def tens (f g : Space → ℝ) (y : Config 2) : ℝ := f (y 0) * g (y 1)
def r2 (ψ : Config 19 → ℝ) (f g : Config 2 → ℝ) : ℝ := ∑ i, ∑ j ∈ Iio i, (rdm₂ ψ i j f g + rdm₂ ψ j i f g)
theorem r1_spin (f g) : r1 ψ f g = spinRdm₁ 10 ψ 0 f g + spinRdm₁ 10 ψ 1 f g := by rw [r1, sum_by_spin 10, sum2]; /-> ⊢ ∑ i with spin 10 i = 0, rdm₁ ψ i f g + ∑ i with spin 10 i = 1, rdm₁ ψ i f g = … -/ rfl
theorem r2_spin (f f' g g') : r2 ψ (tens f f') (tens g g') = 𝚺 s t ≺ 2, spinRdm₂ 10 ψ s t f f' g g' :=
  sum_pairs_by_spin 10 fun i j => rdm₂ ψ i j _ _
theorem exists_car (hP : Pauli 10 ψ) (hψ : Rapid ψ) (h1 : ∫ x, ψ x ^ 2 = 1) (n) (f : ℕ → Space → ℝ) (hf : ∀ p, Rapid (f p))
    (h : Numerics.psd n fun p q => dl p q - FS (f p) (f q)) : ∃ K : Car Fock, (∀ p < n, ∀ q < n, K.γ p q = r1 ψ (f p) (f q)) ∧
    ∀ p < n, ∀ q < n, ∀ r < n, ∀ s < n, K.Γ p q r s = r2 ψ (tens (f p) (f q)) (tens (f r) (f s)) := by
  have d (p) (σ : Fin 2) : (2 * p + σ.1) / 2 = p ∧ (2 * p + σ.1) % 2 = σ := by omega
  obtain ⟨m, a, b⟩ := exists_spinOrbitals (n := 2 * n) (· % 2) (f := fun p => f (p / 2)) (by simp) hP hψ h1 (fun _ _ => hf _) (fun x => by
    --> x : ℕ → ℝ
    refine (add_nonneg (h fun p => x (2 * p)) (h fun p => x (2 * p + 1))).trans_eq ?_
    --> ⊢ ∑ i ∈ range n, ∑ j ∈ range n, x (2 * i) * (fun p q => dl p q - FS (f p) (f q)) i j * x (2 * j) + ∑ i ∈ range n, ∑ j ∈ range n, x (2 * i + 1) * (fun p q => dl p q - FS (f p) (f q)) i j * x (2 * j + 1) = …
    simp only [sum_two, sum2, ← sum_add_distrib]
    refine sum_cg fun p _ => sum_cg fun q _ => ?_
    --> p : ℕ;  x✝¹ : p < n;  q : ℕ;  x✝ : q < n  ⊢ (long)
    simp [SpinOrbitals.δ, dl, FS, show ∀ p, (2 * p + 1) / 2 = p by omega, show 2 * p ≠ 2 * q + 1 by omega, show 2 * p + 1 ≠ 2 * q by omega])
  --> m : SpinOrbitals (fun x => x % 2) (spinCount 19 10)
  --> a : ∀ p < 2 * n, ∀ q < 2 * n, p % 2 = q % 2 → m.γ p q = spinRdm₁ 10 ψ (p % 2) (f (p / 2)) (f (q / 2))
  --> b : ∀ p < 2 * n, ∀ q < 2 * n, ∀ r < 2 * n, ∀ s < 2 * n, p % 2 = r % 2 → q % 2 = s % 2 → m.Γ p q r s = spinRdm₂ 10 ψ (p % 2) (q % 2) (f (p / 2)) (f (q / 2)) (f (r / 2)) (f (s / 2))
  refine ⟨⟨m.Ψ, fun p σ => m.a (2 * p + σ), fun p σ => m.c (2 * p + σ), m.normal, fun _ _ => m.adjoint _, fun _ _ _ _ => m.aa _ _, fun _ _ _ _ => m.cc _ _, fun p σ q τ u => ?_⟩, ?_, ?_⟩
  --> p : ℕ;  σ : Fin 2;  q : ℕ;  τ : Fin 2;  u : Fock
  --> ⊢ (m.a (2 * p + ↑σ)) ((m.c (2 * q + ↑τ)) u) = (if σ = τ then dl p q else 0) • u - (m.c (2 * q + ↑τ)) ((m.a (2 * p + ↑σ)) u)
  · rw [m.ac]; congr 2; simp only [SpinOrbitals.δ, dl, Fin.ext_iff]; /-> ⊢ (if 2 * p + ↑σ = 2 * q + ↑τ then 1 else 0) = if ↑σ = ↑τ then if p = q then 1 else 0 else 0 -/ split_ifs <;> first | rfl | omega
  --> ⊢ ∀ p < n, ∀ q < n, { Ψ := m.Ψ, a := fun p σ => m.a (2 * p + ↑σ), c := fun p σ => m.c (2 * p + ↑σ), normal := ⋯, adj := ⋯, aa := ⋯, cc := ⋯, ac := ⋯ }.γ p q = r1 ψ (f p) (f q)
  · intro p hp q hq
    --> p : ℕ;  hp : p < n;  q : ℕ;  hq : q < n
    refine (sum_congr rfl fun (σ : Fin 2) _ => a (2 * p + σ) (by omega) (2 * q + σ) (by omega) (by simp only [d])).trans ?_
    --> ⊢ ∑ σ, spinRdm₁ 10 ψ ((2 * p + ↑σ) % 2) (f ((2 * p + ↑σ) / 2)) (f ((2 * q + ↑σ) / 2)) = r1 ψ (f p) (f q)
    simp only [d]; rw [r1_spin, Fin.sum_univ_two]; /-> ⊢ spinRdm₁ 10 ψ (↑0) (f p) (f q) + spinRdm₁ 10 ψ (↑1) (f p) (f q) = spinRdm₁ 10 ψ 0 (f p) (f q) + spinRdm₁ 10 ψ 1 (f p) (f q) -/ rfl
  --> ⊢ ∀ p < n, ∀ q < n, ∀ r < n, ∀ s < n, { Ψ := m.Ψ, a := fun p σ => m.a (2 * p + ↑σ), c := fun p σ => m.c (2 * p + ↑σ), normal := ⋯, adj := ⋯, aa := ⋯, cc := ⋯, ac := ⋯ }.Γ p q r s = …
  · intro p hp q hq r hr s hs
    --> p : ℕ;  hp : p < n;  q : ℕ;  hq : q < n;  r : ℕ;  hr : r < n;  s : ℕ;  hs : s < n
    change ∑ σ : Fin 2, ∑ τ : Fin 2, m.Γ (2 * p + σ) (2 * q + τ) (2 * r + σ) (2 * s + τ) = _
    --> ⊢ ∑ σ, ∑ τ, m.Γ (2 * p + ↑σ) (2 * q + ↑τ) (2 * r + ↑σ) (2 * s + ↑τ) = r2 ψ (tens (f p) (f q)) (tens (f r) (f s))
    refine (sum_congr (s₁ := univ) rfl fun (σ : Fin 2) _ => sum_congr (s₁ := univ) rfl fun (τ : Fin 2) _ => b (2 * p + σ) (by omega) (2 * q + τ) (by omega) (2 * r + σ) (by omega) (2 * s + τ) (by omega) (by simp only [d]) (by simp only [d])).trans ?_
    --> ⊢ ∑ σ, ∑ τ, spinRdm₂ 10 ψ ((2 * p + ↑σ) % 2) ((2 * q + ↑τ) % 2) (f ((2 * p + ↑σ) / 2)) (f ((2 * q + ↑τ) / 2)) (f ((2 * r + ↑σ) / 2)) (f ((2 * s + ↑τ) / 2)) = …
    simp only [d, r2_spin, sum_range]
def L1 (ψ : Config 19 → ℝ) (q : (Space → ℝ) → ℝ) (Q : ℝ) : Prop := ∃ R : Fin 19 → ℝ, (∀ i, (Slice.one i).Lifts ψ q (R i)) ∧ Q = ∑ i, R i
theorem L1.add {q r Q R} (a : L1 ψ q Q) (b : L1 ψ r R) : L1 ψ (fun u => q u + r u) (Q + R) := …  -- left out, as it's much like another proof
theorem L1.mul {q Q} (a : L1 ψ q Q) (c : ℝ) : L1 ψ (fun u => c * q u) (c * Q) := by
  obtain ⟨A, a, rfl⟩ := a; /-> A : Fin 19 → ℝ;  a : ∀ (i : Fin 19), (Slice.one i).Lifts ψ q (A i)  ⊢ L1 ψ (fun u => c * q u) (c * ∑ i, A i) -/ exact ⟨_, fun i => (a i).const_mul c, mul_sum ..⟩
theorem L1.sum (s : Finset ℕ) {q : ℕ → _} {Q : ℕ → ℝ} (h : ∀ a, L1 ψ (q a) (Q a)) : L1 ψ (fun u => ∑ a ∈ s, q a u) (∑ a ∈ s, Q a) := by
  choose A a e using h; /-> A : ℕ → Fin 19 → ℝ;  a : ∀ (a : ℕ) (i : Fin 19), (Slice.one i).Lifts ψ (q a) (A a i);  e : ∀ (a : ℕ), Q a = ∑ i, A a i -/ exact ⟨_, fun i => .sum s fun k _ => a k i, by simp only [e]; /-> ⊢ ∑ x ∈ s, ∑ i, A x i = ∑ i, ∑ a ∈ s, A a i -/ exact sum_comm⟩
theorem L1.le {q r Q R} (hψ : Test ψ) (a : L1 ψ q Q) (b : L1 ψ r R) (h : ∀ u, Trial u → q u ≤ r u) : Q ≤ R := by
  obtain ⟨A, a, rfl⟩ := a; obtain ⟨B, b, rfl⟩ := b; /-> A : Fin 19 → ℝ;  a : ∀ (i : Fin 19), (Slice.one i).Lifts ψ q (A i);  B : Fin 19 → ℝ;  b : ∀ (i : Fin 19), (Slice.one i).Lifts ψ r (B i)  ⊢ ∑ i, A i ≤ ∑ i, B i -/ exact sum_le_sum fun i _ => (a i).le (b i) fun x => h _ (Slice.test _ hψ x).trial
theorem L1.ov (hψ : Test ψ) {f g} (hf : Trial f) (hg : Trial g) : L1 ψ (fun u => FS f u * FS g u) (r1 ψ f g) :=
  ⟨_, fun i => (Slice.one i).lifts_overlaps hψ.rapid hf.weight hg.weight, by simp only [r1, Slice.one_rdm]⟩
theorem L1.pot (hψ : Test ψ) {V} (hV : Weight V) : L1 ψ (fun u => FP V u u) (∑ i, ∫ x, V (x i) * ψ x ^ 2) := by
  simp only [FP, ← sq]; /-> ⊢ L1 ψ (fun u => ∫ (x : Space), V x * u x ^ 2) (∑ i, ∫ (x : Config 19), V (x i) * ψ x ^ 2) -/ exact ⟨_, fun i => (Slice.one i).lifts_mean hψ.rapid hV, rfl⟩
theorem L1.nrm (hψ : Test ψ) (h1 : ∫ x, ψ x ^ 2 = 1) : L1 ψ (fun u => FS u u) 19 := by
  simp only [FS, ← sq]; /-> ⊢ L1 ψ (fun u => ∫ (x : Space), u x ^ 2) 19 -/ exact ⟨_, fun i => (Slice.one i).lifts_sq hψ.rapid, by simp [h1]⟩
theorem L1.kin (hψ : Test ψ) : L1 ψ (fun u => (∫ y, gradSq u y) / 2) (∑ i, (∫ x, gradSqOf i ψ x) / 2) :=
  ⟨_, fun i => by simpa only [one_mul] using (lifts_gradSq hψ i (.const 1)).div_const 2, rfl⟩
def L2 (ψ : Config 19 → ℝ) (q : (Config 2 → ℝ) → ℝ) (Q : ℝ) : Prop := ∃ R : Fin 19 → Fin 19 → ℝ,
  (∀ i j h, (Slice.several ![i, j] h).Lifts ψ q (R i j)) ∧ Q = ∑ i, ∑ j ∈ Iio i, (R i j + R j i)
theorem L2.add {q r Q R} (a : L2 ψ q Q) (b : L2 ψ r R) : L2 ψ (fun u => q u + r u) (Q + R) := by
  obtain ⟨A, a, rfl⟩ := a; obtain ⟨B, b, rfl⟩ := b; /-> A : Fin 19 → Fin 19 → ℝ;  a : ∀ (i j : Fin 19) (h : Function.Injective ![i, j]), (Slice.several ![i, j] h).Lifts ψ q (A i j);  B : Fin 19 → Fin 19 → ℝ;  b : ∀ (i j : Fin 19) (h : Function.Injective ![i, j]), (Slice.several ![i, j] h).Lifts ψ r (B i j)  ⊢ L2 ψ (fun u => q u + r u) (∑ i, ∑ j < i, (A i j + A j i) + ∑ i, ∑ j < i, (B i j + B j i)) -/ exact ⟨_, fun i j h => (a i j h).add (b i j h), by simp only [← sum_add_distrib]; /-> ⊢ ∑ x, ∑ x_1 < x, (A x x_1 + A x_1 x + (B x x_1 + B x_1 x)) = ∑ i, ∑ j < i, (A i j + B i j + (A j i + B j i)) -/ sring 0 0⟩
theorem L2.mul {q Q} (a : L2 ψ q Q) (c : ℝ) : L2 ψ (fun u => c * q u) (c * Q) := by
  obtain ⟨A, a, rfl⟩ := a; exact ⟨_, fun i j h => (a i j h).const_mul c, by sring 0 0⟩
theorem L2.sum (s : Finset ℕ) {q : ℕ → _} {Q : ℕ → ℝ} (h : ∀ a, L2 ψ (q a) (Q a)) : L2 ψ (fun u => ∑ a ∈ s, q a u) (∑ a ∈ s, Q a) := …  -- left out, as it's much like another proof
theorem L2.le {q r Q R} (hψ : Test ψ) (a : L2 ψ q Q) (b : L2 ψ r R) (h : ∀ u, Rapid u → q u ≤ r u) : Q ≤ R := by
  obtain ⟨A, a, rfl⟩ := a; obtain ⟨B, b, rfl⟩ := b
  --> A : Fin 19 → Fin 19 → ℝ
  --> a : ∀ (i j : Fin 19) (h : Function.Injective ![i, j]), (Slice.several ![i, j] h).Lifts ψ q (A i j)
  --> B : Fin 19 → Fin 19 → ℝ
  --> b : ∀ (i j : Fin 19) (h : Function.Injective ![i, j]), (Slice.several ![i, j] h).Lifts ψ r (B i j)
  --> ⊢ ∑ i, ∑ j < i, (A i j + A j i) ≤ ∑ i, ∑ j < i, (B i j + B j i)
  have k (i j) (n : i ≠ j) := (a i j (Slice.injective_pair n)).le (b i j _) fun x => h _ (Slice.test _ hψ x).rapid
  --> k : ∀ (i j : Fin 19), i ≠ j → A i j ≤ B i j
  exact sum_le_sum fun i _ => sum_le_sum fun j hj => add_le_add (k _ _ (mem_Iio.1 hj).ne') (k _ _ (mem_Iio.1 hj).ne)
def ov2 (u : Config 2 → ℝ) (f g : Space → ℝ) : ℝ := ∫ y, tens f g y * u y
theorem rapid_tens {f g : Space → ℝ} (hf : Trial f) (hg : Trial g) : Rapid (tens f g) := hf.rapid.pair hg.rapid
theorem L2.ov (hψ : Test ψ) {f g f' g'} (hf : Trial f) (hf' : Trial f') (hg : Trial g) (hg' : Trial g') : L2 ψ (fun u => ov2 u f f' * ov2 u g g') (r2 ψ (tens f f') (tens g g')) :=
  ⟨fun i j => rdm₂ ψ i j (tens f f') (tens g g'), fun i j h => by
    --> ⊢ (Slice.several ![i, j] h).Lifts ψ (fun u => ov2 u f f' * ov2 u g g') ((fun i j => rdm₂ ψ i j (tens f f') (tens g g')) i j)
    have := (Slice.several ![i, j] h).lifts_overlaps hψ.rapid (rapid_tens hf hf').weight (rapid_tens hg hg').weight
    --> this : (Slice.several ![i, j] h).Lifts ψ (fun u => (∫ (y : Config (Nat.succ 0).succ), tens f f' y * u y) * ∫ (y : Config (Nat.succ 0).succ), tens g g' y * u y) ((Slice.several ![i, j] h).rdm ψ (tens f f') (tens g g'))
    rwa [Slice.pair_rdm] at this, rfl⟩
theorem L2.pot (hψ : Test ψ) {V : ℝ → ℝ} (hV : Weight fun y : Config 2 => V ‖y 0 - y 1‖) : L2 ψ (fun u => ∫ y, V ‖y 0 - y 1‖ * u y ^ 2) (2 * ∑ i, ∑ j ∈ Iio i, ∫ x, V ‖x i - x j‖ * ψ x ^ 2) :=
  ⟨fun i j => ∫ x, V ‖x i - x j‖ * ψ x ^ 2, fun i j h => (Slice.several ![i, j] h).lifts_mean hψ.rapid hV, by
    --> ⊢ 2 * ∑ i, ∑ j < i, ∫ (x : Config 19), V ‖x i - x j‖ * ψ x ^ 2 = ∑ i, ∑ j < i, ((fun i j => ∫ (x : Config 19), V ‖x i - x j‖ * ψ x ^ 2) i j + (fun i j => ∫ (x : Config 19), V ‖x i - x j‖ * ψ x ^ 2) j i)
    simp only [mul_sum]; refine sum_congr rfl fun i _ => sum_congr rfl fun j _ => ?_
    --> i : Fin 19;  x✝¹ : i ∈ univ;  j : Fin 19;  x✝ : j ∈ Iio i
    --> ⊢ 2 * … = (∫ (x : Config 19), V ‖x i - x j‖ * ψ x ^ 2) + ∫ (x : Config 19), V ‖x j - x i‖ * ψ x ^ 2
    rw [two_mul]; congr 2; ext x; /-> x : Config 19  ⊢ V ‖x i - x j‖ * ψ x ^ 2 = V ‖x j - x i‖ * ψ x ^ 2 -/ rw [norm_sub_rev]⟩
theorem pauli_excite (hP : Pauli 10 ψ) (s f g) : Pauli 10 (excite 10 s f g ψ) := by
  intro i j ne h x
  --> i j : Fin 19;  ne : i ≠ j;  h : ↑i < 10 ↔ ↑j < 10;  x : Fin 19 → Space
  --> ⊢ excite 10 s f g ψ (x ∘ ⇑(Equiv.swap i j)) = -excite 10 s f g ψ x
  simp only [excite, ← sum_neg_distrib]
  --> ⊢ ∑ i_1 with spin 10 i_1 = s, f ((x ∘ ⇑(Equiv.swap i j)) i_1) * ∫ (y : Space), g y * ψ (Function.update (x ∘ ⇑(Equiv.swap i j)) i_1 y) = ∑ x_1 with spin 10 x_1 = s, -(f (x x_1) * ∫ (y : Space), g y * ψ (Function.update x x_1 y))
  refine sum_equiv (Equiv.swap i j) (fun k => ?_) fun k _ => ?_
  --> k : Fin 19  ⊢ k ∈ {i | spin 10 i = s} ↔ (Equiv.swap i j) k ∈ {i | spin 10 i = s}
  · simp only [mem_filter, mem_univ, true_and, Equiv.swap_apply_def]; /-> ⊢ spin 10 k = s ↔ spin 10 (if k = i then j else if k = j then i else k) = s -/ split_ifs <;> simp_all [spin]
  --> k : Fin 19;  x✝ : k ∈ {i | spin 10 i = s}
  --> ⊢ f ((x ∘ ⇑(Equiv.swap i j)) k) * ∫ (y : Space), g y * ψ (Function.update (x ∘ ⇑(Equiv.swap i j)) k y) = -(f (x ((Equiv.swap i j) k)) * ∫ (y : Space), g y * ψ (Function.update x ((Equiv.swap i j) k) y))
  · rw [← mul_neg, ← integral_neg]; congr 2; ext y
    --> y : Space
    --> ⊢ g y * ψ (Function.update (x ∘ ⇑(Equiv.swap i j)) k y) = -(g y * ψ (Function.update x ((Equiv.swap i j) k) y))
    rw [← mul_neg, ← hP i j ne h, Function.update_comp_equiv]; /-> ⊢ … = g y * ψ (Function.update (x ∘ ⇑(Equiv.swap i j)) ((Equiv.symm (Equiv.swap i j)) ((Equiv.swap i j) k)) y) -/ simp
def ex (ψ : Config 19 → ℝ) (f g : Space → ℝ) (x : Config 19) : ℝ := excite 10 0 g f ψ x + excite 10 1 g f ψ x
theorem rapid_ex (hψ : Rapid ψ) {f g} (hf : Rapid f) (hg : Rapid g) : Rapid (ex ψ f g) := (rapid_excite 0 hg hf hψ).add (rapid_excite 1 hg hf hψ)
theorem int_ex {φ} (hP : Pauli 10 φ) (hφ : Rapid φ) (hψ : Rapid ψ) {f g} (hf : Rapid f) (hg : Rapid g) :
    ∫ x, φ x * ex ψ f g x = 𝚺 s ≺ 2, inner ℝ (embed 10 φ) (create s g (destroy s f (embed 10 ψ))) := by
  have r (s) := rapid_excite (up := 10) s hg hf hψ
  --> r : ∀ (s : ℕ), Rapid (excite 10 s g f ψ)
  simp only [create_destroy_embed _ hψ hg hf, inner_embed hP hφ (r _), sum2, ex, mul_add]
  --> ⊢ ∫ (x : Fin 19 → Space), φ x * excite 10 0 g f ψ x + φ x * excite 10 1 g f ψ x = (∫ (x : Config 19), φ x * excite 10 0 g f ψ x) + ∫ (x : Config 19), φ x * excite 10 1 g f ψ x
  exact integral_add (hφ.mul_slow (r 0).slow).integrable (hφ.mul_slow (r 1).slow).integrable
theorem inner_create' (s f) (u w : Fock) : inner ℝ u (create s f w) = inner ℝ (destroy s f u) w := by
  rw [real_inner_comm, inner_create, real_inner_comm]
theorem ex_ex (hP : Pauli 10 ψ) (hψ : Rapid ψ) {p q r s} (hp : Rapid p) (hq : Rapid q) (hr : Rapid r) (hs : Rapid s) :
    ∫ x, ex ψ p q x * ex ψ r s x = FS q s * r1 ψ p r + r2 ψ (tens p s) (tens q r) := by
  have R (σ) := rapid_excite (up := 10) σ hq hp hψ
  --> R : ∀ (σ : ℕ), Rapid (excite 10 σ q p ψ)
  have k (σ τ) : inner ℝ (embed 10 (excite 10 σ q p ψ)) (create τ s (destroy τ r (embed 10 ψ))) = (if σ = τ then FS q s * spinRdm₁ 10 ψ σ p r else 0) + spinRdm₂ 10 ψ σ τ p s q r := by
    rw [← create_destroy_embed _ hψ hq hp, inner_create, destroy_create _ _ _ hq hs, inner_sub_right, inner_create', real_inner_smul_right, destroy_destroy σ τ, inner_neg_right, inner_destroy₂ _ _ hP hψ hp hs hq hr, sub_neg_eq_add]
    --> ⊢ (if σ = τ then ∫ (y : Space), q y * s y else 0) * inner ℝ ((destroy σ p) (embed 10 ψ)) ((destroy τ r) (embed 10 ψ)) + spinRdm₂ 10 ψ σ τ p s q r = …
    split_ifs with h
    --> h : σ = τ
    --> ⊢ (∫ (y : Space), q y * s y) * … + spinRdm₂ 10 ψ σ τ p s q r = FS q s * spinRdm₁ 10 ψ σ p r + spinRdm₂ 10 ψ σ τ p s q r
    · rw [h, inner_destroy₁ _ hP hψ hp hr]; /-> ⊢ (∫ (y : Space), q y * s y) * spinRdm₁ 10 ψ τ p r + spinRdm₂ 10 ψ τ τ p s q r = FS q s * spinRdm₁ 10 ψ τ p r + spinRdm₂ 10 ψ τ τ p s q r -/ rfl
    --> h : ¬σ = τ  ⊢ 0 * … + spinRdm₂ 10 ψ σ τ p s q r = 0 + spinRdm₂ 10 ψ σ τ p s q r
    · rw [zero_mul]
  simp only [ex.eq_1 ψ p q, add_mul]
  --> ⊢ ∫ (x : Config 19), excite 10 0 q p ψ x * ex ψ r s x + excite 10 1 q p ψ x * ex ψ r s x = …
  rw [integral_add ((R 0).mul_slow (rapid_ex hψ hr hs).slow).integrable ((R 1).mul_slow (rapid_ex hψ hr hs).slow).integrable]
  --> ⊢ (∫ (a : Config 19), excite 10 0 q p ψ a * ex ψ r s a) + ∫ (a : Config 19), excite 10 1 q p ψ a * ex ψ r s a = …
  simp only [int_ex (pauli_excite hP _ _ _) (R _) hψ hr hs, k, r1_spin, r2_spin, sum2]; simp; /-> ⊢ FS q s * spinRdm₁ 10 ψ 0 p r + spinRdm₂ 10 ψ 0 0 p s q r + spinRdm₂ 10 ψ 0 1 p s q r + (spinRdm₂ 10 ψ 1 0 p s q r + (FS q s * spinRdm₁ 10 ψ 1 p r + spinRdm₂ 10 ψ 1 1 p s q r)) = FS q s * (spinRdm₁ 10 ψ 0 p r + spinRdm₁ 10 ψ 1 p r) + (spinRdm₂ 10 ψ 0 0 p s q r + spinRdm₂ 10 ψ 0 1 p s q r + (spinRdm₂ 10 ψ 1 0 p s q r + spinRdm₂ 10 ψ 1 1 p s q r)) -/ ring
theorem psi_ex (hP : Pauli 10 ψ) (hψ : Rapid ψ) {p q} (hp : Rapid p) (hq : Rapid q) : ∫ x, ψ x * ex ψ p q x = ∫ x, ψ x * ex ψ q p x := by
  rw [int_ex hP hψ hψ hp hq, int_ex hP hψ hψ hq hp]; sums 0; /-> x✝¹ : ℕ;  x✝ : x✝¹ ∈ range 2  ⊢ inner ℝ (embed 10 ψ) ((create x✝¹ q) ((destroy x✝¹ p) (embed 10 ψ))) = inner ℝ (embed 10 ψ) ((create x✝¹ p) ((destroy x✝¹ q) (embed 10 ψ))) -/ rw [inner_create', inner_create', real_inner_comm]
theorem num_ex (hP : Pauli 10 ψ) (hψ : Rapid ψ) {v : Space → ℝ} (hv : Measurable v) {C} (hC : ∀ y, |v y| ≤ C) {p q} (hp : Rapid p) (hq : Rapid q) :
    (∫ x, (∑ i, v (x i)) * ψ x * ex ψ p q x) - r1 ψ (fun y => v y * q y) p = (∫ x, (∑ i, v (x i)) * ψ x * ex ψ q p x) - r1 ψ (fun y => v y * p y) q := by
  have sv := Slow.of_bounded hv C hC
  --> sv : Slow v
  have key {p q} (hp : Rapid p) (hq : Rapid q) : (∫ x, (∑ i, v (x i)) * ψ x * ex ψ p q x) - r1 ψ (fun y => v y * q y) p =
      𝚺 t s ≺ 2, inner ℝ (number t v (destroy s q (embed 10 ψ))) (destroy s p (embed 10 ψ)) := by
    have R (t) : Rapid fun x : Config 19 => (∑ i with spin 10 i = t, v (x i)) * ψ x := by fun_prop
    have P (t) : Pauli 10 fun x : Config 19 => (∑ i with spin 10 i = t, v (x i)) * ψ x := fun i j ne h x => by
      --> t : ℕ;  i j : Fin 19;  ne : i ≠ j;  h : ↑i < 10 ↔ ↑j < 10;  x : Fin 19 → Space
      --> ⊢ (fun x => (∑ i with spin 10 i = t, v (x i)) * ψ x) (x ∘ ⇑(Equiv.swap i j)) = -(fun x => (∑ i with spin 10 i = t, v (x i)) * ψ x) x
      simp only [hP i j ne h, mul_neg]; congr 2
      --> ⊢ ∑ i_1 with spin 10 i_1 = t, v ((x ∘ ⇑(Equiv.swap i j)) i_1) = ∑ i with spin 10 i = t, v (x i)
      refine sum_equiv (Equiv.swap i j) (fun k => ?_) fun k _ => rfl
      --> k : Fin 19  ⊢ k ∈ {i | spin 10 i = t} ↔ (Equiv.swap i j) k ∈ {i | spin 10 i = t}
      simp only [mem_filter, mem_univ, true_and, Equiv.swap_apply_def]; /-> ⊢ spin 10 k = t ↔ spin 10 (if k = i then j else if k = j then i else k) = t -/ split_ifs <;> simp_all [spin]
    simp only [fun x : Config 19 => sum_by_spin 10 fun i => v (x i), sum_mul (range 2)]
    --> ⊢ (∫ (x : Config 19), ∑ i ∈ range 2, (∑ i with spin 10 i = i, v (x i)) * ψ x * ex ψ p q x) - r1 ψ (fun y => v y * q y) p = …
    rw [integral_finsetSum _ fun t _ => ((R t).mul_slow (rapid_ex hψ hp hq).slow).integrable]
    --> ⊢ (∑ i ∈ range 2, ∫ (a : Config 19), (∑ i with spin 10 i = i, v (a i)) * ψ a * ex ψ p q a) - r1 ψ (fun y => v y * q y) p = …
    simp only [fun t => int_ex (P t) (R t) hψ hp hq, ← number_embed _ hψ hv hC, inner_create', number_destroy _ _ _ hq hv hC, inner_sub_left, sum2, r1_spin]
    simp only [if_true, zero_ne_one, one_ne_zero, if_false, inner_zero_left, inner_destroy₁ _ hP hψ (hq.slow_mul sv) hp]; ring
  rw [key hp hq, key hq hp]; sums 0 0; /-> x✝³ : ℕ;  x✝² : x✝³ ∈ range 2;  x✝¹ : ℕ;  x✝ : x✝¹ ∈ range 2  ⊢ inner ℝ ((number x✝³ v) ((destroy x✝¹ q) (embed 10 ψ))) ((destroy x✝¹ p) (embed 10 ψ)) = inner ℝ ((number x✝³ v) ((destroy x✝¹ p) (embed 10 ψ))) ((destroy x✝¹ q) (embed 10 ψ)) -/ rw [inner_number _ _ _ hv hC, real_inner_comm]
end LB
end
end

-- Module Mb
section
noncomputable section
set_option maxHeartbeats 200000
namespace LB
open Finset QM Real Numerics
def MD (N : ℕ → ℕ) : Finset ℕ := (range (N 0)).image (2 * ·) ∪ (range (N 1)).image (2 * · + 1)
theorem mem_MD {N p} : p ∈ MD N ↔ p / 2 < N (p % 2) := by
  simp only [MD, mem_union, mem_image, mem_range]
  --> ⊢ ((∃ a < N 0, 2 * a = p) ∨ ∃ a < N 1, 2 * a + 1 = p) ↔ p / 2 < N (p % 2)
  constructor
  --> ⊢ ((∃ a < N 0, 2 * a = p) ∨ ∃ a < N 1, 2 * a + 1 = p) → p / 2 < N (p % 2)
  · rintro (⟨a, h, rfl⟩ | ⟨a, h, rfl⟩)
    --> a : ℕ;  h : a < N 0  ⊢ 2 * a / 2 < N (2 * a % 2)
    · simpa
    --> a : ℕ;  h : a < N 1  ⊢ (2 * a + 1) / 2 < N ((2 * a + 1) % 2)
    · rw [show (2 * a + 1) % 2 = 1 by omega]; /-> ⊢ (2 * a + 1) / 2 < N 1 -/ omega
  --> ⊢ p / 2 < N (p % 2) → (∃ a < N 0, 2 * a = p) ∨ ∃ a < N 1, 2 * a + 1 = p
  · intro h; /-> h : p / 2 < N (p % 2) -/ rcases Nat.mod_two_eq_zero_or_one p with e | e <;> rw [e] at h <;> [left; right] <;> exact ⟨_, h, by omega⟩
theorem mem_MD' {N i s} (hs : s < 2) : 2 * i + s ∈ MD N ↔ i < N s := by
  rw [mem_MD, show (2 * i + s) % 2 = s by omega, show (2 * i + s) / 2 = i by omega]
theorem sum_MD (N) (f : ℕ → ℝ) : ∑ p ∈ MD N, f p = 𝚺 s ≺ 2, 𝚺 i ≺ (N s), f (2 * i + s) := by
  rw [MD, sum_union, sum_image fun _ _ _ _ h => by simpa using h, sum_image fun _ _ _ _ h => by simpa using h, sum2]
  --> ⊢ ∑ x ∈ range (N 0), f (2 * x) + ∑ x ∈ range (N 1), f (2 * x + 1) = ∑ i ∈ range (N 0), f (2 * i + 0) + ∑ i ∈ range (N 1), f (2 * i + 1)
  · rfl
  --> ⊢ Disjoint (image (fun x => 2 * x) (range (N 0))) (image (fun x => 2 * x + 1) (range (N 1)))
  · simp only [disjoint_left, mem_image]; rintro _ ⟨a, -, rfl⟩ ⟨b, -, h⟩; /-> a b : ℕ;  h : 2 * b + 1 = 2 * a  ⊢ False -/ omega
theorem mE_mem (H : Ky.Facts) {q} (h : q < mm) : mE q ∈ MD nS := mem_MD.2 ((mE_lt h).trans_le (H.1 _ (m2 _)).1)
theorem slow_Vl {N} (i j : Fin N) : Slow fun x : Config N => Vl ‖x i - x j‖ :=
  Slow.sum _ fun k _ => Slow.const_mul (Slow.of_bounded (by fun_prop) 1 fun x => by
    --> ⊢ |rexp (-la k * ‖x i - x j‖ ^ 2)| ≤ 1
    rw [abs_of_pos (exp_pos _), exp_le_one_iff]; nlinarith [la_pos k, sq_nonneg ‖x i - x j‖]) _
theorem slow_Vk {N} (i j : Fin N) (k) : Slow fun x : Config N => sc k / (‖x i - x j‖ ^ 2 + beta * ‖x i - x j‖ ^ 4 + sh k) :=
  Slow.of_bounded (by fun_prop) (sc k / (0 + sh k)) fun x => by
    --> ⊢ |sc k / (‖x i - x j‖ ^ 2 + beta * ‖x i - x j‖ ^ 4 + sh k)| ≤ sc k / (0 + sh k)
    have := sc_pos k; have := sh_pos k; have := beta_pos
    --> this✝¹ : 0 < sc k;  this✝ : 0 < sh k;  this : 0 < beta
    rw [abs_of_pos (by positivity)]; gcongr; /-> ⊢ 0 ≤ ‖x i - x j‖ ^ 2 + beta * ‖x i - x j‖ ^ 4 -/ positivity
theorem slow_Vs {N} (i j : Fin N) : Slow fun x : Config N => Vs ‖x i - x j‖ := Slow.sum _ fun k _ => slow_Vk i j k
variable {ψ : Config 19 → ℝ} {g : ℕ}
theorem the_car (O : One.Facts) (H : Ky.Facts) (hg : g < 2) (hP : Pauli 10 ψ) (hψ : Rapid ψ) (h1 : ∫ x, ψ x ^ 2 = 1) :
    ∃ K : Car Fock, (∀ p ∈ MD nS, ∀ q ∈ MD nS, K.γ p q = r1 ψ (md g p) (md g q)) ∧
    ∀ p ∈ MD nS, ∀ q ∈ MD nS, ∀ r ∈ MD nS, ∀ s ∈ MD nS, K.Γ p q r s = r2 ψ (tens (md g p) (md g q)) (tens (md g r) (md g s)) := by
  have lt {p} (h : p ∈ MD nS) : p < 2 * n0 := by have := (mem_MD.1 h).trans_le (H.1 _ (m2 _)).2; /-> this : p / 2 < n0 -/ omega
  obtain ⟨K, a, b⟩ := exists_car hP hψ h1 (2 * n0) (fun p => if p ∈ MD nS then md g p else fun _ => 0) (fun p => by split_ifs; exacts [(trial_md ..).rapid, .zero]) (fun x => by
    --> x : ℕ → ℝ
    change 0 ≤ quad _ _ x
    --> ⊢ 0 ≤ quad (2 * n0) … x
    rw [quad_sub, sub_nonneg, show dl = oI from rfl, quad_oI]
    --> ⊢ quad (2 * n0) (fun p q => …) x ≤ ∑ i ∈ range (2 * n0), x i * x i
    have sub : MD nS ⊆ range (2 * n0) := fun p h => mem_range.2 (lt h)
    refine le_trans ?_ (sum_le_sum_of_subset_of_nonneg sub fun _ _ _ => mul_self_nonneg _)
    --> ⊢ … ≤ ∑ i ∈ MD nS, x i * x i
    have := sum_le fun s hs => quad_le (O.2.2.1 g hg s hs) fun i => x (2 * i + s)
    --> this : (∑ i ∈ range 2, quad (nS i) (oT g 6 i) fun i_1 => x (2 * i_1 + i)) ≤ ∑ i ∈ range 2, quad (nS i) oI fun i_1 => x (2 * i_1 + i)
    simp only [quad_oI] at this
    --> this : … ≤ ∑ x_1 ∈ range 2, ∑ i ∈ range (nS x_1), x (2 * i + x_1) * x (2 * i + x_1)
    rw [sum_MD]; refine le_of_eq_of_le ?_ this
    --> ⊢ … = ∑ i ∈ range 2, quad (nS i) (oT g 6 i) fun i_1 => x (2 * i_1 + i)
    rw [quad, ← sum_subset sub fun p _ h => by simp [h, FS], sum_MD]
    --> ⊢ ∑ s ∈ range 2, ∑ i ∈ range (nS s), ∑ j ∈ range (2 * n0), x (2 * i + s) * FS (if 2 * i + s ∈ MD nS then md g (2 * i + s) else fun x => 0) (if j ∈ MD nS then md g j else fun x => 0) * x j = …
    refine sum_cg fun s hs => sum_cg fun i hi => ?_
    --> s : ℕ;  hs : s < 2;  i : ℕ;  hi : i < nS s
    --> ⊢ … = ∑ j ∈ range (nS s), (fun i => x (2 * i + s)) i * oT g 6 s i j * (fun i => x (2 * i + s)) j
    rw [← sum_subset sub fun p _ h => by simp [h, FS], sum_MD, sum_cg fun t ht => sum_cg (g := fun k => x (2 * i + s) * (if s = t then oT g 6 s i k else 0) * x (2 * k + t)) fun k hk => by
      --> t : ℕ;  ht : t < 2;  k : ℕ;  hk : k < nS t
      --> ⊢ x (2 * i + s) * FS … (if 2 * k + t ∈ MD nS then md g (2 * k + t) else fun x => 0) * x (2 * k + t) = (x (2 * i + s) * if s = t then oT g 6 s i k else 0) * x (2 * k + t)
      rw [← FF_psi g 6 hs ht hi hk]; simp only [mem_MD' hs, mem_MD' ht, hi, hk, if_true, md_eq _ _ hs, md_eq _ _ ht]; /-> ⊢ x (2 * i + s) * FS (psi g s i) (psi g t k) * x (2 * k + t) = x (2 * i + s) * FF g 6 (psi g s i) (psi g t k) * x (2 * k + t) -/ rfl]
    --> ⊢ ∑ i_1 ∈ range 2, ∑ i_2 ∈ range (nS i_1), (x (2 * i + s) * if s = i_1 then oT g 6 s i i_2 else 0) * x (2 * i_2 + i_1) = …
    simp only [mul_ite, ite_mul, mul_zero, zero_mul, sum_ite_irrel, sum_const_zero, sum_ite_eq, mem_range, hs, if_true])
  --> K : Car Fock
  --> a : ∀ p < 2 * n0, ∀ q < 2 * n0, K.γ p q = r1 ψ (if p ∈ MD nS then md g p else fun x => 0) (if q ∈ MD nS then md g q else fun x => 0)
  --> b : ∀ p < 2 * n0, ∀ q < 2 * n0, ∀ r < 2 * n0, ∀ s < 2 * n0, K.Γ p q r s = r2 ψ (tens (if p ∈ MD nS then md g p else fun x => 0) (if q ∈ MD nS then md g q else fun x => 0)) (tens (if r ∈ MD nS then md g r else fun x => 0) (if s ∈ MD nS then md g s else fun x => 0))
  exact ⟨K, fun p hp q hq => by simpa only [hp, hq, if_true] using a p (lt hp) q (lt hq), fun p hp q hq r hr s hs => by
    --> p : ℕ;  hp : p ∈ MD nS;  q : ℕ;  hq : q ∈ MD nS;  r : ℕ;  hr : r ∈ MD nS;  s : ℕ;  hs : s ∈ MD nS
    simpa only [hp, hq, hr, hs, if_true] using b p (lt hp) q (lt hq) r (lt hr) s (lt hs)⟩
def HI {N} (f : Config N → ℝ) (v : ℝ) : Prop := Integrable f ∧ ∫ x, f x = v
section
variable {N : ℕ} {f h : Config N → ℝ} {v w : ℝ}
theorem HI.of (a : Rapid f) : HI f (∫ x, f x) := ⟨a.integrable, rfl⟩
theorem HI.add (a : HI f v) (b : HI h w) : HI (fun x => f x + h x) (v + w) := ⟨a.1.add b.1, by rw [integral_add a.1 b.1, a.2, b.2]⟩
theorem HI.mul (a : HI f v) (c : ℝ) : HI (fun x => c * f x) (c * v) := ⟨a.1.const_mul c, by rw [integral_const_mul, a.2]⟩
theorem HI.sum {ι : Type} (s : Finset ι) {f : ι → Config N → ℝ} {v : ι → ℝ} (a : ∀ i, HI (f i) (v i)) : HI (fun x => ∑ i ∈ s, f i x) (∑ i ∈ s, v i) :=
  ⟨integrable_finsetSum _ fun i _ => (a i).1, by rw [integral_finsetSum _ fun i _ => (a i).1]; simp only [(a _).2]⟩
theorem HI.congr (a : HI f v) (e : ∀ x, f x = h x) (e' : v = w) : HI h w := funext e ▸ e' ▸ a
theorem HI.le (a : HI f v) (b : HI h w) (e : ∀ᵐ x, f x ≤ h x) : v ≤ w := a.2 ▸ b.2 ▸ integral_mono_ae a.1 b.1 e
end
theorem kY_anti (g L p q) : kY g L q p = -kY g L p q := by
  rw [kY, kY, max_comm, min_comm, ← neg_mul]; congr 1; unfold kS; /-> ⊢ (if p < q then 1 else if q < p then -1 else 0) = -if q < p then 1 else if p < q then -1 else 0 -/ split_ifs <;> first | omega | simp
theorem kY_sym (g L) {f : ℕ → ℕ → ℝ} (h : ∀ p q, f p q = f q p) : (𝚺 p q ≺ mm, kY g L p q * f p q) = 0 := by
  have : (𝚺 p q ≺ mm, kY g L p q * f p q) = -1 * 𝚺 p q ≺ mm, kY g L p q * f p q := by simp only [mul_sum]; sums 1 0; rw [kY_anti, h]; /-> x✝² : x✝³ ∈ range mm;  x✝ : x✝¹ ∈ range mm  ⊢ -kY g L x✝³ x✝¹ * f x✝³ x✝¹ = -1 * (kY g L x✝³ x✝¹ * f x✝³ x✝¹) -/ ring
  linarith
theorem kYY_eq (g p q r s) : kYY g p q r s = 𝚺 L M ≺ (2 * kN), kK g L M * (kY g L p q * kY g M r s) := by
  simp only [kYY, kYY0, min_le_max, and_self, if_true, kKY, one_ne_zero, if_false, kY]; /-> ⊢ kS p q * kS r s * ∑ x ∈ range (2 * kN), kY1 g x (max p q) (min p q) * ∑ M ∈ range (2 * kN), kK g x M * kY1 g M (max r s) (min r s) = ∑ L ∈ range (2 * kN), ∑ M ∈ range (2 * kN), kK g L M * (kS p q * kY1 g L (max p q) (min p q) * (kS r s * kY1 g M (max r s) (min r s))) -/ sring 0 0
theorem reduce (P : Pw.Facts) (O : One.Facts) (H : Ky.Facts) (hg : g < 2) (S : (molecule 19 10 (nucs g)).IsState ψ) : ∃ (K : Car Fock) (VS : ℝ),
    kC0 g + (𝚺 s ≺ 2, 𝚺 i k ≺ (nS s), oMt g s i k * K.γ (2 * i + s) (2 * k + s)) + (𝚺 s ≺ 2, 𝚺 i ≺ (nS s), 𝚺 p ≺ mm, kM g p s i * K.γ (2 * i + s) (mE p)) + (𝚺 L ≺ (2 * kN), kTau g L) * (𝚺 s ≺ 2, 𝚺 i ≺ (nS s), K.γ (2 * i + s) (2 * i + s)) -
      (K.comp mE mE_inj).ev2 mm (kLeak g) - ((K.comp mE mE_inj).ev2 mm (kYS g) + (K.comp mE mE_inj).ev4 mm fun p q r s => kYY g p r s q) / 2 + VS ≤ (molecule 19 10 (nucs g)).energy ψ ∧
    ∀ G W : ℕ → ℕ → ℕ → ℕ → ℝ, (∀ u : Config 2 → ℝ, Rapid u →
      2 * (∑ a ∈ MD nS, ∑ b ∈ MD nS, 𝚺 r s ≺ mm, G a b r s * (ov2 u (md g a) (md g b) * ov2 u (md g (mE r)) (md g (mE s)))) ≤
      (∫ y, Vs ‖y 0 - y 1‖ * u y ^ 2) + 𝚺 p q r s ≺ mm, W p q r s * (ov2 u (md g (mE p)) (md g (mE q)) * ov2 u (md g (mE r)) (md g (mE s)))) →
      2 * (∑ a ∈ MD nS, ∑ b ∈ MD nS, 𝚺 r s ≺ mm, G a b r s * K.Γ a b (mE r) (mE s)) ≤ 2 * VS + (K.comp mE mE_inj).ev4 mm W := by
  obtain ⟨s1, s2, hP, h1⟩ := S
  --> s1 : ContDiff ℝ (↑⊤) ψ;  s2 : HasCompactSupport ψ;  hP : (molecule 19 10 (nucs g)).Allowed ψ
  --> h1 : ∫ (x : Fin 19 → Space), ψ x ^ 2 = 1
  have T : Test ψ := ⟨s1, s2⟩
  have R := T.rapid
  --> R : Rapid ψ
  replace hP : Pauli 10 ψ := hP
  obtain ⟨K, ka, kb⟩ := the_car O H hg hP R h1
  --> K : Car Fock;  ka : ∀ p ∈ MD nS, ∀ q ∈ MD nS, K.γ p q = r1 ψ (md g p) (md g q)
  --> kb : ∀ p ∈ MD nS, ∀ q ∈ MD nS, ∀ r ∈ MD nS, ∀ s ∈ MD nS, K.Γ p q r s = r2 ψ (tens (md g p) (md g q)) (tens (md g r) (md g s))
  have ka' {p q} (hp : p < mm) (hq : q < mm) : (K.comp mE mE_inj).γ p q = _ := ka _ (mE_mem H hp) _ (mE_mem H hq)
  --> ka' : ∀ {p q : ℕ}, p < mm → q < mm → (K.comp mE mE_inj).γ p q = r1 ψ (md g (mE p)) (md g (mE q))
  have kb' {p q r s} (hp : p < mm) (hq : q < mm) (hr : r < mm) (hs : s < mm) : (K.comp mE mE_inj).Γ p q r s = _ := kb _ (mE_mem H hp) _ (mE_mem H hq) _ (mE_mem H hr) _ (mE_mem H hs)
  --> kb' : ∀ {p q r s : ℕ}, p < mm → q < mm → r < mm → s < mm → (K.comp mE mE_inj).Γ p q r s = r2 ψ (tens (md g (mE p)) (md g (mE q))) (tens (md g (mE r)) (md g (mE s)))
  have v2 (h) : (K.comp mE mE_inj).ev2 mm h = 𝚺 p q ≺ mm, h p q * r1 ψ (md g (mE p)) (md g (mE q)) := sum_cg fun p hp => sum_cg fun q hq => by rw [ka' hp hq]
  have v4 (W) : (K.comp mE mE_inj).ev4 mm W = 𝚺 p q r s ≺ mm, W p q r s * r2 ψ (tens (md g (mE p)) (md g (mE q))) (tens (md g (mE r)) (md g (mE s))) :=
    sum_cg fun p hp => sum_cg fun q hq => sum_cg fun r hr => sum_cg fun s hs => by rw [kb' hp hq hr hs]
  have tm := trial_md g
  --> tm : ∀ (p : ℕ), Trial (md g p)
  have rm (p) := (tm (mE p)).rapid
  --> rm : ∀ (p : ℕ), Rapid (md g (mE p))
  refine ⟨K, ∑ i, ∑ j ∈ Iio i, ∫ x, Vs ‖x i - x j‖ * ψ x ^ 2, ?_, fun G W h => ?_⟩
  swap
  --> G W : ℕ → ℕ → ℕ → ℕ → ℝ
  --> h : ∀ (u : Config 2 → ℝ), Rapid u → 2 * ∑ a ∈ MD nS, ∑ b ∈ MD nS, ∑ r ∈ range mm, ∑ s ∈ range mm, G a b r s * (ov2 u (md g a) (md g b) * ov2 u (md g (mE r)) (md g (mE s))) ≤ (∫ (y : Config 2), Vs ‖y 0 - y 1‖ * u y ^ 2) + ∑ p ∈ range mm, ∑ q ∈ range mm, ∑ r ∈ range mm, ∑ s ∈ range mm, W p q r s * (ov2 u (md g (mE p)) (md g (mE q)) * ov2 u (md g (mE r)) (md g (mE s)))
  --> ⊢ … ≤ (2 * ∑ i, ∑ j < i, ∫ (x : Config 19), Vs ‖x i - x j‖ * ψ x ^ 2) + (K.comp mE mE_inj).ev4 mm W
  · have := L2.le T ((L2.sum (MD nS) fun a => .sum (MD nS) fun b => .sum (range mm) fun r => .sum (range mm) fun s => (L2.ov T (tm a) (tm b) (tm (mE r)) (tm (mE s))).mul (G a b r s)).mul 2)
      ((L2.pot T (slow_Vs 0 1).weight).add (.sum (range mm) fun p => .sum (range mm) fun q => .sum (range mm) fun r => .sum (range mm) fun s => (L2.ov T (tm (mE p)) (tm (mE q)) (tm (mE r)) (tm (mE s))).mul (W p q r s))) h
    --> this : 2 * ∑ a ∈ MD nS, ∑ a_1 ∈ MD nS, ∑ a_2 ∈ range mm, ∑ a_3 ∈ range mm, G a a_1 a_2 a_3 * r2 ψ (tens (md g a) (md g a_1)) (tens (md g (mE a_2)) (md g (mE a_3))) ≤ (2 * ∑ i, ∑ j < i, ∫ (x : Config 19), Vs ‖x i - x j‖ * ψ x ^ 2) + ∑ a ∈ range mm, ∑ a_1 ∈ range mm, ∑ a_2 ∈ range mm, ∑ a_3 ∈ range mm, W a a_1 a_2 a_3 * r2 ψ (tens (md g (mE a)) (md g (mE a_1))) (tens (md g (mE a_2)) (md g (mE a_3)))
    rw [v4]; refine le_of_eq_of_le (congrArg _ ?_) this
    --> ⊢ … = ∑ a ∈ MD nS, ∑ a_1 ∈ MD nS, ∑ a_2 ∈ range mm, ∑ a_3 ∈ range mm, G a a_1 a_2 a_3 * r2 ψ (tens (md g a) (md g a_1)) (tens (md g (mE a_2)) (md g (mE a_3)))
    exact sum_congr rfl fun a ha => sum_congr rfl fun b hb => sum_cg fun r hr => sum_cg fun s hs => by rw [kb a ha b hb _ (mE_mem H hr) _ (mE_mem H hs)]
  --> ⊢ … + ∑ i, ∑ j < i, ∫ (x : Config 19), Vs ‖x i - x j‖ * ψ x ^ 2 ≤ (molecule 19 10 (nucs g)).energy ψ
  have tf (L q) : Trial fun x => fK g L 0 x * md g (mE q) x := by fun_prop
  have A := L1.le T ((L1.sum (range 2) fun s => .sum (range (nS s)) fun i => .sum (range (nS s)) fun k => (L1.ov T (trial_psi g s i) (trial_psi g s k)).mul (oMt g s i k)).add (L1.pot T (weight_WT g)))
    ((L1.kin T).add ((L1.nrm T h1).mul (cPar g 4))) fun u hu => by
      --> u : Space → ℝ;  hu : Trial u
      --> ⊢ ∑ a ∈ range 2, ∑ a_1 ∈ range (nS a), ∑ a_2 ∈ range (nS a), oMt g a a_1 a_2 * (FS (psi g a a_1) u * FS (psi g a a_2) u) + FP (WT g) u u ≤ (∫ (y : Space), gradSq u y) / 2 + cPar g 4 * FS u u
      have := one_body P O hg hu
      --> this : QQ (oMt g) (XX g u) ≤ FT u u - FP (WT g) u u + cPar g 4 * FS u u
      rw [show QQ (oMt g) (XX g u) = 𝚺 s ≺ 2, 𝚺 i k ≺ (nS s), oMt g s i k * (FS (psi g s i) u * FS (psi g s k) u) by simp only [QQ, quad, XX]; sring 0 0 0, FT_self hu] at this
      --> this : ∑ s ∈ range 2, ∑ i ∈ range (nS s), ∑ k ∈ range (nS s), oMt g s i k * (FS (psi g s i) u * FS (psi g s k) u) ≤ (∫ (x : Space), gradSq u x) / 2 - FP (WT g) u u + cPar g 4 * FS u u
      linarith
  --> A : ∑ a ∈ range 2, ∑ a_1 ∈ range (nS a), ∑ a_2 ∈ range (nS a), oMt g a a_1 a_2 * r1 ψ (psi g a a_1) (psi g a a_2) + ∑ i, ∫ (x : Config 19), WT g (x i) * ψ x ^ 2 ≤ ∑ i, (∫ (x : Config 19), gradSqOf i ψ x) / 2 + cPar g 4 * 19
  have B := L1.le T ((L1.sum (range 2) fun s => .sum (range (nS s)) fun i => .sum (range mm) fun p => (L1.ov T (trial_psi g s i) (tm (mE p))).mul (kM g p s i)).add
    ((L1.sum (range 2) fun s => .sum (range (nS s)) fun i => L1.ov T (trial_psi g s i) (trial_psi g s i)).mul (𝚺 L ≺ (2 * kN), kTau g L)))
    (((L1.sum (range (2 * kN)) fun L => .sum (range mm) fun p => .sum (range mm) fun q => (L1.ov T (tf L q) (tm (mE p))).mul (kY g L p q)).add ((L1.nrm T h1).mul (𝚺 L ≺ (2 * kN), kTau g L))).add
      (.sum (range mm) fun p => .sum (range mm) fun q => (L1.ov T (tm (mE p)) (tm (mE q))).mul (kLeak g p q))) fun u hu => by simpa only [QQ, quad_oI, XX] using comm_bound O H hg hu
  have a0 : (𝚺 s ≺ 2, 𝚺 i ≺ (nS s), K.γ (2 * i + s) (2 * i + s)) = 𝚺 s ≺ 2, 𝚺 i ≺ (nS s), r1 ψ (psi g s i) (psi g s i) :=
    sum_cg fun s hs => sum_cg fun i hi => by rw [ka _ ((mem_MD' hs).2 hi) _ ((mem_MD' hs).2 hi), md_eq _ _ hs]
  have a1 : (𝚺 s ≺ 2, 𝚺 i k ≺ (nS s), oMt g s i k * K.γ (2 * i + s) (2 * k + s)) = 𝚺 s ≺ 2, 𝚺 i k ≺ (nS s), oMt g s i k * r1 ψ (psi g s i) (psi g s k) :=
    sum_cg fun s hs => sum_cg fun i hi => sum_cg fun k hk => by rw [ka _ ((mem_MD' hs).2 hi) _ ((mem_MD' hs).2 hk), md_eq _ _ hs, md_eq _ _ hs]
  have a2 : (𝚺 s ≺ 2, 𝚺 i ≺ (nS s), 𝚺 p ≺ mm, kM g p s i * K.γ (2 * i + s) (mE p)) = 𝚺 s ≺ 2, 𝚺 i ≺ (nS s), 𝚺 p ≺ mm, kM g p s i * r1 ψ (psi g s i) (md g (mE p)) :=
    sum_cg fun s hs => sum_cg fun i hi => sum_cg fun k hk => by rw [ka _ ((mem_MD' hs).2 hi) _ (mE_mem H hk), md_eq _ _ hs]
  rw [a0, a1, a2, v2, v2, v4]
  clear a1 a2 v2 v4 ka kb ka' kb'
  obtain ⟨c, hc⟩ := long_point g
  --> c : ℕ → ℝ
  --> hc : ∀ (x : Config 19) (Y : ℕ → ℝ) (ψ : ℝ), (∑ i, (0.1 - ∑ a ∈ range 5, LX g a 3 (x i)) - ∑ k ∈ range 7, (kJJ g k / 2 + 19 * (ld k / 2))) * ψ ^ 2 + ∑ L ∈ range (2 * kN), (∑ i, fK g L 0 (x i) - c L) * (ψ * Y L) - (∑ L ∈ range (2 * kN), ∑ M ∈ range (2 * kN), kK g L M * (Y L * Y M)) / 2 ≤ (∑ i, ∑ j < i, Vl ‖x i - x j‖) * ψ ^ 2
  --> ⊢ (long)
  obtain ⟨Y, hY⟩ : ∃ Y : Config 19 → ℕ → ℝ, ∀ x L, Y x L = 𝚺 p q ≺ mm, kY g L p q * ex ψ (md g (mE p)) (md g (mE q)) x := ⟨_, fun _ _ => rfl⟩
  have re (p q) := rapid_ex R (rm p) (rm q)
  --> re : ∀ (p q : ℕ), Rapid (ex ψ (md g (mE p)) (md g (mE q)))  ⊢ (long)
  have M {V : Config 19 → ℝ} (h : Weight V) : HI (fun x => V x * ψ x ^ 2) (∫ x, V x * ψ x ^ 2) := ⟨(h.mul_rapid (R.pow 2)).integrable, rfl⟩
  have I0 : HI (fun x => ψ x ^ 2) 1 := ⟨(R.pow 2).integrable, h1⟩
  have I1 (L) : HI (fun x => (∑ i, fK g L 0 (x i) - c L) * (ψ x * Y x L)) (𝚺 p q ≺ mm, kY g L p q * r1 ψ (fun x => fK g L 0 x * md g (mE q) x) (md g (mE p))) := by
    have sl : Slow fun x : Config 19 => ∑ i, fK g L 0 (x i) := by fun_prop
    refine ((HI.sum (range mm) fun p => .sum (range mm) fun q => (HI.of ((R.slow_mul sl).mul_slow (re p q).slow)).mul (kY g L p q)).add
      ((HI.sum (range mm) fun p => .sum (range mm) fun q => (HI.of (R.mul_slow (re p q).slow)).mul (kY g L p q)).mul (-c L))).congr (fun x => ?_) ?_
    --> x : Config 19
    --> ⊢ ∑ i ∈ range mm, ∑ i_1 ∈ range mm, kY g L i i_1 * ((∑ i, fK g L 0 (x i)) * ψ x * ex ψ (md g (mE i)) (md g (mE i_1)) x) + -c L * ∑ i ∈ range mm, ∑ i_1 ∈ range mm, kY g L i i_1 * (ψ x * ex ψ (md g (mE i)) (md g (mE i_1)) x) = …
    · rw [hY]; generalize ∑ i, fK g L 0 (x i) = z; simp only [mul_sum, ← sum_add_distrib]; /-> z : ℝ  ⊢ ∑ x_1 ∈ range mm, ∑ x_2 ∈ range mm, (kY g L x_1 x_2 * (z * ψ x * ex ψ (md g (mE x_1)) (md g (mE x_2)) x) + -c L * (kY g L x_1 x_2 * (ψ x * ex ψ (md g (mE x_1)) (md g (mE x_2)) x))) = ∑ x_1 ∈ range mm, ∑ i ∈ range mm, (z - c L) * (ψ x * (kY g L x_1 i * ex ψ (md g (mE x_1)) (md g (mE i)) x)) -/ sring 0 0
    --> ⊢ (∑ i ∈ range mm, ∑ i_1 ∈ range mm, kY g L i i_1 * ∫ (x : Config 19), (∑ i, fK g L 0 (x i)) * ψ x * ex ψ (md g (mE i)) (md g (mE i_1)) x) + -c L * ∑ i ∈ range mm, ∑ i_1 ∈ range mm, kY g L i i_1 * ∫ (x : Config 19), ψ x * ex ψ (md g (mE i)) (md g (mE i_1)) x = ∑ p ∈ range mm, …
    · have b (y) : |fK g L 0 y| ≤ 𝚺 k ≺ 4, ld k := by
        rw [fK0]; refine (abs_sum_le_sum_abs ..).trans (sum_le fun k _ => ?_)
        --> k : ℕ;  x✝ : k < 4  ⊢ |ld k * sg (la k) (zp g L) y| ≤ ld k
        rw [abs_of_pos (mul_pos (ld_pos k) (sg_pos _))]
        --> ⊢ ld k * sg (la k) (zp g L) y ≤ ld k
        exact mul_le_of_le_one_right (ld_pos k).le (exp_le_one_iff.2 (by nlinarith [la_pos k, sq_nonneg ‖y - zp g L‖]))
      have := kY_sym g L fun p q => num_ex hP R (slow_fK g L 0).measurable b (rm p) (rm q)
      --> this : ∑ p ∈ range mm, ∑ q ∈ range mm, kY g L p q * ((∫ (x : Config 19), (∑ i, fK g L 0 (x i)) * ψ x * ex ψ (md g (mE p)) (md g (mE q)) x) - r1 ψ (fun y => fK g L 0 y * md g (mE q) y) (md g (mE p))) = 0
      simp only [mul_sub, sum_sub_distrib] at this
      --> this : (∑ x ∈ range mm, ∑ x_1 ∈ range mm, kY g L x x_1 * ∫ (x_2 : Config 19), (∑ i, fK g L 0 (x_2 i)) * ψ x_2 * ex ψ (md g (mE x)) (md g (mE x_1)) x_2) - ∑ x ∈ range mm, ∑ x_1 ∈ range mm, kY g L x x_1 * r1 ψ (fun y => fK g L 0 y * md g (mE x_1) y) (md g (mE x)) = 0
      rw [kY_sym g L fun p q => psi_ex hP R (rm p) (rm q), mul_zero, add_zero]; /-> ⊢ ∑ i ∈ range mm, … = … -/ exact sub_eq_zero.1 this
  have I2 : HI (fun x => 𝚺 L M ≺ (2 * kN), kK g L M * (Y x L * Y x M)) ((𝚺 p q ≺ mm, kYS g p q * r1 ψ (md g (mE p)) (md g (mE q))) +
      𝚺 p q r s ≺ mm, kYY g p r s q * r2 ψ (tens (md g (mE p)) (md g (mE q))) (tens (md g (mE r)) (md g (mE s)))) := by
    refine (HI.sum (range mm) fun p => .sum (range mm) fun q => .sum (range mm) fun r => .sum (range mm) fun s => (HI.of ((re p q).mul_slow (re r s).slow)).mul (kYY g p q r s)).congr (fun x => ?_) ?_
    --> x : Config 19
    --> ⊢ ∑ i ∈ range mm, ∑ i_1 ∈ range mm, ∑ i_2 ∈ range mm, ∑ i_3 ∈ range mm, kYY g i i_1 i_2 i_3 * (ex ψ (md g (mE i)) (md g (mE i_1)) x * ex ψ (md g (mE i_2)) (md g (mE i_3)) x) = …
    · simp only [hY, kYY_eq, sum_mul]; sring 4 4 0 0 0 0
    --> ⊢ ∑ i ∈ range mm, ∑ i_1 ∈ range mm, ∑ i_2 ∈ range mm, ∑ i_3 ∈ range mm, kYY g i i_1 i_2 i_3 * ∫ (x : Config 19), ex ψ (md g (mE i)) (md g (mE i_1)) x * ex ψ (md g (mE i_2)) (md g (mE i_3)) x = … + …
    · simp only [ex_ex hP R (rm _) (rm _) (rm _) (rm _), mul_add, sum_add_distrib, kYS]
      refine congrArg₂ _ ?_ ?_
      --> ⊢ ∑ x ∈ range mm, ∑ x_1 ∈ range mm, ∑ x_2 ∈ range mm, ∑ x_3 ∈ range mm, kYY g x x_1 x_2 x_3 * (FS (md g (mE x_1)) (md g (mE x_3)) * r1 ψ (md g (mE x)) (md g (mE x_2))) = ∑ p ∈ range mm, ∑ q ∈ range mm, (∑ q_1 ∈ range mm, ∑ s ∈ range mm, kYY g p q_1 q s * kOv g q_1 s) * r1 ψ (md g (mE p)) (md g (mE q))
      · simp only [sum_mul]; sums 0 1; refine sum_cg fun q hq => sum_cg fun s hs => ?_
        --> x✝² : x✝³ ∈ range mm;  x✝ : x✝¹ ∈ range mm;  q : ℕ;  hq : q < mm;  s : ℕ;  hs : s < mm
        --> ⊢ kYY g x✝³ q x✝¹ s * (FS (md g (mE q)) (md g (mE s)) * r1 ψ (md g (mE x✝³)) (md g (mE x✝¹))) = kYY g x✝³ q x✝¹ s * kOv g q s * r1 ψ (md g (mE x✝³)) (md g (mE x✝¹))
        rw [show FS (md g (mE q)) (md g (mE s)) = kOv g q s from FF_psi g 6 (m2 _) (m2 _) (mem_MD.1 (mE_mem H hq)) (mem_MD.1 (mE_mem H hs))]; /-> ⊢ kYY g x✝³ q x✝¹ s * (kOv g q s * …) = … -/ ring
      --> ⊢ ∑ x ∈ range mm, ∑ x_1 ∈ range mm, ∑ x_2 ∈ range mm, ∑ x_3 ∈ range mm, kYY g x x_1 x_2 x_3 * r2 ψ (tens (md g (mE x)) (md g (mE x_3))) (tens (md g (mE x_1)) (md g (mE x_2))) = …
      · sums 0 2
  have wW (i) : Weight fun x : Config 19 => WT g (x i) := by fun_prop
  have wP : Weight (molecule 19 10 (nucs g)).potential := (regular_molecule ..).weight
  have C := HI.le (((((I0.mul (nE g - (𝚺 k ≺ 7, (kJJ g k / 2 + 19 * (ld k / 2))) + 19 * 0.1 - 171 * 0.00000001)).add (.sum (range (2 * kN)) I1)).add (I2.mul (-1 / 2))).add
    ((HI.sum univ fun i => M (wW i)).mul (-1))).add (.sum univ fun i => .sum (Iio i) fun j => M (slow_Vs i j).weight)) (M wP) (by
      --> ⊢ ∀ᵐ (x : Config 19), (nE g - ∑ k ∈ range 7, (kJJ g k / 2 + 19 * (ld k / 2)) + 19 * 0.1 - 171 * 1e-8) * ψ x ^ 2 + ∑ i ∈ range (2 * kN), (∑ i_1, fK g i 0 (x i_1) - c i) * (ψ x * Y x i) + -1 / 2 * ∑ L ∈ range (2 * kN), ∑ M ∈ range (2 * kN), kK g L M * (Y x L * Y x M) + -1 * ∑ i, WT g (x i) * ψ x ^ 2 + ∑ i, ∑ i_1 < i, Vs ‖x i - x i_1‖ * ψ x ^ 2 ≤ (molecule 19 10 (nucs g)).potential x * ψ x ^ 2
      filter_upwards [ae_distinct] with x hx
      --> x : Config 19;  hx : ∀ (i j : Fin 19), i ≠ j → x i ≠ x j
      have a := sum_le_sum fun i (_ : i ∈ univ) => sum_le_sum fun j (hj : j ∈ Iio i) => V_split P (norm_pos_iff.2 (sub_ne_zero.2 (hx i j (mem_Iio.1 hj).ne')))
      --> a : ∑ i, ∑ i_1 < i, (Vl ‖x i - x i_1‖ + Vs ‖x i - x i_1‖ - 1e-8) ≤ ∑ i, ∑ i_1 < i, 1 / ‖x i - x i_1‖
      have n (c : ℝ) : ∑ i : Fin 19, ∑ j ∈ Iio i, c = 171 * c := by
        simp only [sum_const, Fin.card_Iio, ← sum_smul]; rw [show ∑ i : Fin 19, i.1 = 171 by decide]; /-> ⊢ 171 • c = 171 * c -/ simp
      simp only [sum_sub_distrib, sum_add_distrib, n] at a
      --> a : ∑ x_1, ∑ x_2 < x_1, Vl ‖x x_1 - x x_2‖ + ∑ x_1, ∑ x_2 < x_1, Vs ‖x x_1 - x x_2‖ - 171 * 1e-8 ≤ ∑ i, ∑ i_1 < i, 1 / ‖x i - x i_1‖
      have b := hc x (Y x) (ψ x)
      --> b : (∑ i, (0.1 - ∑ a ∈ range 5, LX g a 3 (x i)) - ∑ k ∈ range 7, (kJJ g k / 2 + 19 * (ld k / 2))) * ψ x ^ 2 + ∑ L ∈ range (2 * kN), (∑ i, fK g L 0 (x i) - c L) * (ψ x * Y x L) - (∑ L ∈ range (2 * kN), ∑ M ∈ range (2 * kN), kK g L M * (Y x L * Y x M)) / 2 ≤ (∑ i, ∑ j < i, Vl ‖x i - x j‖) * ψ x ^ 2
      generalize (𝚺 k ≺ 7, (kJJ g k / 2 + 19 * (ld k / 2))) = z at b ⊢
      --> z : ℝ;  b : (… - z) * ψ x ^ 2 + … - … ≤ …
      --> ⊢ (nE g - z + 19 * 0.1 - 171 * 1e-8) * ψ x ^ 2 + … + … + -1 * ∑ i, WT g (x i) * ψ x ^ 2 + … ≤ …
      simp only [molecule, coulomb, nucs_rep, nucs_sum, ← sum_mul, WT, WA, sum_add_distrib, sum_sub_distrib, sum_const, card_univ, Fintype.card_fin, nsmul_eq_mul, Nat.cast_ofNat] at b ⊢
      --> b : (19 * 0.1 - ∑ x_1, ∑ a ∈ range 5, LX g a 3 (x x_1) - z) * ψ x ^ 2 + … - … ≤ …
      --> ⊢ … + -1 * ((∑ x_1, ∑ x_2 ∈ range 5, nZ g x_2 / ‖x x_1 - nuc g x_2‖ + ∑ x_1, ∑ x_2 ∈ range 5, LX g x_2 3 (x x_1)) * ψ x ^ 2) + (∑ i, ∑ i_1 < i, Vs ‖x i - x i_1‖) * ψ x ^ 2 ≤ (∑ x_1, ∑ j < x_1, 1 / ‖x x_1 - x j‖ - ∑ x_1, ∑ x_2 ∈ range 5, nZ g x_2 / ‖x x_1 - nuc g x_2‖ + nE g) * ψ x ^ 2
      linarith only [b, mul_le_mul_of_nonneg_right a (sq_nonneg (ψ x))])
  rw [energy_eq wP T.trial, kC0]
  simp only [show ∀ i, (molecule 19 10 (nucs g)).mass i = 1 from fun _ => rfl, mul_one]
  linarith only [A, B, C]
end LB
end
end

-- Module Pr
def Pr.Facts : Prop :=
  (∀ «g» : ℕ, «g» < (2 : ℕ) → (∀ «r» : ℕ, «r» < Numerics.«mm» → (∀ «s» : ℕ, «s» < Numerics.«mm» → (∀ «j» : ℕ, «j» < (6 : ℕ) → (((Numerics.«tId» «g» «r» «s» «j») < Numerics.«nB») ∧ (((Numerics.«tId» «g» «s» «r» «j») = (Numerics.«tId» «g» «r» «s» «j»)) ∧ (((Numerics.«tCo» «g» … (the rest restates the numerics in Lean)
section
noncomputable section
set_option maxHeartbeats 200000
namespace LB
open Finset QM Real Numerics
variable {g B C : ℕ}
def Uf (g s a p : ℕ) : ℝ := if p % 2 = s then tU g s a (p / 2) else 0
def Gm (g B p q : ℕ) : ℝ := TT g B fun s a t b => Uf g s a p * Uf g t b q
def Th (g B : ℕ) (y : Config 2) : ℝ := TT g B fun s a t b => tens (phi g s a) (phi g t b) y
theorem rapid_Th (g B) : Rapid (Th g B) := Rapid.sum (range 2) fun s _ => Rapid.sum (range (2 * tN g B s)) fun a _ => Rapid.sum (range (2 * tN g B ((s + B) % 2))) fun b _ => (rapid_tens (trial_phi g s a) (trial_phi g ((s + B) % 2) b)).const_mul (tau g B s a b)
theorem Th_eq (y) : Th g B y = ∑ p ∈ MD nS, ∑ q ∈ MD nS, Gm g B p q * tens (md g p) (md g q) y := by
  have e {s} (hs : s < 2) (a x) : phi g s a x = ∑ p ∈ MD nS, Uf g s a p * md g p x := by
    rw [sum_MD, sum2]; /-> ⊢ phi g s a x = ∑ i ∈ range (nS 0), Uf g s a (2 * i + 0) * md g (2 * i + 0) x + ∑ i ∈ range (nS 1), Uf g s a (2 * i + 1) * md g (2 * i + 1) x -/ interval_cases s <;> simp [Uf, md, phi, lc, show ∀ p, (2 * p + 1) / 2 = p by omega]
  simp only [Gm, mul_comm (TT _ _ _), ← TT_mul, ← TT_sum]
  --> ⊢ Th g B y = TT g B fun s a t b => ∑ i ∈ MD nS, ∑ i_1 ∈ MD nS, tens (md g i) (md g i_1) y * (Uf g s a i * Uf g t b i_1)
  refine TT_congr fun s hs a _ b _ => ?_
  --> s : ℕ;  hs : s < 2;  a : ℕ;  x✝¹ : a < 2 * tN g B s;  b : ℕ;  x✝ : b < 2 * tN g B ((s + B) % 2)
  --> ⊢ tens (phi g s a) (phi g ((s + B) % 2) b) y = ∑ i ∈ MD nS, ∑ i_1 ∈ MD nS, tens (md g i) (md g i_1) y * (Uf g s a i * Uf g ((s + B) % 2) b i_1)
  simp only [tens]; rw [e hs, e (m2 _), sum_mul_sum]; /-> ⊢ ∑ i ∈ MD nS, ∑ j ∈ MD nS, Uf g s a i * md g i (y 0) * (Uf g ((s + B) % 2) b j * md g j (y 1)) = ∑ i ∈ MD nS, ∑ i_1 ∈ MD nS, md g i (y 0) * md g i_1 (y 1) * … -/ sring 0 0
theorem HI.TT {f : ℕ → ℕ → ℕ → ℕ → Config 2 → ℝ} {v : ℕ → ℕ → ℕ → ℕ → ℝ} (g B) (h : ∀ s a t b, HI (f s a t b) (v s a t b)) : HI (fun y => TT g B fun s a t b => f s a t b y) (TT g B v) :=
  .sum _ fun _ => .sum _ fun _ => .sum _ fun _ => (h ..).mul _
theorem HI_II (g B C L M) : HI (fun y : Config 2 => poly g L (y 0) * poly g M (y 1) * (Th g B y * Th g C y)) (II g B C L M) := by
  have k {f h : Fn} (hf : Rapid f) (hh : Rapid h) : HI (tens f h) ((∫ x, f x) * ∫ x, h x) := ⟨(hf.pair hh).integrable, by
    --> f h : Space → ℝ;  hf : Rapid f;  hh : Rapid h
    --> ⊢ ∫ (x : Config 2), tens f h x = (∫ (x : Space), f x) * ∫ (x : Space), h x
    simpa [tens] using integral_fintype_prod_volume_eq_prod (ι := Fin 2) (E := fun _ => Space) ![f, h]⟩
  have r (L s a t b) : Rapid fun x => poly g L x * (phi g s a x * phi g t b x) := ((trial_phi ..).rapid.mul_slow (trial_phi ..).slow).slow_mul (slow_poly ..)
  refine (HI.TT g B fun s a t b => HI.TT g C fun s' a' t' b' => k (r L s a s' a') (r M t b t' b')).congr (fun y => ?_) rfl
  --> y : Config 2
  --> ⊢ (TT g B fun s a t b => TT g C fun s_1 a_1 t_1 b_1 => tens (fun x => poly g L x * (phi g s a x * phi g s_1 a_1 x)) (fun x => poly g M x * (phi g t b x * phi g t_1 b_1 x)) y) = …
  rw [mul_comm (Th g B y), ← mul_assoc, Th.eq_1 g B, ← TT_mul]; refine TT_congr fun s _ a _ b _ => ?_
  --> s : ℕ;  x✝² : s < 2;  a : ℕ;  x✝¹ : a < 2 * tN g B s;  b : ℕ;  x✝ : b < 2 * tN g B ((s + B) % 2)
  --> ⊢ (TT g C fun s_1 a_1 t b_1 => tens … (fun x => poly g M x * (phi g ((s + B) % 2) b x * phi g t b_1 x)) y) = poly g L (y 0) * poly g M (y 1) * Th g C y * tens (phi g s a) (phi g ((s + B) % 2) b) y
  rw [mul_right_comm _ (Th g C y), Th, ← TT_mul]; refine TT_congr fun s _ a _ b _ => ?_
  --> x✝⁵ : s✝ < 2;  x✝⁴ : a✝ < 2 * tN g B s✝;  x✝³ : b✝ < 2 * tN g B ((s✝ + B) % 2)
  --> x✝¹ : a < 2 * tN g C s;  x✝ : b < 2 * tN g C ((s + C) % 2)
  --> ⊢ tens (fun x => poly g L x * (phi g s✝ a✝ x * phi g s a x)) (fun x => poly g M x * (phi g ((s✝ + B) % 2) b✝ x * phi g ((s + C) % 2) b x)) y = poly g L (y 0) * poly g M (y 1) * tens (phi g s✝ a✝) (phi g ((s✝ + B) % 2) b✝) y * tens (phi g s a) (phi g ((s + C) % 2) b) y
  simp only [tens]; /-> ⊢ poly g L (y 0) * (phi g s✝ a✝ (y 0) * phi g s a (y 0)) * (poly g M (y 1) * (phi g ((s✝ + B) % 2) b✝ (y 1) * phi g ((s + C) % 2) b (y 1))) = poly g L (y 0) * poly g M (y 1) * (phi g s✝ a✝ (y 0) * phi g ((s✝ + B) % 2) b✝ (y 1)) * (phi g s a (y 0) * phi g ((s + C) % 2) b (y 1)) -/ ring
theorem HI_GT (g B C) (s : ℝ) : HI (fun y : Config 2 => (‖y 0 - y 1‖ ^ 2 + beta * ‖y 0 - y 1‖ ^ 4 + s) * (Th g B y * Th g C y)) (GT g 0 B C + s * GT g 1 B C) := by
  refine ((HI.sum (range 10) fun L => ((HI_II g B C (xl L) L).add (HI_II g B C L (xl L))).mul (xw L)).add ((HI_II g B C 0 0).mul s)).congr (fun y => ?_) (by simp only [GT, if_true, one_ne_zero, if_false])
  --> y : Config 2
  --> ⊢ ∑ i ∈ range 10, xw i * (poly g (xl i) (y 0) * poly g i (y 1) * (Th g B y * Th g C y) + poly g i (y 0) * poly g (xl i) (y 1) * (Th g B y * Th g C y)) + s * (poly g 0 (y 0) * poly g 0 (y 1) * (Th g B y * Th g C y)) = …
  rw [poly_id g, add_mul _ s, poly0, poly0, one_mul, one_mul]; refine congrArg (· + _) ?_; /-> ⊢ … = (∑ L ∈ range 10, xw L * (poly g (xl L) (y 0) * poly g L (y 1) + poly g L (y 0) * poly g (xl L) (y 1))) * (Th g B y * Th g C y) -/ sring 0
def GG (g p q r s : ℕ) : ℝ := 𝚺 j ≺ 6, fCg g r s j * Gm g (tId g r s j) p q
theorem pair_ineq (R : Pr.Facts) (hg : g < 2) (X : ∀ B < nB, Ctx g B) (u : Config 2 → ℝ) (hu : Rapid u) :
    2 * (∑ a ∈ MD nS, ∑ b ∈ MD nS, 𝚺 r s ≺ mm, GG g a b r s * (ov2 u (md g a) (md g b) * ov2 u (md g (mE r)) (md g (mE s)))) ≤
    (∫ y, Vs ‖y 0 - y 1‖ * u y ^ 2) + 𝚺 p q r s ≺ mm, fH g p q r s * (ov2 u (md g (mE p)) (md g (mE q)) * ov2 u (md g (mE r)) (md g (mE s))) := by
  obtain ⟨z, hz⟩ : ∃ z : ℕ → ℝ, ∀ f : ℕ → ℝ, (𝚺 B ≺ nB, z B * f B) = 𝚺 r s ≺ mm, 𝚺 j ≺ 6, tCo g r s j * ov2 u (md g (mE r)) (md g (mE s)) * f (tId g r s j) := by
    refine ⟨fun B => 𝚺 r s ≺ mm, 𝚺 j ≺ 6, if tId g r s j = B then tCo g r s j * ov2 u (md g (mE r)) (md g (mE s)) else 0, fun f => ?_⟩
    --> f : ℕ → ℝ
    --> ⊢ ∑ B ∈ range nB, (fun B => ∑ r ∈ range mm, ∑ s ∈ range mm, ∑ j ∈ range 6, if tId g r s j = B then … else 0) B * f B = ∑ r ∈ range mm, ∑ s ∈ range mm, ∑ j ∈ range 6, tCo g r s j * ov2 u (md g (mE r)) (md g (mE s)) * f (tId g r s j)
    simp only [sum_mul]; rw [sum_comm]; refine sum_cg fun r hr => ?_
    --> r : ℕ;  hr : r < mm
    --> ⊢ ∑ x ∈ range nB, ∑ x_1 ∈ range mm, ∑ i ∈ range 6, (if tId g r x_1 i = x then tCo g r x_1 i * ov2 u (md g (mE r)) (md g (mE x_1)) else 0) * f x = …
    rw [sum_comm]; refine sum_cg fun s hs => ?_
    --> s : ℕ;  hs : s < mm
    --> ⊢ ∑ x ∈ range nB, ∑ i ∈ range 6, (if tId g r s i = x then tCo g r s i * ov2 u (md g (mE r)) (md g (mE s)) else 0) * f x = …
    rw [sum_comm]; refine sum_cg fun j hj => ?_
    --> j : ℕ;  hj : j < 6
    --> ⊢ ∑ x ∈ range nB, (if tId g r s j = x then … else 0) * f x = tCo g r s j * ov2 u (md g (mE r)) (md g (mE s)) * f (tId g r s j)
    simp [(R.1 g hg r hr s hs j hj).1]
  have I (B) : HI (fun y => Th g B y * u y) (∑ a ∈ MD nS, ∑ b ∈ MD nS, Gm g B a b * ov2 u (md g a) (md g b)) :=
    (HI.sum (MD nS) fun a => .sum (MD nS) fun b => (HI.of ((rapid_tens (trial_md g a) (trial_md g b)).mul_slow hu.slow)).mul (Gm g B a b)).congr (fun y => by rw [Th_eq]; sring 0 0) rfl
  have A := HI.le (.sum (range 6) fun k => (HI.sum (range nB) fun B => (I B).mul (tD g B k * z B)).mul (2 * sc k))
    ((HI.of ((hu.pow 2).slow_mul (slow_Vs 0 1))).add (.sum (range 6) fun k => .sum (range nB) fun B => .sum (range nB) fun C => (HI_GT g B C (sh k)).mul (sc k * (tD g B k * z B) * (tD g C k * z C)))) (.of_forall fun y => by
      --> y : Config 2
      --> ⊢ ∑ i ∈ range 6, 2 * sc i * ∑ i_1 ∈ range nB, tD g i_1 i * z i_1 * (Th g i_1 y * u y) ≤ Vs ‖y 0 - y 1‖ * u y ^ 2 + ∑ i ∈ range 6, ∑ i_1 ∈ range nB, ∑ i_2 ∈ range nB, sc i * (tD g i_1 i * z i_1) * (tD g i_2 i * z i_2) * ((‖y 0 - y 1‖ ^ 2 + beta * ‖y 0 - y 1‖ ^ 4 + sh i) * (Th g i_1 y * Th g i_2 y))
      rw [Vs, sum_mul, ← sum_add_distrib]; refine sum_le fun k _ => ?_
      --> k : ℕ;  x✝ : k < 6
      --> ⊢ 2 * sc k * ∑ i ∈ range nB, tD g i k * z i * (Th g i y * u y) ≤ sc k / (… + sh k) * u y ^ 2 + ∑ i ∈ range nB, ∑ i_1 ∈ range nB, sc k * (tD g i k * z i) * (tD g i_1 k * z i_1) * ((‖y 0 - y 1‖ ^ 2 + beta * ‖y 0 - y 1‖ ^ 4 + sh k) * (Th g i y * Th g i_1 y))
      have := sc_pos k; have := sh_pos k; have := beta_pos
      --> this✝¹ : 0 < sc k;  this✝ : 0 < sh k;  this : 0 < beta
      have p : 0 < ‖y 0 - y 1‖ ^ 2 + beta * ‖y 0 - y 1‖ ^ 4 + sh k := by positivity
      generalize ‖y 0 - y 1‖ ^ 2 + beta * ‖y 0 - y 1‖ ^ 4 + sh k = w at *
      --> w : ℝ;  p : 0 < w
      --> ⊢ … ≤ sc k / w * u y ^ 2 + ∑ i ∈ range nB, ∑ i_1 ∈ range nB, … * (w * (Th g i y * Th g i_1 y))
      have h (t : ℝ) : 2 * sc k * (t * u y) ≤ sc k / w * u y ^ 2 + sc k * w * (t * t) := by
        rw [← sub_nonneg]; /-> ⊢ 0 ≤ sc k / w * u y ^ 2 + sc k * w * (t * t) - 2 * sc k * (t * u y) -/ exact (by positivity : 0 ≤ sc k / w * (u y - w * t) ^ 2).trans_eq (by field_simp; /-> ⊢ (u y - w * t) ^ 2 = u y ^ 2 + w ^ 2 * t ^ 2 - w * u y * t * 2 -/ ring)
      refine le_of_eq_of_le ?_ ((h (𝚺 B ≺ nB, tD g B k * z B * Th g B y)).trans_eq (congrArg _ ?_))
      --> ⊢ … = 2 * sc k * ((∑ B ∈ range nB, tD g B k * z B * Th g B y) * u y)
      · sring 0
      --> ⊢ sc k * w * ((∑ B ∈ range nB, tD g B k * z B * Th g B y) * ∑ B ∈ range nB, tD g B k * z B * Th g B y) = …
      · rw [sum_mul_sum]; /-> ⊢ sc k * w * ∑ i ∈ range nB, ∑ j ∈ range nB, tD g i k * z i * Th g i y * (tD g j k * z j * Th g j y) = … -/ sring 0 0)
  --> A : ∑ i ∈ range 6, 2 * sc i * ∑ i_1 ∈ range nB, tD g i_1 i * z i_1 * ∑ a ∈ MD nS, ∑ b ∈ MD nS, Gm g i_1 a b * ov2 u (md g a) (md g b) ≤ (∫ (x : Config 2), Vs ‖x 0 - x 1‖ * u x ^ 2) + ∑ i ∈ range 6, ∑ i_1 ∈ range nB, ∑ i_2 ∈ range nB, sc i * (tD g i_1 i * z i_1) * (tD g i_2 i * z i_2) * (GT g 0 i_1 i_2 + sh i * GT g 1 i_1 i_2)
  have d (B) : (𝚺 k ≺ 6, sc k * tD g B k) = tGc g B := by
    simp only [tD, mul_add, sum_add_distrib, ← sum_mul]
    --> ⊢ ∑ j ∈ range 6, sc j * tD0 g B j + (∑ j ∈ range 6, sc j) * ((tGc g B - ∑ j ∈ range 6, sc j * tD0 g B j) / ∑ j ∈ range 6, sc j) = tGc g B
    rw [mul_div_cancel₀ _ (sum_pos (fun k _ => sc_pos k) (by simp)).ne']; /-> ⊢ ∑ j ∈ range 6, sc j * tD0 g B j + (tGc g B - ∑ j ∈ range 6, sc j * tD0 g B j) = tGc g B -/ ring
  refine le_of_eq_of_le ?_ (A.trans (add_le_add le_rfl (le_of_eq_of_le ?_ ((HT_le X z).trans_eq ?_))))
  --> ⊢ … = ∑ i ∈ range 6, 2 * sc i * ∑ i_1 ∈ range nB, tD g i_1 i * z i_1 * ∑ a ∈ MD nS, ∑ b ∈ MD nS, Gm g i_1 a b * ov2 u (md g a) (md g b)
  · trans 2 * 𝚺 B ≺ nB, z B * (tGc g B * ∑ a ∈ MD nS, ∑ b ∈ MD nS, Gm g B a b * ov2 u (md g a) (md g b))
    --> ⊢ … = 2 * ∑ B ∈ range nB, z B * (tGc g B * ∑ a ∈ MD nS, ∑ b ∈ MD nS, Gm g B a b * ov2 u (md g a) (md g b))
    · rw [hz]; simp only [GG, fCg]; /-> ⊢ 2 * ∑ a ∈ MD nS, ∑ b ∈ MD nS, ∑ r ∈ range mm, ∑ s ∈ range mm, (∑ j ∈ range 6, tCo g r s j * tGc g (tId g r s j) * Gm g (tId g r s j) a b) * … = 2 * ∑ r ∈ range mm, ∑ s ∈ range mm, ∑ j ∈ range 6, tCo g r s j * ov2 u (md g (mE r)) (md g (mE s)) * (tGc g (tId g r s j) * ∑ a ∈ MD nS, ∑ b ∈ MD nS, Gm g (tId g r s j) a b * ov2 u (md g a) (md g b)) -/ sring 2 2 2 0 0
    --> ⊢ 2 * ∑ B ∈ range nB, z B * (tGc g B * ∑ a ∈ MD nS, ∑ b ∈ MD nS, Gm g B a b * ov2 u (md g a) (md g b)) = …
    · simp only [← d, sum_mul]; /-> ⊢ 2 * ∑ x ∈ range nB, z x * ∑ i ∈ range 6, sc i * tD g x i * ∑ a ∈ MD nS, ∑ b ∈ MD nS, Gm g x a b * ov2 u (md g a) (md g b) = … -/ sring 1 0 0 0
  --> ⊢ ∑ i ∈ range 6, ∑ i_1 ∈ range nB, ∑ i_2 ∈ range nB, sc i * (tD g i_1 i * z i_1) * (tD g i_2 i * z i_2) * (GT g 0 i_1 i_2 + sh i * GT g 1 i_1 i_2) = quad nB (HT g) z
  · unfold quad; sums 1 1; simp only [HT, sum2, tWo, tDs, if_true, one_ne_zero, if_false, sum_mul, ← sum_add_distrib]; /-> x✝² : x✝³ ∈ range nB;  x✝ : x✝¹ ∈ range nB  ⊢ ∑ x ∈ range 6, sc x * (tD g x✝³ x * z x✝³) * (tD g x✝¹ x * z x✝¹) * (GT g 0 x✝³ x✝¹ + sh x * GT g 1 x✝³ x✝¹) = (z x✝³ * ∑ x ∈ range 6, (sc x * tD g x✝³ x * tD g x✝¹ x * GT g 0 x✝³ x✝¹ + sc x * sh x * tD g x✝³ x * tD g x✝¹ x * GT g 1 x✝³ x✝¹)) * z x✝¹ -/ sring 0
  --> ⊢ quad nB (tH g) z = …
  · trans 𝚺 B ≺ nB, z B * 𝚺 C ≺ nB, z C * tH g B C
    --> ⊢ quad nB (tH g) z = ∑ B ∈ range nB, z B * ∑ C ∈ range nB, z C * tH g B C
    · unfold quad; /-> ⊢ ∑ i ∈ range nB, ∑ j ∈ range nB, z i * tH g i j * z j = ∑ B ∈ range nB, z B * ∑ C ∈ range nB, z C * tH g B C -/ sring 0 0
    --> ⊢ ∑ B ∈ range nB, z B * ∑ C ∈ range nB, z C * tH g B C = …
    have e (p q r s) : fH g p q r s = 𝚺 i j ≺ 6, tCo g p q i * tCo g r s j * tH g (tId g p q i) (tId g r s j) := sum_cg fun i _ => by
      --> p q r s i : ℕ;  x✝ : i < 6
      --> ⊢ (if tCo g p q i = 0 then 0 else ∑ j ∈ range 6, if tCo g r s j = 0 then 0 else tCo g p q i * tCo g r s j * tH g (tId g p q i) (tId g r s j)) = ∑ j ∈ range 6, tCo g p q i * tCo g r s j * tH g (tId g p q i) (tId g r s j)
      split_ifs with h
      --> h : tCo g p q i = 0
      --> ⊢ 0 = ∑ j ∈ range 6, tCo g p q i * tCo g r s j * tH g (tId g p q i) (tId g r s j)
      · simp [h]
      --> h : ¬tCo g p q i = 0  ⊢ (∑ j ∈ range 6, …) = …
      · exact sum_cg fun j _ => by split_ifs with h <;> simp only [h, mul_zero, zero_mul]
    simp only [hz, e]; sring 0 0 1 1 0 0
def EA : Finset ℕ := MD nS \ MD mS
theorem sum_MD_mS (f : ℕ → ℝ) : ∑ p ∈ MD mS, f p = 𝚺 q ≺ mm, f (mE q) := by
  obtain ⟨k, hk⟩ := Nat.exists_eq_add_of_le (show mA ≤ mS 0 from min_le_right ..)
  --> k : ℕ;  hk : mS 0 = mA + k
  rw [sum_MD, sum2, mm, hk, show mS 1 = mB from rfl, add_right_comm mA k mB]; simp only [sum_range_add]; rw [add_right_comm]
  --> ⊢ ∑ i ∈ range mA, f (2 * i + 0) + ∑ i ∈ range mB, f (2 * i + 1) + ∑ x ∈ range k, f (2 * (mA + x) + 0) = ∑ q ∈ range mA, f (mE q) + ∑ x ∈ range mB, f (mE (mA + x)) + ∑ x ∈ range k, f (mE (mA + mB + x))
  refine congrArg₂ _ (congrArg₂ _ ?_ ?_) ?_ <;> exact sum_cg fun i h => congrArg f (by unfold mE; split_ifs <;> omega)
theorem sum_split (H : Ky.Facts) (f : ℕ → ℝ) : ∑ p ∈ MD nS, f p = ∑ p ∈ EA, f p + 𝚺 q ≺ mm, f (mE q) := by
  rw [← sum_MD_mS, EA, sum_sdiff fun p h => mem_MD.2 ((mem_MD.1 h).trans_le (H.1 _ (m2 _)).1)]
theorem sum_EA (H : Ky.Facts) (R : Pr.Facts) (f : ℕ → ℝ) : ∑ p ∈ EA, f p = 𝚺 s ≺ 2, 𝚺 a ≺ (2 * eH s), f (eX s a) := by
  have := sum_split H f
  --> this : ∑ p ∈ MD nS, f p = ∑ p ∈ EA, f p + ∑ q ∈ range mm, f (mE q)
  rw [← sum_MD_mS, sum_MD, sum_MD] at this
  --> this : ∑ s ∈ range 2, ∑ i ∈ range (nS s), f (2 * i + s) = ∑ p ∈ EA, f p + ∑ s ∈ range 2, ∑ i ∈ range (mS s), f (2 * i + s)
  simp only [sum2, R.2.2.1.2 0 two_pos, R.2.2.1.2 1 one_lt_two, sum_range_add, eX] at this ⊢; /-> this : ∑ x ∈ range (mS 0), f (2 * x + 0) + ∑ x ∈ range (2 * eH 0), f (2 * (mS 0 + x) + 0) + (∑ x ∈ range (mS 1), f (2 * x + 1) + ∑ x ∈ range (2 * eH 1), f (2 * (mS 1 + x) + 1)) = ∑ p ∈ EA, f p + (∑ x ∈ range (mS 0), f (2 * x + 0) + ∑ x ∈ range (mS 1), f (2 * x + 1))  ⊢ ∑ p ∈ EA, f p = ∑ a ∈ range (2 * eH 0), f (2 * (mS 0 + a) + 0) + ∑ a ∈ range (2 * eH 1), f (2 * (mS 1 + a) + 1) -/ linarith
theorem mem_EA {p} (h : p ∈ EA) : p ∈ MD nS ∧ mS (p % 2) ≤ p / 2 := ⟨(mem_sdiff.1 h).1, not_lt.1 (mem_MD.not.1 (mem_sdiff.1 h).2)⟩
theorem eX_dec {s} (hs : s < 2) (a) : eX s a % 2 = s ∧ eX s a / 2 = mS s + a := by unfold eX; /-> ⊢ (2 * (mS s + a) + s) % 2 = s ∧ (2 * (mS s + a) + s) / 2 = mS s + a -/ omega
theorem Uf_zero {p s a} (h : p ∈ EA) (ha : a < mS s) : Uf g s a p = 0 := by
  unfold Uf; split_ifs with e
  --> e : p % 2 = s  ⊢ tU g s a (p / 2) = 0
  · simp [tU, tUn, ha, e ▸ (mem_EA h).2]
  --> e : ¬p % 2 = s  ⊢ 0 = 0
  · rfl
namespace Ctx
variable (X : Ctx g B)
include X
theorem Gm_symm (p q) : Gm g B p q = sgn (B / 2) * Gm g B q p := by rw [Gm, X.flip]; /-> ⊢ (sgn (B / 2) * TT g B fun s a t b => Uf g t b p * Uf g s a q) = sgn (B / 2) * Gm g B q p -/ simp only [Gm, mul_comm (Uf g _ _ p)]
theorem Gm_zero0 {p} (h : tTy g B = 0) (hp : p ∈ EA) (q) : Gm g B p q = 0 := by
  rw [Gm, TT_congr (G := fun _ _ _ _ => 0) fun s hs a ha b _ => by
    --> s : ℕ;  hs : s < 2;  a : ℕ;  ha : a < 2 * tN g B s;  b : ℕ;  x✝ : b < 2 * tN g B ((s + B) % 2)
    --> ⊢ Uf g s a p * Uf g ((s + B) % 2) b q = 0
    rw [Uf_zero hp (ha.trans_le (by rw [tN, h]; exact (X.T.1 _ X.ty s hs).2.2.2.2.2.1)), zero_mul]]; /-> ⊢ (TT g B fun x x_1 x_2 x_3 => 0) = 0 -/ simp [TT]
theorem Gm_zero1 {p q} (h : tTy g B < 2) (hp : p ∈ EA) (hq : q ∈ EA) : Gm g B p q = 0 := by
  have m {s} (hs : s < 2) := (X.T.1 _ X.ty s hs).2.2.2.2.1.resolve_left (by omega)
  --> m : ∀ {s : ℕ}, s < 2 → 2 * tM0 (tTy g B) s ≤ mS s
  simp only [Gm, TT]
  --> ⊢ ∑ x ∈ range 2, ∑ x_1 ∈ range (2 * tN g B x), ∑ x_2 ∈ range (2 * tN g B ((x + B) % 2)), tau g B x x_1 x_2 * (Uf g x x_1 p * Uf g ((x + B) % 2) x_2 q) = 0
  refine sum_eq_zero fun s hs => sum_eq_zero fun a ha => sum_eq_zero fun b hb => ?_
  --> s : ℕ;  hs : s ∈ range 2;  a : ℕ;  ha : a ∈ range (2 * tN g B s);  b : ℕ
  --> hb : b ∈ range (2 * tN g B ((s + B) % 2))
  --> ⊢ tau g B s a b * (Uf g s a p * Uf g ((s + B) % 2) b q) = 0
  rw [mem_range] at hs ha hb
  --> hs : s < 2;  ha : a < 2 * tN g B s;  hb : b < 2 * tN g B ((s + B) % 2)
  by_cases a1 : a < 2 * tM0 (tTy g B) s
  --> a1 : a < 2 * tM0 (tTy g B) s
  · simp [Uf_zero hp (a1.trans_le (m hs))]
  --> a1 : ¬a < 2 * tM0 (tTy g B) s
  by_cases b1 : b < 2 * tM0 (tTy g B) ((s + B) % 2)
  --> b1 : b < 2 * tM0 (tTy g B) ((s + B) % 2)
  · simp [Uf_zero hq (b1.trans_le (m (m2 _)))]
  --> b1 : ¬b < 2 * tM0 (tTy g B) ((s + B) % 2)
  rw [X.tau_zero hs ha hb (by rw [tLen, if_neg a1]; omega), zero_mul]
omit X in
theorem Gm_par (g B p q) : Gm g B p q = if (p % 2 + B) % 2 = q % 2 then 𝚺 a ≺ (2 * tN g B (p % 2)), tU g (p % 2) a (p / 2) * 𝚺 b ≺ (2 * tN g B (q % 2)), tau g B (p % 2) a b * tU g (q % 2) b (q / 2) else 0 := by
  rw [Gm, TT, sum_eq_single_of_mem (p % 2) (mem_range.2 (m2 _)) fun s _ h => by simp [Uf, h.symm]]
  --> ⊢ ∑ a ∈ range (2 * tN g B (p % 2)), ∑ b ∈ range (2 * tN g B ((p % 2 + B) % 2)), tau g B (p % 2) a b * (Uf g (p % 2) a p * Uf g ((p % 2 + B) % 2) b q) = …
  split_ifs with h
  --> h : (p % 2 + B) % 2 = q % 2
  --> ⊢ ∑ a ∈ range (2 * tN g B (p % 2)), ∑ b ∈ range (2 * tN g B ((p % 2 + B) % 2)), tau g B (p % 2) a b * (Uf g (p % 2) a p * Uf g ((p % 2 + B) % 2) b q) = ∑ a ∈ range (2 * tN g B (p % 2)), tU g (p % 2) a (p / 2) * ∑ b ∈ range (2 * tN g B (q % 2)), tau g B (p % 2) a b * tU g (q % 2) b (q / 2)
  · simp only [h, Uf, if_true]; /-> ⊢ ∑ x ∈ range (2 * tN g B (p % 2)), ∑ x_1 ∈ range (2 * tN g B (q % 2)), tau g B (p % 2) x x_1 * (tU g (p % 2) x (p / 2) * tU g (q % 2) x_1 (q / 2)) = … -/ sring 0 0
  --> h : ¬(p % 2 + B) % 2 = q % 2
  --> ⊢ ∑ a ∈ range (2 * tN g B (p % 2)), ∑ b ∈ range (2 * tN g B ((p % 2 + B) % 2)), tau g B (p % 2) a b * (Uf g (p % 2) a p * Uf g ((p % 2 + B) % 2) b q) = 0
  · simp only [Uf, Ne.symm h, if_false, mul_zero, sum_const_zero]
theorem Gm_eq {p q} (hp : p ∈ MD nS) (hq : q / 2 < tR g 1 B (q % 2)) : Gm g B p q = fGm g B p q := by
  rw [Gm_par, fGm]; split_ifs with h
  swap; /-> h : ¬(p % 2 + B) % 2 = q % 2  ⊢ 0 = 0 -/ rfl
  --> h : (p % 2 + B) % 2 = q % 2
  --> ⊢ ∑ a ∈ range (2 * tN g B (p % 2)), tU g (p % 2) a (p / 2) * ∑ b ∈ range (2 * tN g B (q % 2)), tau g B (p % 2) a b * tU g (q % 2) b (q / 2) = tG g B (p % 2) (p / 2) (q / 2)
  have e : (q % 2 + B) % 2 = p % 2 := by omega
  simp only [tG, h]; rw [macA_sum, Nat.cast_mul, Nat.cast_ofNat, add_sub_cancel_right, mul_sum, sum_mul]
  --> ⊢ … = ∑ i ∈ range (2 * tN g B (p % 2)), 2 * (sv 4194304 (tUq g (p % 2) (p / 2)) i * sv 2147483648 (fun x => tV g (tAd g 1 B (q % 2) (q / 2) + x)) i) * 0.25
  refine sum_cg fun a ha => ?_
  --> a : ℕ;  ha : a < 2 * tN g B (p % 2)
  --> ⊢ … = 2 * (sv 4194304 (tUq g (p % 2) (p / 2)) a * sv 2147483648 … a) * 0.25
  have m := X.memo' (tVf g) (tV g) one_lt_two (m2 _) hq (m2 _) ha fun _ => by simp only [tV, tVp]
  --> m : un (tV g (tAd g 1 B (q % 2) (q / 2) + a / 2)) a % 2147483648 = min (tVf g B (q % 2) (q / 2) a) 2147483647
  simp only [tVf, e, ha, if_true] at m
  --> m : … = min ((∑ x ∈ range (tN g B (q % 2)), macA (tT g (tAd g 0 B (p % 2) a + x)) (tUp g (q % 2) (q / 2) x) + 1073741824 - tN g B (q % 2) * 9007199254740992) / 1) 2147483647
  have r := requant m (bad0 (P := fun k => tV g (tAd g 1 B (q % 2) (q / 2) + k / 2)) (X.T.2.2.2.2.2.1 g X.hg B X.hB _ (m2 _) _ hq) (by rwa [e]))
  simp only [Nat.cast_add, Nat.cast_mul, Nat.cast_ofNat, Nat.cast_one] at r
  have u (b) : sv 2147483648 (tUp g (q % 2) (q / 2)) b = tU g (q % 2) b (q / 2) := by rw [sv31, tUp, un_pk fun k => tUn g (q % 2) k (q / 2), tU]
  rw [macA_sum, ← tau] at r; simp only [u] at r
  rw [X.T.2.2.2.2.2.2.1 g X.hg _ (m2 _) _ (mem_MD.1 hp) a (ha.trans_le (X.Nn (m2 _))), sv31, sv]
  --> ⊢ (↑(un (tUq g (p % 2) (p / 2) (a / 2)) a % 4194304) - 2097152) * … = 2 * ((↑(un (tUq g (p % 2) (p / 2) (a / 2)) a % 4194304) - ↑4194304 / 2) * (↑(un (tV g (tAd g 1 B (q % 2) (q / 2) + a / 2)) a % 2147483648) - 1073741824)) * 0.25
  have k (x y z : ℝ) (h : z = 2 * y) : (x - 2097152) * y = 2 * ((x - (4194304 : ℕ) / 2) * z) * 0.25 := by rw [h]; push_cast; /-> ⊢ (x - 2097152) * y = 2 * ((x - 4194304 / 2) * (2 * y)) * 0.25 -/ ring
  exact k _ _ _ (by linarith only [r.1, r.2])
theorem EE (Y : Ctx g C) (R : Pr.Facts) (w) (b : tGc g B ≠ 0) (c : tGc g C ≠ 0) :
    ∑ p ∈ EA, ∑ q ∈ EA, fWf g w p q * (Gm g B p q * Gm g C p q) = fE1 g w B C := by
  wlog h : tMi g C ≤ tMi g B
  --> this : ∀ {g B C : ℕ}, Ctx g B → Ctx g C → Pr.Facts → ∀ (w : ℕ), tGc g B ≠ 0 → tGc g C ≠ 0 → tMi g C ≤ tMi g B → ∑ p ∈ EA, ∑ q ∈ EA, fWf g w p q * (Gm g B p q * Gm g C p q) = fE1 g w B C
  --> h : ¬tMi g C ≤ tMi g B
  · simpa only [fE1, mul_comm (Gm g C _ _), max_comm, min_comm, and_comm] using this Y X R w c b (by omega)
  --> h : tMi g C ≤ tMi g B
  unfold fE1; split_ifs with t
  swap
  --> t : ¬(2 ≤ tTy g B ∧ 2 ≤ tTy g C)  ⊢ ∑ p ∈ EA, ∑ q ∈ EA, fWf g w p q * (Gm g B p q * Gm g C p q) = 0
  · refine sum_eq_zero fun p hp => sum_eq_zero fun q hq => ?_
    --> p : ℕ;  hp : p ∈ EA;  q : ℕ;  hq : q ∈ EA
    rcases not_and_or.1 t with t | t
    --> t : ¬2 ≤ tTy g B
    · simp [X.Gm_zero1 (not_le.1 t) hp hq]
    --> t : ¬2 ≤ tTy g C
    · simp [Y.Gm_zero1 (not_le.1 t) hp hq]
  --> t : 2 ≤ tTy g B ∧ 2 ≤ tTy g C  ⊢ … = fE0 g w (max (tMi g B) (tMi g C)) (min (tMi g B) (tMi g C))
  have mb := ((R.2.1 g X.hg B X.hB).resolve_left (by omega)).resolve_left b
  --> mb : tMain g (tMi g B) = B
  have mc := ((R.2.1 g X.hg C Y.hB).resolve_left (by omega)).resolve_left c
  --> mc : tMain g (tMi g C) = C
  simp only [max_eq_left h, min_eq_right h, fE0, mb, mc, h, true_and]
  --> ⊢ … = if B % 4 = C % 4 then ∑ x ∈ range 2, ∑ x_1 ∈ range (2 * eH x), ∑ x_2 ∈ range (2 * eH ((x + B) % 2)), fWt g w x ((x + B) % 2) x_1 x_2 * (fX g (tMi g B) x x_1 x_2 * fX g (tMi g C) x x_1 x_2) else 0
  split_ifs with e
  --> e : B % 4 = C % 4
  --> ⊢ ∑ p ∈ EA, ∑ q ∈ EA, fWf g w p q * (Gm g B p q * Gm g C p q) = ∑ x ∈ range 2, ∑ x_1 ∈ range (2 * eH x), ∑ x_2 ∈ range (2 * eH ((x + B) % 2)), fWt g w x ((x + B) % 2) x_1 x_2 * (fX g (tMi g B) x x_1 x_2 * fX g (tMi g C) x x_1 x_2)
  · simp only [sum_EA X.H R]; refine sum_cg fun s hs => sum_cg fun a ha => ?_
    --> s : ℕ;  hs : s < 2;  a : ℕ;  ha : a < 2 * eH s
    --> ⊢ ∑ s_1 ∈ range 2, ∑ a_1 ∈ range (2 * eH s_1), fWf g w (eX s a) (eX s_1 a_1) * (Gm g B (eX s a) (eX s_1 a_1) * Gm g C (eX s a) (eX s_1 a_1)) = ∑ x ∈ range (2 * eH ((s + B) % 2)), fWt g w s ((s + B) % 2) a x * (fX g (tMi g B) s a x * fX g (tMi g C) s a x)
    rw [sum_eq_single_of_mem ((s + B) % 2) (mem_range.2 (m2 _)) fun t ht h => by simp only [Gm_par g B, eX_dec hs, eX_dec (mem_range.1 ht), h.symm, if_false, zero_mul, mul_zero, sum_const_zero]]
    --> ⊢ ∑ a_1 ∈ range (2 * eH ((s + B) % 2)), fWf g w (eX s a) (eX ((s + B) % 2) a_1) * (Gm g B (eX s a) (eX ((s + B) % 2) a_1) * Gm g C (eX s a) (eX ((s + B) % 2) a_1)) = …
    refine sum_cg fun b hb => ?_
    --> b : ℕ;  hb : b < 2 * eH ((s + B) % 2)
    --> ⊢ fWf g w (eX s a) (eX ((s + B) % 2) b) * (Gm g B (eX s a) (eX ((s + B) % 2) b) * Gm g C (eX s a) (eX ((s + B) % 2) b)) = fWt g w s ((s + B) % 2) a b * (fX g (tMi g B) s a b * fX g (tMi g C) s a b)
    have k {D} (Z : Ctx g D) (t : 2 ≤ tTy g D) (m : tMain g (tMi g D) = D) (e : (s + D) % 2 = (s + B) % 2) : Gm g D (eX s a) (eX ((s + B) % 2) b) = fX g (tMi g D) s a b := by
      rw [Z.Gm_eq (p := eX s a) (q := eX ((s + B) % 2) b) ((mem_MD' (i := mS s + a) hs).2 (by have := R.2.2.1.2 s hs; omega)) (by have := R.2.2.1.2 _ (m2 (s + B)); simp only [eX_dec (m2 _), tR, one_ne_zero, not_lt.2 t, if_false]; /-> this : nS ((s + B) % 2) = mS ((s + B) % 2) + 2 * eH ((s + B) % 2)  ⊢ mS ((s + B) % 2) + b < nS ((s + B) % 2) -/ omega)]
      --> ⊢ fGm g D (eX s a) (eX ((s + B) % 2) b) = fX g (tMi g D) s a b
      simp only [fGm, eX_dec hs, eX_dec (m2 _), fX, m, e, ha, hb, and_self, if_true]
    rw [k X t.1 mb rfl, k Y t.2 mc (by omega), fWt]
  --> e : ¬B % 4 = C % 4  ⊢ ∑ p ∈ EA, ∑ q ∈ EA, fWf g w p q * (Gm g B p q * Gm g C p q) = 0
  by_cases w2 : B % 2 = C % 2
  --> w2 : B % 2 = C % 2
  · have s : sgn (B / 2) * sgn (C / 2) = -1 := by unfold sgn; split_ifs <;> first | omega | simp
    have z (x : ℝ) (h : x = -1 * x) : x = 0 := by linarith
    refine z _ ?_
    --> ⊢ … = -1 * ∑ p ∈ EA, ∑ q ∈ EA, fWf g w p q * (Gm g B p q * Gm g C p q)
    rw [← s]; simp only [mul_sum]; sums 1 0
    --> x✝² : x✝³ ∈ EA;  x✝ : x✝¹ ∈ EA
    --> ⊢ fWf g w x✝¹ x✝³ * (Gm g B x✝¹ x✝³ * Gm g C x✝¹ x✝³) = sgn (B / 2) * sgn (C / 2) * (fWf g w x✝³ x✝¹ * (Gm g B x✝³ x✝¹ * Gm g C x✝³ x✝¹))
    rw [X.Gm_symm, Y.Gm_symm]; unfold fWf; /-> ⊢ (if w = 0 then fKa g 2 x✝¹ + fKa g 2 x✝³ else fKa g 2 x✝¹ / fKa g 3 x✝³ + fKa g 2 x✝³ / fKa g 3 x✝¹) / (2 * (fKa g 2 x✝¹ + fKa g 2 x✝³) ^ 2) * (sgn (B / 2) * Gm g B x✝³ x✝¹ * (sgn (C / 2) * Gm g C x✝³ x✝¹)) = sgn (B / 2) * sgn (C / 2) * ((if w = 0 then fKa g 2 x✝³ + fKa g 2 x✝¹ else fKa g 2 x✝³ / fKa g 3 x✝¹ + fKa g 2 x✝¹ / fKa g 3 x✝³) / (2 * (fKa g 2 x✝³ + fKa g 2 x✝¹) ^ 2) * (Gm g B x✝³ x✝¹ * Gm g C x✝³ x✝¹)) -/ split_ifs <;> ring
  --> w2 : ¬B % 2 = C % 2
  · refine sum_eq_zero fun p _ => sum_eq_zero fun q _ => ?_
    --> p : ℕ;  x✝¹ : p ∈ EA;  q : ℕ;  x✝ : q ∈ EA
    rw [Gm_par, Gm_par]; /-> ⊢ fWf g w p q * ((if (p % 2 + B) % 2 = q % 2 then ∑ a ∈ range (2 * tN g B (p % 2)), tU g (p % 2) a (p / 2) * ∑ b ∈ range (2 * tN g B (q % 2)), tau g B (p % 2) a b * tU g (q % 2) b (q / 2) else 0) * if (p % 2 + C) % 2 = q % 2 then ∑ a ∈ range (2 * tN g C (p % 2)), tU g (p % 2) a (p / 2) * ∑ b ∈ range (2 * tN g C (q % 2)), tau g C (p % 2) a b * tU g (q % 2) b (q / 2) else 0) = 0 -/ split_ifs <;> first | omega | simp
end Ctx
section
variable (R : Pr.Facts) (hg : g < 2) (X : ∀ B < nB, Ctx g B) {r s : ℕ} (hr : r < mm) (hs : s < mm)
include R hg X hr hs
theorem GG_symm (p q) : GG g q p s r = GG g p q r s := sum_cg fun j hj => by
  --> ⊢ fCg g s r j * Gm g (tId g s r j) q p = fCg g r s j * Gm g (tId g r s j) p q
  obtain ⟨a, b, c, -⟩ := R.1 g hg r hr s hs j hj
  --> a : tId g r s j < nB;  b : tId g s r j = tId g r s j
  --> c : tCo g s r j = sgn (tId g r s j / 2) * tCo g r s j
  rw [fCg, fCg, b, c, (X _ a).Gm_symm p q]; /-> ⊢ sgn (tId g r s j / 2) * tCo g r s j * tGc g (tId g r s j) * Gm g (tId g r s j) q p = tCo g r s j * tGc g (tId g r s j) * (sgn (tId g r s j / 2) * Gm g (tId g r s j) q p) -/ ring
theorem GG_eq {p q} (hp : p ∈ MD nS) (hq : q < mm) : GG g p (mE q) r s = fG g p (mE q) r s := sum_cg fun j hj => by
  --> ⊢ fCg g r s j * Gm g (tId g r s j) p (mE q) = if fCg g r s j = 0 then 0 else fCg g r s j * fGm g (tId g r s j) p (mE q)
  have Y := X _ (R.1 g hg r hr s hs j hj).1
  --> Y : Ctx g (tId g r s j)
  rw [Y.Gm_eq hp (by simp only [tR, one_ne_zero, if_false]; split_ifs; /-> h✝ : tTy g (tId g r s j) < 2  ⊢ mE q / 2 < mS (mE q % 2) -/ exacts [mE_lt hq, mem_MD.1 (mE_mem Y.H hq)])]
  --> ⊢ … = if fCg g r s j = 0 then 0 else fCg g r s j * fGm g (tId g r s j) p (mE q)
  split_ifs with h <;> simp only [h, zero_mul]
theorem GG_zero {p} (hp : p ∈ EA) (q) (h : ¬(r < oo ∧ s < oo)) : GG g p q r s = 0 := sum_eq_zero fun j hj => by
  --> ⊢ fCg g r s j * Gm g (tId g r s j) p q = 0
  obtain ⟨a, -, -, c⟩ := R.1 g hg r hr s hs j (mem_range.1 hj)
  --> a : tId g r s j < nB;  c : r < oo ∧ s < oo ∨ tTy g (tId g r s j) = 0
  rw [(X _ a).Gm_zero0 (c.resolve_left h) hp, mul_zero]
theorem GG_EE (w) {p q} (hp : p < mm) (hq : q < mm) : ∑ a ∈ EA, ∑ b ∈ EA, fWf g w a b * (GG g a b p q * GG g a b r s) = fE g w p q r s := by
  simp only [GG, sum_mul_sum]; simp only [mul_sum, fE]
  --> ⊢ ∑ x ∈ EA, ∑ x_1 ∈ EA, ∑ x_2 ∈ range 6, ∑ i ∈ range 6, fWf g w x x_1 * (fCg g p q x_2 * Gm g (tId g p q x_2) x x_1 * (fCg g r s i * Gm g (tId g r s i) x x_1)) = ∑ i ∈ range 6, ∑ j ∈ range 6, fCg g p q i * fCg g r s j * fE1 g w (tId g p q i) (tId g r s j)
  conv_lhs => pullc 2
  --> ⊢ ∑ y ∈ range 6, ∑ x ∈ EA, ∑ x_1 ∈ EA, ∑ i ∈ range 6, fWf g w x x_1 * (fCg g p q y * Gm g (tId g p q y) x x_1 * …) = …
  refine sum_cg fun i hi => ?_
  --> i : ℕ;  hi : i < 6
  --> ⊢ ∑ x ∈ EA, ∑ x_1 ∈ EA, ∑ i_1 ∈ range 6, fWf g w x x_1 * (fCg g p q i * Gm g (tId g p q i) x x_1 * (fCg g r s i_1 * Gm g (tId g r s i_1) x x_1)) = …
  conv_lhs => pullc 2
  --> ⊢ ∑ y ∈ range 6, ∑ x ∈ EA, ∑ x_1 ∈ EA, fWf g w x x_1 * (… * (fCg g r s y * Gm g (tId g r s y) x x_1)) = …
  refine sum_cg fun j hj => ?_
  --> j : ℕ;  hj : j < 6
  --> ⊢ ∑ x ∈ EA, ∑ x_1 ∈ EA, fWf g w x x_1 * (… * (fCg g r s j * Gm g (tId g r s j) x x_1)) = …
  by_cases b : tGc g (tId g p q i) = 0
  --> b : tGc g (tId g p q i) = 0
  · simp [fCg, b]
  --> b : ¬tGc g (tId g p q i) = 0
  by_cases c : tGc g (tId g r s j) = 0
  --> c : tGc g (tId g r s j) = 0
  · simp [fCg, c]
  --> c : ¬tGc g (tId g r s j) = 0
  rw [← (X _ (R.1 g hg p hp q hq i hi).1).EE (X _ (R.1 g hg r hr s hs j hj).1) R w b c]; /-> ⊢ … = fCg g p q i * fCg g r s j * ∑ p_1 ∈ EA, ∑ q_1 ∈ EA, fWf g w p_1 q_1 * (Gm g (tId g p q i) p_1 q_1 * Gm g (tId g r s j) p_1 q_1) -/ sring 0 0
end
end LB
end
end

-- Module Alg2
section
noncomputable section
set_option maxHeartbeats 300000
namespace LB
open Finset QM
variable {F : Type} [SeminormedAddCommGroup F] [InnerProductSpace ℝ F]
theorem t2_gen {ι β : Type} [DecidableEq ι] (S : Finset ι) (B : Finset β) (a c : ι → Module.End ℝ F) (adj : ∀ i u w, inner ℝ (c i u) w = inner ℝ u (a i w))
    (aa : ∀ i j u, a i (a j u) = -a j (a i u)) (ac : ∀ i j u, a i (c j u) = (if i = j then 1 else 0 : ℝ) • u - c j (a i u)) (t : β → ι → ι → ℝ) (u : β → F) (w : β → ℝ) (hw : ∀ b, 0 < w b) :
    -∑ b ∈ B, ∑ d ∈ B, inner ℝ (∑ i ∈ S, ∑ j ∈ S, t b i j • a j (a i (u d))) (∑ i ∈ S, ∑ j ∈ S, t d i j • a j (a i (u b))) ≤
    (∑ i ∈ S, ∑ b ∈ B, (∑ j ∈ S, (t b i j - t b j i) ^ 2) / w b) * ∑ b ∈ B, w b * ‖u b‖ ^ 2 := by
  have adj' (i u w) : inner ℝ w (c i u) = inner ℝ (a i w) u := by rw [real_inner_comm, adj, real_inner_comm]
  obtain ⟨δ, hδ⟩ : ∃ δ : ι → ι → ℝ, ∀ i j, (if i = j then 1 else 0) = δ i j := ⟨_, fun _ _ => rfl⟩
  have δc (i j) : δ i j = δ j i := by simp only [← hδ, eq_comm]
  simp only [hδ] at ac
  --> ac : ∀ (i j : ι) (u : F), (a i) ((c j) u) = δ i j • u - (c j) ((a i) u)
  have icc (i j u w) : inner ℝ (c i u) (c j w) = δ i j * inner ℝ u w - inner ℝ (a j u) (a i w) := by rw [adj, ac, inner_sub_right, real_inner_smul_right, adj']
  have ex (L M : ι → ι → ℝ) (v w : ι → ι → F) : inner ℝ (∑ i ∈ S, ∑ j ∈ S, L i j • v i j) (∑ i ∈ S, ∑ j ∈ S, M i j • w i j) = ∑ i ∈ S, ∑ j ∈ S, ∑ k ∈ S, ∑ l ∈ S, L i j * M k l * inner ℝ (v i j) (w k l) := by
    simp only [sum_inner]; simp only [inner_sum, real_inner_smul_left, real_inner_smul_right]; /-> ⊢ ∑ x ∈ S, ∑ x_1 ∈ S, ∑ x_2 ∈ S, ∑ x_3 ∈ S, M x_2 x_3 * (L x x_1 * inner ℝ (v x x_1) (w x_2 x_3)) = … -/ sring 0 0 0 0
  have ex1 (L M : ι → ℝ) (v w : ι → F) : inner ℝ (∑ i ∈ S, L i • v i) (∑ i ∈ S, M i • w i) = ∑ i ∈ S, ∑ k ∈ S, L i * M k * inner ℝ (v i) (w k) := by
    simp only [sum_inner]; simp only [inner_sum, real_inner_smul_left, real_inner_smul_right]; /-> ⊢ ∑ x ∈ S, ∑ x_1 ∈ S, M x_1 * (L x * inner ℝ (v x) (w x_1)) = ∑ i ∈ S, ∑ k ∈ S, L i * M k * inner ℝ (v i) (w k) -/ sring 0 0
  have dl (L M : ι → ℝ) (z : ℝ) : ∑ j ∈ S, ∑ l ∈ S, L j * M l * (δ j l * z) = ∑ j ∈ S, L j * M j * z := sum_congr rfl fun j hj => by simp [← hδ, hj]
  have con (L M G : ι → ι → ℝ) : ∑ i ∈ S, ∑ j ∈ S, ∑ k ∈ S, ∑ l ∈ S, L i j * M k l * (δ i k * G j l - δ i l * G j k - (δ j k * G i l - δ j l * G i k)) = ∑ i ∈ S, ∑ j ∈ S, ∑ l ∈ S, (L i j - L j i) * (M i l - M l i) * G j l := by
    have a (L M : ι → ι → ℝ) : ∑ i ∈ S, ∑ j ∈ S, ∑ k ∈ S, ∑ l ∈ S, L i j * M k l * (δ i k * G j l) = ∑ i ∈ S, ∑ j ∈ S, ∑ l ∈ S, L i j * M i l * G j l := sum_congr rfl fun i hi => by simp [← hδ, hi]
    have b : ∑ i ∈ S, ∑ j ∈ S, ∑ k ∈ S, ∑ l ∈ S, L i j * M k l * (δ i l * G j k) = _ := Eq.trans (by sums 0 0 1) (a L fun i j => M j i)
    --> b : ∑ i ∈ S, ∑ j ∈ S, ∑ k ∈ S, ∑ l ∈ S, L i j * M k l * (δ i l * G j k) = ∑ i ∈ S, ∑ j ∈ S, ∑ l ∈ S, L i j * M l i * G j l
    have c : ∑ i ∈ S, ∑ j ∈ S, ∑ k ∈ S, ∑ l ∈ S, L i j * M k l * (δ j k * G i l) = _ := Eq.trans (by sums 1) (a (fun i j => L j i) M)
    --> adj : ∀ (i : ι) (u w : F), inner ℝ ((c✝ i) u) w = inner ℝ u ((a✝ i) w)
    --> adj' : ∀ (i : ι) (u w : F), inner ℝ w ((c✝ i) u) = inner ℝ ((a✝ i) w) u
    --> ac : ∀ (i j : ι) (u : F), (a✝ i) ((c✝ j) u) = δ i j • u - (c✝ j) ((a✝ i) u)
    --> icc : ∀ (i j : ι) (u w : F), inner ℝ ((c✝ i) u) ((c✝ j) w) = δ i j * inner ℝ u w - inner ℝ ((a✝ j) u) ((a✝ i) w)
    --> c : ∑ i ∈ S, ∑ j ∈ S, ∑ k ∈ S, ∑ l ∈ S, L i j * M k l * (δ j k * G i l) = ∑ i ∈ S, ∑ j ∈ S, ∑ l ∈ S, L j i * M i l * G j l
    have d : ∑ i ∈ S, ∑ j ∈ S, ∑ k ∈ S, ∑ l ∈ S, L i j * M k l * (δ j l * G i k) = _ := Eq.trans (by sums 1 0 1) (a (fun i j => L j i) fun i j => M j i)
    --> d : ∑ i ∈ S, ∑ j ∈ S, ∑ k ∈ S, ∑ l ∈ S, L i j * M k l * (δ j l * G i k) = ∑ i ∈ S, ∑ j ∈ S, ∑ l ∈ S, L j i * M l i * G j l
    simp only [mul_sub, sub_mul, sum_sub_distrib]; rw [a, b, c, d]; ring
  have key (L M : ι → ι → ℝ) (u v : F) : inner ℝ (∑ i ∈ S, ∑ j ∈ S, L i j • c i (c j u)) (∑ i ∈ S, ∑ j ∈ S, M i j • c i (c j v)) =
      inner ℝ (∑ i ∈ S, ∑ j ∈ S, L i j • a j (a i v)) (∑ i ∈ S, ∑ j ∈ S, M i j • a j (a i u)) + (∑ i ∈ S, inner ℝ (∑ j ∈ S, (L i j - L j i) • c j u) (∑ j ∈ S, (M i j - M j i) • c j v) -
      ∑ i ∈ S, ∑ j ∈ S, (L i j - L j i) * (M i j - M j i) * (inner ℝ u v / 2)) := by
    have m (i j k l) : inner ℝ (c i (c j u)) (c k (c l v)) = inner ℝ (a j (a i v)) (a l (a k u)) + (fun G : ι → ι → ℝ => δ i k * G j l - δ i l * G j k - (δ j k * G i l - δ j l * G i k)) fun j l => inner ℝ (c j u) (c l v) - δ j l * (inner ℝ u v / 2) := by
      rw [real_inner_comm _ (a j _)]
      --> ⊢ … = inner ℝ ((a l) ((a k) u)) ((a j) ((a i) v)) + …
      simp only [icc, ac, inner_sub_left, inner_sub_right, real_inner_smul_left, real_inner_smul_right]
      simp only [adj, adj', δc k j]; ring
    rw [ex, ex]; simp only [m, mul_add, sum_add_distrib]
    rw [con L M fun j l => inner ℝ (c j u) (c l v) - δ j l * (inner ℝ u v / 2)]
    --> ⊢ ∑ x ∈ S, ∑ x_1 ∈ S, ∑ x_2 ∈ S, ∑ x_3 ∈ S, L x x_1 * M x_2 x_3 * inner ℝ ((a x_1) ((a x) v)) ((a x_3) ((a x_2) u)) + ∑ i ∈ S, ∑ j ∈ S, ∑ l ∈ S, (L i j - L j i) * (M i l - M l i) * (inner ℝ ((c j) u) ((c l) v) - δ j l * (inner ℝ u v / 2)) = ∑ x ∈ S, ∑ x_1 ∈ S, ∑ x_2 ∈ S, ∑ x_3 ∈ S, L x x_1 * M x_2 x_3 * inner ℝ ((a x_1) ((a x) v)) ((a x_3) ((a x_2) u)) + …
    simp only [mul_sub _ (inner ℝ _ _), sum_sub_distrib, dl, ex1]
  have pos (v : β → F) : ∑ b ∈ B, ∑ d ∈ B, inner ℝ (v b) (v d) = ‖∑ b ∈ B, v b‖ ^ 2 := by rw [← real_inner_self_eq_norm_sq, sum_inner]; /-> ⊢ ∑ b ∈ B, ∑ d ∈ B, inner ℝ (v b) (v d) = ∑ i ∈ B, inner ℝ (v i) (∑ b ∈ B, v b) -/ simp only [inner_sum]
  have A := (sq_nonneg _).trans_eq (pos fun b => ∑ i ∈ S, ∑ j ∈ S, t b i j • c i (c j (u b))).symm
  --> A : 0 ≤ ∑ b ∈ B, ∑ d ∈ B, inner ℝ (∑ i ∈ S, ∑ j ∈ S, t b i j • (c i) ((c j) (u b))) (∑ i ∈ S, ∑ j ∈ S, t d i j • (c i) ((c j) (u d)))
  simp only [key, sum_add_distrib, sum_sub_distrib] at A
  --> A : 0 ≤ ∑ x ∈ B, ∑ x_1 ∈ B, inner ℝ (∑ i ∈ S, ∑ j ∈ S, t x i j • (a j) ((a i) (u x_1))) (∑ i ∈ S, ∑ j ∈ S, t x_1 i j • (a j) ((a i) (u x))) + (∑ x ∈ B, ∑ x_1 ∈ B, ∑ i ∈ S, inner ℝ (∑ j ∈ S, (t x i j - t x j i) • (c j) (u x)) (∑ j ∈ S, (t x_1 i j - t x_1 j i) • (c j) (u x_1)) - ∑ x ∈ B, ∑ x_1 ∈ B, ∑ i ∈ S, ∑ j ∈ S, (t x i j - t x j i) * (t x_1 i j - t x_1 j i) * (inner ℝ (u x) (u x_1) / 2))
  have N : 0 ≤ ∑ b ∈ B, ∑ d ∈ B, ∑ i ∈ S, ∑ j ∈ S, (t b i j - t b j i) * (t d i j - t d j i) * (inner ℝ (u b) (u d) / 2) := by
    refine (by positivity : 0 ≤ ∑ i ∈ S, ∑ j ∈ S, ‖∑ b ∈ B, (t b i j - t b j i) • u b‖ ^ 2 / 2).trans_eq ?_
    --> ⊢ ∑ i ∈ S, ∑ j ∈ S, ‖∑ b ∈ B, (t b i j - t b j i) • u b‖ ^ 2 / 2 = …
    simp only [← pos, real_inner_smul_left, real_inner_smul_right]; /-> ⊢ ∑ x ∈ S, ∑ x_1 ∈ S, (∑ x_2 ∈ B, ∑ x_3 ∈ B, (t x_3 x x_1 - t x_3 x_1 x) * ((t x_2 x x_1 - t x_2 x_1 x) * inner ℝ (u x_2) (u x_3))) / 2 = … -/ sring 2 2 0 0
  have C : ∑ b ∈ B, ∑ d ∈ B, ∑ i ∈ S, inner ℝ (∑ j ∈ S, (t b i j - t b j i) • c j (u b)) (∑ j ∈ S, (t d i j - t d j i) • c j (u d)) ≤ (∑ i ∈ S, ∑ b ∈ B, (∑ j ∈ S, (t b i j - t b j i) ^ 2) / w b) * ∑ b ∈ B, w b * ‖u b‖ ^ 2 := by
    conv_lhs => pullc 2
    --> ⊢ ∑ y ∈ S, ∑ x ∈ B, ∑ x_1 ∈ B, inner ℝ (∑ j ∈ S, (t x y j - t x j y) • (c j) (u x)) (∑ j ∈ S, (t x_1 y j - t x_1 j y) • (c j) (u x_1)) ≤ …
    rw [sum_mul]; refine sum_le_sum fun i _ => ?_
    --> i : ι;  x✝ : i ∈ S
    --> ⊢ ∑ x ∈ B, ∑ x_1 ∈ B, inner ℝ (∑ j ∈ S, (t x i j - t x j i) • (c j) (u x)) (∑ j ∈ S, (t x_1 i j - t x_1 j i) • (c j) (u x_1)) ≤ (∑ b ∈ B, …) * ∑ b ∈ B, w b * ‖u b‖ ^ 2
    rw [pos]; refine (pow_le_pow_left₀ (norm_nonneg _) (norm_sum_le ..) 2).trans (sum_sq_le_sum_mul_sum_of_sq_le_mul _ (fun b _ => div_nonneg (by positivity) (hw b).le) (fun b _ => mul_nonneg (hw b).le (sq_nonneg _)) fun b _ => ?_)
    --> b : β;  x✝ : b ∈ B  ⊢ ‖∑ j ∈ S, (t b i j - t b j i) • (c j) (u b)‖ ^ 2 ≤ … * (w b * ‖u b‖ ^ 2)
    rw [← mul_assoc, div_mul_cancel₀ _ (hw b).ne', ← real_inner_self_eq_norm_sq, ex1]
    --> ⊢ ∑ i_1 ∈ S, ∑ k ∈ S, (t b i i_1 - t b i_1 i) * (t b i k - t b k i) * inner ℝ ((c i_1) (u b)) ((c k) (u b)) ≤ (∑ j ∈ S, (t b i j - t b j i) ^ 2) * ‖u b‖ ^ 2
    have := (real_inner_self_nonneg (x := ∑ j ∈ S, (t b i j - t b j i) • a j (u b))).trans_eq ((ex1 ..).trans (sum_congr rfl fun _ _ => sum_congr rfl fun _ _ => congrArg _ (real_inner_comm ..)))
    --> this : 0 ≤ ∑ x ∈ S, ∑ x_1 ∈ S, (t b i x - t b x i) * (t b i x_1 - t b x_1 i) * inner ℝ ((a x_1) (u b)) ((a x) (u b))
    simp only [icc, mul_sub _ _ (inner ℝ _ _), sum_sub_distrib, dl, sum_mul, real_inner_self_eq_norm_sq, sq]; /-> ⊢ ∑ j ∈ S, (t b i j - t b j i) * (t b i j - t b j i) * (‖u b‖ * ‖u b‖) - ∑ x ∈ S, ∑ x_1 ∈ S, (t b i x - t b x i) * (t b i x_1 - t b x_1 i) * inner ℝ ((a x_1) (u b)) ((a x) (u b)) ≤ ∑ i_1 ∈ S, (t b i i_1 - t b i_1 i) * (t b i i_1 - t b i_1 i) * (‖u b‖ * ‖u b‖) -/ linarith only [this]
  linarith only [A, N, C]
namespace Car
variable (K : Car F)
theorem ext_pairs' (e : ℕ → ℕ) (he : Function.Injective e) (o : ℕ) (A : Finset ℕ) (k w : ℕ → ℝ) (hk : ∀ a, 0 < k a) (hw : ∀ a, 0 < w a) (t : ℕ → ℕ → ℕ → ℕ → ℝ) :
    0 ≤ (∑ a ∈ A, k a * K.γ a a) + (∑ a ∈ A, ∑ b ∈ A, 𝚺 r s ≺ o, k a / w b * (4 * (t a b r s ^ 2 + t a b s r ^ 2 - t a b r s * t a b s r))) * (∑ a ∈ A, w a * K.γ a a) +
      2 * (∑ a ∈ A, ∑ b ∈ A, 𝚺 r s ≺ o, k a * t a b r s * K.Γ a b (e r) (e s)) +
      𝚺 p q r s ≺ o, (∑ a ∈ A, ∑ b ∈ A, k a * (t a b p q * t a b r s)) * K.Γ (e p) (e q) (e r) (e s) := by
  let P (a σ b τ) (u : F) : F := 𝚺 r s ≺ o, t a b r s • K.a (e s) τ (K.a (e r) σ u)
  let T (a σ) (b i j : ℕ × Fin 2) : ℝ := if i.2 = σ then if j.2 = b.2 then t a b.1 i.1 j.1 else 0 else 0
  have hP (a σ b τ c ρ u) : K.a c ρ (P a σ b τ u) = P a σ b τ (K.a c ρ u) := by
    simp only [P, map_sum, map_smul, K.aa c ρ (e _), map_neg, neg_neg]
  have hT (a σ b u) : ∑ i ∈ range o ×ˢ univ, ∑ j ∈ range o ×ˢ univ, T a σ b i j • K.a (e j.1) j.2 (K.a (e i.1) i.2 u) = P a σ b.1 b.2 u := by
    simp only [sum_product, T, P, ite_smul, zero_smul, sum_ite_irrel, sum_const_zero, sum_ite_eq', mem_univ, if_true]
  have nb (a σ) : ‖∑ b ∈ A ×ˢ univ, K.c b.1 b.2 (P a σ b.1 b.2 K.Ψ)‖ ^ 2 ≤ ∑ b ∈ A ×ˢ univ, ‖P a σ b.1 b.2 K.Ψ‖ ^ 2 +
      (∑ i ∈ range o ×ˢ univ, ∑ b ∈ A ×ˢ univ, (∑ j ∈ range o ×ˢ univ, (T a σ b i j - T a σ b j i) ^ 2) / w b.1) * ∑ a ∈ A, w a * K.γ a a := by
    have := t2_gen (range o ×ˢ univ) (A ×ˢ univ) (fun i => K.a (e i.1) i.2) (fun i => K.c (e i.1) i.2) (fun _ => K.adj _ _) (fun _ _ => K.aa _ _ _ _) (fun i j u => by
      --> i j : ℕ × Fin 2;  u : F
      --> ⊢ (K.a (e i.1) i.2) ((K.c (e j.1) j.2) u) = (if i = j then 1 else 0) • u - (K.c (e j.1) j.2) ((K.a (e i.1) i.2) u)
      rw [K.ac]; congr 2; simp only [dl, he.eq_iff, Prod.ext_iff]; split_ifs <;> tauto) (T a σ) (fun b => K.a b.1 b.2 K.Ψ) (fun b => w b.1) fun b => hw _
    simp only [hT] at this
    --> this : -∑ x ∈ A ×ˢ univ, ∑ x_1 ∈ A ×ˢ univ, inner ℝ (P a σ x.1 x.2 ((K.a x_1.1 x_1.2) K.Ψ)) (P a σ x_1.1 x_1.2 ((K.a x.1 x.2) K.Ψ)) ≤ (∑ i ∈ range o ×ˢ univ, ∑ b ∈ A ×ˢ univ, (∑ j ∈ range o ×ˢ univ, (T a σ b i j - T a σ b j i) ^ 2) / w b.1) * ∑ b ∈ A ×ˢ univ, w b.1 * ‖(K.a b.1 b.2) K.Ψ‖ ^ 2
    rw [← real_inner_self_eq_norm_sq, sum_inner]
    --> ⊢ ∑ i ∈ A ×ˢ univ, inner ℝ ((K.c i.1 i.2) (P a σ i.1 i.2 K.Ψ)) (∑ b ∈ A ×ˢ univ, (K.c b.1 b.2) (P a σ b.1 b.2 K.Ψ)) ≤ …
    simp only [inner_sum (A ×ˢ univ), icc, sum_sub_distrib, hP]
    --> ⊢ ∑ x ∈ A ×ˢ univ, ∑ x_1 ∈ A ×ˢ univ, (if x.2 = x_1.2 then dl x.1 x_1.1 else 0) * inner ℝ (P a σ x.1 x.2 K.Ψ) (P a σ x_1.1 x_1.2 K.Ψ) - ∑ x ∈ A ×ˢ univ, ∑ x_1 ∈ A ×ˢ univ, inner ℝ (P a σ x.1 x.2 ((K.a x_1.1 x_1.2) K.Ψ)) (P a σ x_1.1 x_1.2 ((K.a x.1 x.2) K.Ψ)) ≤ …
    rw [sub_eq_add_neg]; refine add_le_add (le_of_eq (sum_congr rfl fun b hb => ?_)) (this.trans_eq (congrArg _ ?_))
    --> b : ℕ × Fin 2;  hb : b ∈ A ×ˢ univ
    --> ⊢ ∑ x ∈ A ×ˢ univ, (if b.2 = x.2 then dl b.1 x.1 else 0) * inner ℝ (P a σ b.1 b.2 K.Ψ) (P a σ x.1 x.2 K.Ψ) = ‖P a σ b.1 b.2 K.Ψ‖ ^ 2
    · rw [sum_eq_single_of_mem b hb]
      --> ⊢ (if b.2 = b.2 then dl b.1 b.1 else 0) * inner ℝ (P a σ b.1 b.2 K.Ψ) (P a σ b.1 b.2 K.Ψ) = ‖P a σ b.1 b.2 K.Ψ‖ ^ 2
      · simp [dl]
      --> ⊢ ∀ b_1 ∈ A ×ˢ univ, b_1 ≠ b → (if b.2 = b_1.2 then dl b.1 b_1.1 else 0) * inner ℝ (P a σ b.1 b.2 K.Ψ) (P a σ b_1.1 b_1.2 K.Ψ) = 0
      · intro c _ h; simp only [dl]; split_ifs <;> simp; /-> c : ℕ × Fin 2;  a✝ : c ∈ A ×ˢ univ;  h : c ≠ b;  h✝¹ : b.2 = c.2;  h✝ : b.1 = c.1  ⊢ inner ℝ (P a σ b.1 b.2 K.Ψ) (P a σ c.1 c.2 K.Ψ) = 0 -/ exact absurd (Prod.ext (Eq.symm ‹_›) (Eq.symm ‹_›)) h
    --> ⊢ ∑ b ∈ A ×ˢ univ, w b.1 * ‖(K.a b.1 b.2) K.Ψ‖ ^ 2 = ∑ a ∈ A, w a * K.γ a a
    · simp only [sum_product, γ, mul_sum, real_inner_self_eq_norm_sq]
  have h1 := sum_nonneg fun a (ha : a ∈ A) => mul_nonneg (hk a).le
    ((K.sq_bound a 1 fun σ => ∑ b ∈ A ×ˢ univ, K.c b.1 b.2 (P a σ b.1 b.2 K.Ψ)).trans (add_le_add le_rfl (sum_le_sum fun σ _ => nb a σ)))
  --> h1 : 0 ≤ ∑ i ∈ A, k i * (1 ^ 2 * K.γ i i + 2 * 1 * ∑ σ, inner ℝ ((K.a i σ) K.Ψ) (∑ b ∈ A ×ˢ univ, (K.c b.1 b.2) (P i σ b.1 b.2 K.Ψ)) + ∑ i_1, (∑ b ∈ A ×ˢ univ, ‖P i i_1 b.1 b.2 K.Ψ‖ ^ 2 + (∑ i_2 ∈ range o ×ˢ univ, ∑ b ∈ A ×ˢ univ, (∑ j ∈ range o ×ˢ univ, (T i i_1 b i_2 j - T i i_1 b j i_2) ^ 2) / w b.1) * ∑ a ∈ A, w a * K.γ a a))
  generalize ∑ a ∈ A, w a * K.γ a a = z at h1 ⊢
  --> z : ℝ;  h1 : 0 ≤ ∑ i ∈ A, k i * (… + ∑ i_1, (… + … * z))
  --> ⊢ 0 ≤ ∑ a ∈ A, k a * K.γ a a + … * z + … + …
  simp only [sum_product, mul_add, sum_add_distrib, one_pow, one_mul] at h1
  --> h1 : 0 ≤ ∑ x ∈ A, k x * K.γ x x + ∑ x ∈ A, k x * (2 * 1 * ∑ x_1, inner ℝ ((K.a x x_1) K.Ψ) (∑ x_2 ∈ A, ∑ x_3, (K.c x_2 x_3) (P x x_1 x_2 x_3 K.Ψ))) + (∑ x ∈ A, k x * ∑ x_1, ∑ x_2 ∈ A, ∑ x_3, ‖P x x_1 x_2 x_3 K.Ψ‖ ^ 2 + ∑ x ∈ A, k x * ∑ x_1, (∑ x_2 ∈ range o, ∑ y, ∑ x_3 ∈ A, ∑ x_4, (∑ x_5 ∈ range o, ∑ y_1, (T x x_1 (x_3, x_4) (x_2, y) (x_5, y_1) - T x x_1 (x_3, x_4) (x_5, y_1) (x_2, y)) ^ 2) / w x_3) * z)
  have h2 : ∑ a ∈ A, k a * ∑ σ, (𝚺 r ≺ o, ∑ ρ, ∑ b ∈ A, ∑ τ, (𝚺 s ≺ o, ∑ υ, (T a σ (b, τ) (r, ρ) (s, υ) - T a σ (b, τ) (s, υ) (r, ρ)) ^ 2) / w b) * z =
      (∑ a ∈ A, ∑ b ∈ A, 𝚺 r s ≺ o, k a / w b * (4 * (t a b r s ^ 2 + t a b s r ^ 2 - t a b r s * t a b s r))) * z := by
    simp only [sum_mul, mul_sum, sum_div]; sums 0 3 1 3; simp [T, Fin.sum_univ_two]; /-> x✝⁶ : x✝⁷ ∈ A;  x✝⁴ : x✝⁵ ∈ A;  x✝² : x✝³ ∈ range o;  x✝ : x✝¹ ∈ range o  ⊢ (long) -/ ring
  have h3 : ∑ a ∈ A, k a * ∑ σ, ∑ b ∈ A, ∑ τ, ‖P a σ b τ K.Ψ‖ ^ 2 = 𝚺 p q r s ≺ o, (∑ a ∈ A, ∑ b ∈ A, k a * (t a b p q * t a b r s)) * K.Γ (e p) (e q) (e r) (e s) := by
    simp only [← real_inner_self_eq_norm_sq]; simp only [P, inner22, Γ, Γ']; /-> ⊢ ∑ x ∈ A, k x * ∑ x_1, ∑ x_2 ∈ A, ∑ x_3, ∑ p ∈ range o, ∑ q ∈ range o, ∑ r ∈ range o, ∑ s ∈ range o, t x x_2 p q * t x x_2 r s * inner ℝ ((K.a (e q) x_3) ((K.a (e p) x_1) K.Ψ)) ((K.a (e s) x_3) ((K.a (e r) x_1) K.Ψ)) = ∑ p ∈ range o, ∑ q ∈ range o, ∑ r ∈ range o, ∑ s ∈ range o, … * ∑ σ, ∑ τ, inner ℝ ((K.a (e q) τ) ((K.a (e p) σ) K.Ψ)) ((K.a (e s) τ) ((K.a (e r) σ) K.Ψ)) -/ sring 4 4 4 4 1 2 0 0
  have h4 : ∑ a ∈ A, k a * (2 * 1 * ∑ σ, inner ℝ (K.a a σ K.Ψ) (∑ b ∈ A, ∑ τ, K.c b τ (P a σ b τ K.Ψ))) =
      2 * (∑ a ∈ A, ∑ b ∈ A, 𝚺 r s ≺ o, k a * t a b r s * K.Γ a b (e r) (e s)) := by
    simp only [inner_sum, adj', P, real_inner_smul_right, Γ, Γ']; sring 0 1 2 2 0 0
  rw [h2, h3, h4] at h1; /-> h1 : 0 ≤ ∑ x ∈ A, k x * K.γ x x + 2 * ∑ a ∈ A, ∑ b ∈ A, ∑ r ∈ range o, ∑ s ∈ range o, k a * t a b r s * K.Γ a b (e r) (e s) + (∑ p ∈ range o, ∑ q ∈ range o, ∑ r ∈ range o, ∑ s ∈ range o, (∑ a ∈ A, ∑ b ∈ A, k a * (t a b p q * t a b r s)) * K.Γ (e p) (e q) (e r) (e s) + (∑ a ∈ A, ∑ b ∈ A, ∑ r ∈ range o, ∑ s ∈ range o, k a / w b * (4 * (t a b r s ^ 2 + t a b s r ^ 2 - t a b r s * t a b s r))) * z) -/ linarith only [h1]
theorem ext_sym (e : ℕ → ℕ) (he : Function.Injective e) (o : ℕ) (A : Finset ℕ) (k w : ℕ → ℝ) (hk : ∀ a, 0 < k a) (hw : ∀ a, 0 < w a) (G : ℕ → ℕ → ℕ → ℕ → ℝ) (ε : ℝ) (hG : ∀ a b, ∀ r < o, ∀ s < o, G b a s r = G a b r s)
    (E : ℕ → ℕ → ℕ → ℕ → ℝ) (hE : ∀ {p q r s}, p < o → q < o → r < o → s < o → ∑ a ∈ A, ∑ b ∈ A, (k a / w b + k b / w a) / (2 * (k a + k b) ^ 2) * (G a b p q * G a b r s) = E p q r s)
    (hε : 4 * (𝚺 r s ≺ o, (E r s r s + E s r s r - E r s s r)) ≤ ε) :
    0 ≤ (∑ a ∈ A, k a * K.γ a a) + ε * (∑ a ∈ A, w a * K.γ a a) + (∑ a ∈ A, ∑ b ∈ A, 𝚺 r s ≺ o, G a b r s * K.Γ a b (e r) (e s)) +
      𝚺 p q r s ≺ o, (∑ a ∈ A, ∑ b ∈ A, (k a + k b) / (2 * (k a + k b) ^ 2) * (G a b p q * G a b r s)) * K.Γ (e p) (e q) (e r) (e s) := by
  have h (x y z : ℝ) (a : x = y) (b : (x + y) / 2 = z) : x = z := by linarith
  have S : (𝚺 p q r s ≺ o, (∑ a ∈ A, ∑ b ∈ A, k a * (G a b p q / (k a + k b) * (G a b r s / (k a + k b)))) * K.Γ (e p) (e q) (e r) (e s)) =
      𝚺 p q r s ≺ o, (∑ a ∈ A, ∑ b ∈ A, (k a + k b) / (2 * (k a + k b) ^ 2) * (G a b p q * G a b r s)) * K.Γ (e p) (e q) (e r) (e s) := by
    refine h _ (𝚺 p q r s ≺ o, (∑ a ∈ A, ∑ b ∈ A, k b * (G a b p q / (k a + k b) * (G a b r s / (k a + k b)))) * K.Γ (e p) (e q) (e r) (e s)) _ ?_ ?_
    --> ⊢ … = ∑ p ∈ range o, ∑ q ∈ range o, ∑ r ∈ range o, ∑ s ∈ range o, (∑ a ∈ A, ∑ b ∈ A, k b * (G a b p q / (k a + k b) * (G a b r s / (k a + k b)))) * K.Γ (e p) (e q) (e r) (e s)
    · rw [sum_comm]; refine sum_cg fun p hp => sum_cg fun q hq => ?_
      --> p : ℕ;  hp : p < o;  q : ℕ;  hq : q < o
      --> ⊢ ∑ r ∈ range o, ∑ s ∈ range o, (∑ a ∈ A, ∑ b ∈ A, k a * (G a b q p / (k a + k b) * (G a b r s / (k a + k b)))) * K.Γ (e q) (e p) (e r) (e s) = …
      rw [sum_comm]; refine sum_cg fun r hr => sum_cg fun s hs => ?_
      --> r : ℕ;  hr : r < o;  s : ℕ;  hs : s < o
      --> ⊢ (∑ a ∈ A, ∑ b ∈ A, k a * (G a b q p / (k a + k b) * (G a b s r / (k a + k b)))) * K.Γ (e q) (e p) (e s) (e r) = …
      rw [K.Γ_swap]; refine congrArg (· * _) ?_
      --> ⊢ ∑ a ∈ A, … = ∑ a ∈ A, …
      sums 1 0; /-> x✝² : x✝³ ∈ A;  x✝ : x✝¹ ∈ A  ⊢ k x✝¹ * (G x✝¹ x✝³ q p / (k x✝¹ + k x✝³) * (G x✝¹ x✝³ s r / (k x✝¹ + k x✝³))) = k x✝¹ * (G x✝³ x✝¹ p q / (k x✝³ + k x✝¹) * (G x✝³ x✝¹ r s / (k x✝³ + k x✝¹))) -/ rw [hG _ _ p hp q hq, hG _ _ r hr s hs, add_comm]
    --> ⊢ (… + ∑ p ∈ range o, ∑ q ∈ range o, ∑ r ∈ range o, ∑ s ∈ range o, (∑ a ∈ A, ∑ b ∈ A, k b * (G a b p q / (k a + k b) * (G a b r s / (k a + k b)))) * K.Γ (e p) (e q) (e r) (e s)) / 2 = …
    · simp only [sum_mul, ← sum_add_distrib, sum_div]; sums 0 0 0 0 0 0; rw [← add_mul, ← add_mul]; generalize k _ + k _ = z; /-> x✝¹⁰ : x✝¹¹ ∈ range o;  x✝⁸ : x✝⁹ ∈ range o;  x✝⁶ : x✝⁷ ∈ range o;  x✝⁴ : x✝⁵ ∈ range o;  x✝² : x✝³ ∈ A;  x✝ : x✝¹ ∈ A;  z : ℝ  ⊢ z * (G x✝³ x✝¹ x✝¹¹ x✝⁹ / z * (G x✝³ x✝¹ x✝⁷ x✝⁵ / z)) * K.Γ (e x✝¹¹) (e x✝⁹) (e x✝⁷) (e x✝⁵) / 2 = z / (2 * z ^ 2) * (G x✝³ x✝¹ x✝¹¹ x✝⁹ * G x✝³ x✝¹ x✝⁷ x✝⁵) * K.Γ (e x✝¹¹) (e x✝⁹) (e x✝⁷) (e x✝⁵) -/ ring
  have := K.ext_pairs' e he o A k w hk hw fun a b r s => G a b r s / (k a + k b)
  have e0 : (∑ a ∈ A, ∑ b ∈ A, 𝚺 r s ≺ o, k a / w b * (4 * ((G a b r s / (k a + k b)) ^ 2 + (G a b s r / (k a + k b)) ^ 2 - G a b r s / (k a + k b) * (G a b s r / (k a + k b))))) = 4 * 𝚺 r s ≺ o, (E r s r s + E s r s r - E r s s r) := by
    refine h _ (∑ a ∈ A, ∑ b ∈ A, 𝚺 r s ≺ o, k b / w a * (4 * ((G a b r s / (k a + k b)) ^ 2 + (G a b s r / (k a + k b)) ^ 2 - G a b r s / (k a + k b) * (G a b s r / (k a + k b))))) _ ?_ ?_
    --> ⊢ … = ∑ a ∈ A, ∑ b ∈ A, ∑ r ∈ range o, ∑ s ∈ range o, k b / w a * (4 * ((G a b r s / (k a + k b)) ^ 2 + (G a b s r / (k a + k b)) ^ 2 - G a b r s / (k a + k b) * (G a b s r / (k a + k b))))
    · rw [sum_comm]; refine sum_congr rfl fun a _ => sum_congr rfl fun b _ => sum_cg fun r hr => sum_cg fun s hs => ?_
      --> a : ℕ;  x✝¹ : a ∈ A;  b : ℕ;  x✝ : b ∈ A;  r : ℕ;  hr : r < o;  s : ℕ;  hs : s < o
      --> ⊢ k b / w a * (4 * ((G b a r s / (k b + k a)) ^ 2 + (G b a s r / (k b + k a)) ^ 2 - G b a r s / (k b + k a) * (G b a s r / (k b + k a)))) = …
      rw [hG a b r hr s hs, hG a b s hs r hr, add_comm (k b)]; /-> ⊢ k b / w a * (4 * ((G a b s r / (k a + k b)) ^ 2 + (G a b r s / (k a + k b)) ^ 2 - G a b s r / (k a + k b) * (G a b r s / (k a + k b)))) = … -/ ring
    --> ⊢ (… + ∑ a ∈ A, ∑ b ∈ A, ∑ r ∈ range o, ∑ s ∈ range o, k b / w a * (4 * ((G a b r s / (k a + k b)) ^ 2 + (G a b s r / (k a + k b)) ^ 2 - G a b r s / (k a + k b) * (G a b s r / (k a + k b))))) / 2 = …
    · simp only [← sum_add_distrib, sum_div, mul_sum]
      conv_lhs => pullc 2
      refine sum_cg fun r hr => ?_
      --> r : ℕ;  hr : r < o
      --> ⊢ ∑ x ∈ A, ∑ x_1 ∈ A, ∑ i ∈ range o, (k x / w x_1 * (4 * ((G x x_1 r i / (k x + k x_1)) ^ 2 + (G x x_1 i r / (k x + k x_1)) ^ 2 - G x x_1 r i / (k x + k x_1) * (G x x_1 i r / (k x + k x_1)))) + k x_1 / w x * (4 * ((G x x_1 r i / (k x + k x_1)) ^ 2 + (G x x_1 i r / (k x + k x_1)) ^ 2 - G x x_1 r i / (k x + k x_1) * (G x x_1 i r / (k x + k x_1))))) / 2 = ∑ i ∈ range o, 4 * (E r i r i + E i r i r - E r i i r)
      conv_lhs => pullc 2
      --> ⊢ ∑ y ∈ range o, ∑ x ∈ A, ∑ x_1 ∈ A, (k x / w x_1 * (4 * ((G x x_1 r y / (k x + k x_1)) ^ 2 + (G x x_1 y r / (k x + k x_1)) ^ 2 - G x x_1 r y / (k x + k x_1) * (G x x_1 y r / (k x + k x_1)))) + k x_1 / w x * (4 * ((G x x_1 r y / (k x + k x_1)) ^ 2 + (G x x_1 y r / (k x + k x_1)) ^ 2 - G x x_1 r y / (k x + k x_1) * (G x x_1 y r / (k x + k x_1))))) / 2 = …
      refine sum_cg fun s hs => ?_
      --> s : ℕ;  hs : s < o
      --> ⊢ ∑ x ∈ A, ∑ x_1 ∈ A, (k x / w x_1 * (4 * ((G x x_1 r s / (k x + k x_1)) ^ 2 + (G x x_1 s r / (k x + k x_1)) ^ 2 - G x x_1 r s / (k x + k x_1) * (G x x_1 s r / (k x + k x_1)))) + k x_1 / w x * (4 * ((G x x_1 r s / (k x + k x_1)) ^ 2 + (G x x_1 s r / (k x + k x_1)) ^ 2 - G x x_1 r s / (k x + k x_1) * (G x x_1 s r / (k x + k x_1))))) / 2 = 4 * (E r s r s + E s r s r - E r s s r)
      rw [← hE hr hs hr hs, ← hE hs hr hs hr, ← hE hr hs hs hr]; simp only [← sum_add_distrib, ← sum_sub_distrib, mul_sum]; sums 0 0; generalize k _ + k _ = z; /-> x✝² : x✝³ ∈ A;  x✝ : x✝¹ ∈ A;  z : ℝ  ⊢ (long) -/ ring
  have e1 : (∑ a ∈ A, ∑ b ∈ A, 𝚺 r s ≺ o, k a * (G a b r s / (k a + k b)) * K.Γ a b (e r) (e s)) = ∑ a ∈ A, ∑ b ∈ A, 𝚺 r s ≺ o, k b * (G a b r s / (k a + k b)) * K.Γ a b (e r) (e s) := by
    sums 1 0; rw [sum_comm]; /-> x✝² : x✝³ ∈ A;  x✝ : x✝¹ ∈ A  ⊢ ∑ y ∈ range o, ∑ x ∈ range o, k x✝¹ * (G x✝¹ x✝³ x y / (k x✝¹ + k x✝³)) * K.Γ x✝¹ x✝³ (e x) (e y) = ∑ r ∈ range o, ∑ s ∈ range o, k x✝¹ * (G x✝³ x✝¹ r s / (k x✝³ + k x✝¹)) * K.Γ x✝³ x✝¹ (e r) (e s) -/ exact sum_cg fun r hr => sum_cg fun s hs => by rw [hG _ _ r hr s hs, add_comm, K.Γ_swap]
  have e2 : (∑ a ∈ A, ∑ b ∈ A, 𝚺 r s ≺ o, k a * (G a b r s / (k a + k b)) * K.Γ a b (e r) (e s)) + (∑ a ∈ A, ∑ b ∈ A, 𝚺 r s ≺ o, k b * (G a b r s / (k a + k b)) * K.Γ a b (e r) (e s)) = ∑ a ∈ A, ∑ b ∈ A, 𝚺 r s ≺ o, G a b r s * K.Γ a b (e r) (e s) := by
    simp only [← sum_add_distrib]; refine sum_congr rfl fun a _ => sum_congr rfl fun b _ => ?_
    --> a : ℕ;  x✝¹ : a ∈ A;  b : ℕ;  x✝ : b ∈ A
    --> ⊢ ∑ x ∈ range o, ∑ x_1 ∈ range o, (k a * (G a b x x_1 / (k a + k b)) * K.Γ a b (e x) (e x_1) + k b * (G a b x x_1 / (k a + k b)) * K.Γ a b (e x) (e x_1)) = …
    have := hk a; have := hk b
    --> this✝ : 0 < k a;  this : 0 < k b
    sums 0 0; /-> x✝² : x✝³ ∈ range o;  x✝ : x✝¹ ∈ range o  ⊢ k a * (G a b x✝³ x✝¹ / (k a + k b)) * K.Γ a b (e x✝³) (e x✝¹) + k b * (G a b x✝³ x✝¹ / (k a + k b)) * K.Γ a b (e x✝³) (e x✝¹) = G a b x✝³ x✝¹ * K.Γ a b (e x✝³) (e x✝¹) -/ field_simp
  rw [e0] at this
  --> this : 0 ≤ ∑ a ∈ A, k a * K.γ a a + (4 * ∑ r ∈ range o, ∑ s ∈ range o, (E r s r s + E s r s r - E r s s r)) * ∑ a ∈ A, w a * K.γ a a + 2 * ∑ a ∈ A, ∑ b ∈ A, ∑ r ∈ range o, ∑ s ∈ range o, k a * (G a b r s / (k a + k b)) * K.Γ a b (e r) (e s) + ∑ p ∈ range o, ∑ q ∈ range o, ∑ r ∈ range o, ∑ s ∈ range o, (∑ a ∈ A, ∑ b ∈ A, k a * (G a b p q / (k a + k b) * (G a b r s / (k a + k b)))) * K.Γ (e p) (e q) (e r) (e s)
  linarith only [this, e1, e2, S, mul_le_mul_of_nonneg_right hε (sum_nonneg (s := A) fun a _ => mul_nonneg (hw a).le (K.γ_nonneg a))]
end Car
end LB
end
end

-- Module Fi
def Fi.Facts : Prop :=
  (∀ «g» : ℕ, «g» < (2 : ℕ) → ((((4 : ℝ) * (∑ «r» ∈ Finset.range Numerics.«oo», (∑ «s» ∈ Finset.range Numerics.«oo», (((Numerics.«fE» «g» (1 : ℕ) «r» «s» «r» «s») + (Numerics.«fE» «g» (1 : ℕ) «s» «r» «s» «r»)) - (Numerics.«fE» «g» (1 : ℕ) «r» «s» «s» «r»)))))) ≤ … (the rest restates the numerics in Lean)
section
noncomputable section
set_option maxHeartbeats 400000
namespace LB
open Finset QM Real Numerics
variable {g : ℕ}
theorem gram_sZ (g c) : IsGram (sZ g c) := by
  let v (i) := fun k => sSc g c i * sv 134217728 (fun l => sQ (sAd g c i + l)) k
  refine ⟨2 * sH g c 0 + 2 * sH g c 1, fun i k => if k < 2 * sH g c 0 then (if sB i % 2 = 0 then v i k else 0) else (if sB i % 2 = 1 then v i (k - 2 * sH g c 0) else 0), ?_⟩
  --> ⊢ ∀ (i j : ℕ), sZ g c i j = ∑ k ∈ range (2 * sH g c 0 + 2 * sH g c 1), (fun i k => if k < 2 * sH g c 0 then if sB i % 2 = 0 then v i k else 0 else if sB i % 2 = 1 then v i (k - 2 * sH g c 0) else 0) i k * (fun i k => if k < 2 * sH g c 0 then if sB i % 2 = 0 then v i k else 0 else if sB i % 2 = 1 then v i (k - 2 * sH g c 0) else 0) j k
  refine symm_tab (T := sZ0 g c) (fun i j h => ?_) fun i j => sum_cg fun _ _ => mul_comm ..
  --> i j : ℕ;  h : ¬i < j  ⊢ sZ0 g c i j = …
  have e : sZ0 g c i j = if sB i % 2 = sB j % 2 then 𝚺 k ≺ (2 * sH g c (sB i % 2)), v i k * v j k else 0 := by
    unfold sZ0; split_ifs with e
    --> e : sB i % 2 = sB j % 2
    --> ⊢ sSc g c i * sSc g c j * 0.5 * (↑(sD g c i j) - ↑(sH g c (sB i % 2) * 18014398509481984)) = …
    · simp only [sD]; rw [if_pos ⟨not_lt.1 h, e⟩, macC_sum, Nat.cast_mul, Nat.cast_ofNat, add_sub_cancel_right]; simp only [v]; /-> ⊢ sSc g c i * sSc g c j * 0.5 * (2 * ∑ k ∈ range (2 * sH g c (sB i % 2)), sv 134217728 (fun l => sQ (sAd g c i + l)) k * sv 134217728 (fun l => sQ (sAd g c j + l)) k) = ∑ x ∈ range (2 * sH g c (sB i % 2)), sSc g c i * sv 134217728 (fun l => sQ (sAd g c i + l)) x * (sSc g c j * sv 134217728 (fun l => sQ (sAd g c j + l)) x) -/ sring 0
    --> e : ¬sB i % 2 = sB j % 2  ⊢ 0 = 0
    · rfl
  beta_reduce; rw [e, sum_range_add, sum_cg (n := 2 * sH g c 0) fun k hk => by rewrite [if_pos hk, if_pos hk]; /-> k : ℕ;  hk : k < 2 * sH g c 0  ⊢ ((if sB i % 2 = 0 then v i k else 0) * if sB j % 2 = 0 then v j k else 0) = ?m.244 k -/ rfl]
  rcases Nat.mod_two_eq_zero_or_one (sB i) with a | a <;> rcases Nat.mod_two_eq_zero_or_one (sB j) with b | b <;> simp [a, b]
theorem sum_ft (H : Ky.Facts) (R : Pr.Facts) (f : ℕ → ℝ) (q r s) : ∑ x ∈ EA, f x * ft g x q r s = 𝚺 a ≺ (2 * eH (fP q r s)), f (eX (fP q r s) a) * fT g q r s a := by
  have l : fP q r s < 2 := m2 _
  rw [sum_EA H R, sum_eq_single_of_mem _ (mem_range.2 l) fun t ht h => by simp [ft, eX_dec (mem_range.1 ht), h]]
  --> ⊢ ∑ a ∈ range (2 * eH (fP q r s)), f (eX (fP q r s) a) * ft g (eX (fP q r s) a) q r s = …
  simp [ft, eX_dec l]
theorem fN_eq (H : Ky.Facts) (R : Pr.Facts) (q r s Q r' s') : ∑ x ∈ EA, ft g x q r s * ft g x Q r' s' = fN g q r s Q r' s' := by
  have l : fP Q r' s' < 2 := m2 _
  rw [sum_ft H R]; simp only [ft, eX_dec l, fN]; split_ifs
  --> h✝ : fP Q r' s' = fP q r s
  --> ⊢ ∑ x ∈ range (2 * eH (fP Q r' s')), fT g q r s (mS (fP Q r' s') + x - mS (fP Q r' s')) * fT g Q r' s' x = fPar g 0 ^ 2 * 0.5 * (↑(∑ l ∈ range (eH (fP Q r' s')), macC (fQ (fAd g q r s + l)) (fQ (fAd g Q r' s' + l))) - ↑(eH (fP Q r' s') * 18014398509481984))
  · rw [macC_sum, Nat.cast_mul, Nat.cast_ofNat, add_sub_cancel_right]; simp only [Nat.add_sub_cancel_left, fT, sv, Nat.cast_ofNat]; /-> ⊢ ∑ x ∈ range (2 * eH (fP Q r' s')), fPar g 0 * (↑(un (fQ (fAd g q r s + x / 2)) x % 134217728) - 67108864) * (fPar g 0 * (↑(un (fQ (fAd g Q r' s' + x / 2)) x % 134217728) - 67108864)) = fPar g 0 ^ 2 * 0.5 * (2 * ∑ k ∈ range (2 * eH (fP Q r' s')), (↑(un (fQ (fAd g q r s + k / 2)) k % 134217728) - 134217728 / 2) * (↑(un (fQ (fAd g Q r' s' + k / 2)) k % 134217728) - 134217728 / 2)) -/ sring 0
  --> h✝ : ¬fP Q r' s' = fP q r s  ⊢ ∑ x ∈ range (2 * eH (fP Q r' s')), 0 * fT g Q r' s' x = 0
  · simp
section
variable {F : Type} [SeminormedAddCommGroup F] [InnerProductSpace ℝ F] (K : Car F) (m : ℕ)
theorem ev2_add (a b : ℕ → ℕ → ℝ) : K.ev2 m (fun p q => a p q + b p q) = K.ev2 m a + K.ev2 m b := by simp only [Car.ev2, add_mul, sum_add_distrib]
theorem ev2_sub (a b : ℕ → ℕ → ℝ) : K.ev2 m (fun p q => a p q - b p q) = K.ev2 m a - K.ev2 m b := by simp only [Car.ev2, sub_mul, sum_sub_distrib]
theorem ev2_mul (c : ℝ) (a : ℕ → ℕ → ℝ) : K.ev2 m (fun p q => c * a p q) = c * K.ev2 m a := by simp only [Car.ev2, mul_sum, mul_assoc]
theorem ev4_add (a b : ℕ → ℕ → ℕ → ℕ → ℝ) : K.ev4 m (fun p q r s => a p q r s + b p q r s) = K.ev4 m a + K.ev4 m b := by simp only [Car.ev4, add_mul, sum_add_distrib]
theorem ev4_sub (a b : ℕ → ℕ → ℕ → ℕ → ℝ) : K.ev4 m (fun p q r s => a p q r s - b p q r s) = K.ev4 m a - K.ev4 m b := by simp only [Car.ev4, sub_mul, sum_sub_distrib]
theorem ev4_mul (c : ℝ) (a : ℕ → ℕ → ℕ → ℕ → ℝ) : K.ev4 m (fun p q r s => c * a p q r s) = c * K.ev4 m a := by simp only [Car.ev4, mul_sum, mul_assoc]
theorem diag_ok (g) : K.ev4 mm (fW5 g) ≤ 2 * K.ev2 mm (fh5 g) := by
  rw [Car.ev4, Car.ev2, mul_sum]; refine sum_le fun p hp => ?_
  --> p : ℕ;  hp : p < mm
  --> ⊢ ∑ q ∈ range mm, ∑ r ∈ range mm, ∑ s ∈ range mm, fW5 g p q r s * K.Γ p q r s ≤ 2 * ∑ q ∈ range mm, fh5 g p q * K.γ p q
  simp only [fW5, fh5, ite_mul, zero_mul, sum_ite_irrel, sum_const_zero, sum_ite_eq, mem_range, hp, if_true]
  --> ⊢ (∑ x ∈ range mm, if x < mm then fDg g p x ^ 2 * K.Γ p x p x else 0) ≤ 2 * ((∑ x ∈ range mm, fDg g p x ^ 2) * K.γ p p)
  rw [sum_mul, mul_sum]; refine sum_le fun q hq => ?_
  --> q : ℕ;  hq : q < mm
  --> ⊢ (if q < mm then fDg g p q ^ 2 * K.Γ p q p q else 0) ≤ 2 * (fDg g p q ^ 2 * K.γ p p)
  rw [if_pos hq, mul_left_comm]; refine mul_le_mul_of_nonneg_left ?_ (sq_nonneg _)
  --> ⊢ K.Γ p q p q ≤ 2 * K.γ p p
  rw [Car.Γ, Car.Γ', Car.γ, mul_sum]; refine sum_le_sum fun σ _ => ?_
  --> σ : Fin 2;  x✝ : σ ∈ univ
  --> ⊢ ∑ τ, inner ℝ ((K.a q τ) ((K.a p σ) K.Ψ)) ((K.a q τ) ((K.a p σ) K.Ψ)) ≤ 2 * inner ℝ ((K.a p σ) K.Ψ) ((K.a p σ) K.Ψ)
  simp only [real_inner_self_eq_norm_sq, Fin.sum_univ_two, two_mul]; /-> ⊢ ‖(K.a q 0) ((K.a p σ) K.Ψ)‖ ^ 2 + ‖(K.a q 1) ((K.a p σ) K.Ψ)‖ ^ 2 ≤ ‖(K.a p σ) K.Ψ‖ ^ 2 + ‖(K.a p σ) K.Ψ‖ ^ 2 -/ gcongr <;> exact K.norm_a ..
end
theorem kEr_eq : kEr g = kErr g := rfl
theorem data_ok (K : Car Fock) : (𝚺 s ≺ 2, 𝚺 i ≺ (nS s), 𝚺 p ≺ mm, kMd g p s i * K.γ (2 * i + s) (mE p)) + (K.comp mE mE_inj).ev2 mm (kLeak g) ≤
    (𝚺 s ≺ 2, 𝚺 i ≺ (nS s), 𝚺 p ≺ mm, kM g p s i * K.γ (2 * i + s) (mE p)) + (K.comp mE mE_inj).ev2 mm (kLd g) + 2 * kEr g := by
  have b (K : Car Fock) (p q) : |K.γ p q| ≤ 2 := by
    have h (σ) : |inner ℝ (K.a p σ K.Ψ) (K.a q σ K.Ψ)| ≤ 1 := (abs_real_inner_le_norm _ _).trans (mul_le_one₀ ((K.norm_a ..).trans K.normΨ.le) (norm_nonneg _) ((K.norm_a ..).trans K.normΨ.le))
    rw [Car.γ, Fin.sum_univ_two]; /-> ⊢ |inner ℝ ((K.a p 0) K.Ψ) ((K.a q 0) K.Ψ) + inner ℝ ((K.a p 1) K.Ψ) ((K.a q 1) K.Ψ)| ≤ 2 -/ exact (abs_add_le ..).trans (by linarith [h 0, h 1])
  have A := sum_le (n := 2) fun s _ => sum_le (n := nS s) fun i _ => sum_le (n := mm) fun p _ => (mul_abs_le (u := kM g p s i - kMd g p s i) (b K (2 * i + s) (mE p))).1
  --> A : ∑ i ∈ range 2, ∑ i_1 ∈ range (nS i), ∑ i_2 ∈ range mm, -(|kM g i_2 i i_1 - kMd g i_2 i i_1| * 2) ≤ ∑ i ∈ range 2, ∑ i_1 ∈ range (nS i), ∑ i_2 ∈ range mm, (kM g i_2 i i_1 - kMd g i_2 i i_1) * K.γ (2 * i_1 + i) (mE i_2)
  have B := sum_le (n := mm) fun p _ => sum_le (n := mm) fun q _ => (mul_abs_le (u := kLeak g p q - kLd g p q) (b (K.comp mE mE_inj) p q)).2
  --> B : ∑ i ∈ range mm, ∑ i_1 ∈ range mm, (kLeak g i i_1 - kLd g i i_1) * (K.comp mE mE_inj).γ i i_1 ≤ ∑ i ∈ range mm, ∑ i_1 ∈ range mm, |kLeak g i i_1 - kLd g i i_1| * 2
  simp only [sum_neg_distrib, ← sum_mul, sub_mul, sum_sub_distrib] at A B
  --> A : -((∑ i ∈ range 2, ∑ i_1 ∈ range (nS i), ∑ i_2 ∈ range mm, |kM g i_2 i i_1 - kMd g i_2 i i_1|) * 2) ≤ ∑ x ∈ range 2, ∑ x_1 ∈ range (nS x), ∑ x_2 ∈ range mm, kM g x_2 x x_1 * K.γ (2 * x_1 + x) (mE x_2) - ∑ x ∈ range 2, ∑ x_1 ∈ range (nS x), ∑ x_2 ∈ range mm, kMd g x_2 x x_1 * K.γ (2 * x_1 + x) (mE x_2)
  --> B : ∑ x ∈ range mm, ∑ x_1 ∈ range mm, kLeak g x x_1 * (K.comp mE mE_inj).γ x x_1 - ∑ x ∈ range mm, ∑ x_1 ∈ range mm, kLd g x x_1 * (K.comp mE mE_inj).γ x x_1 ≤ (∑ i ∈ range mm, ∑ i_1 ∈ range mm, |kLeak g i i_1 - kLd g i i_1|) * 2
  rw [kEr_eq, kErr, Car.ev2, Car.ev2]; /-> ⊢ … + ∑ p ∈ range mm, ∑ q ∈ range mm, kLeak g p q * (K.comp mE mE_inj).γ p q ≤ … + ∑ p ∈ range mm, ∑ q ∈ range mm, kLd g p q * (K.comp mE mE_inj).γ p q + 2 * (∑ s ∈ range 2, ∑ i ∈ range (nS s), ∑ p ∈ range mm, |kM g p s i - kMd g p s i| + ∑ p ∈ range mm, ∑ q ∈ range mm, |kLeak g p q - kLd g p q|) -/ linarith only [A, B]
theorem one_split (H : Ky.Facts) (K : Car Fock) : (𝚺 s ≺ 2, 𝚺 i k ≺ (nS s), oMt g s i k * K.γ (2 * i + s) (2 * k + s)) + (𝚺 s ≺ 2, 𝚺 i ≺ (nS s), 𝚺 p ≺ mm, kMd g p s i * K.γ (2 * i + s) (mE p)) + (𝚺 L ≺ (2 * kN), kTau g L) * (𝚺 s ≺ 2, 𝚺 i ≺ (nS s), K.γ (2 * i + s) (2 * i + s)) =
    ∑ x ∈ EA, fKd g (x % 2) (x / 2) * K.γ x x + (∑ x ∈ EA, 𝚺 p ≺ mm, fMi g x p * K.γ x (mE p)) + (K.comp mE mE_inj).ev2 mm (fh0 g) := by
  trans ∑ x ∈ MD nS, (fKd g (x % 2) (x / 2) * K.γ x x + 𝚺 p ≺ mm, fMi g x p * K.γ x (mE p))
  --> ⊢ … = ∑ x ∈ MD nS, (fKd g (x % 2) (x / 2) * K.γ x x + …)
  · rw [sum_MD]; unfold fKd; generalize (𝚺 L ≺ (2 * kN), kTau g L) = τ; simp only [mul_sum, ← sum_add_distrib]; refine sum_cg fun s hs => sum_cg fun i hi => ?_
    --> τ : ℝ;  s : ℕ;  hs : s < 2;  i : ℕ;  hi : i < nS s
    --> ⊢ … + … + τ * K.γ (2 * i + s) (2 * i + s) = (oKa g ((2 * i + s) % 2) ((2 * i + s) / 2) + τ) * K.γ (2 * i + s) (2 * i + s) + ∑ p ∈ range mm, fMi g (2 * i + s) p * K.γ (2 * i + s) (mE p)
    have d (i) {s} (h : s < 2) : (2 * i + s) % 2 = s ∧ (2 * i + s) / 2 = i := by omega
    simp only [fMi, d i hs, oMt, add_mul, sum_add_distrib, ite_mul, zero_mul, sum_cut (H.1 s hs).1, sum_ite_eq, mem_range, hi, if_true]
    --> ⊢ ∑ i_1 ∈ range (mS s), oMI g s i i_1 * K.γ (2 * i + s) (2 * i_1 + s) + oKa g s i * K.γ (2 * i + s) (2 * i + s) + … + τ * K.γ (2 * i + s) (2 * i + s) = oKa g s i * K.γ (2 * i + s) (2 * i + s) + τ * K.γ (2 * i + s) (2 * i + s) + ((∑ x ∈ range mm, if s = mE x % 2 then oMI g s i (mE x / 2) * K.γ (2 * i + s) (mE x) else 0) + ∑ p ∈ range mm, kMd g p s i * K.γ (2 * i + s) (mE p))
    rw [← sum_MD_mS fun x => if s = x % 2 then oMI g s i (x / 2) * K.γ (2 * i + s) x else 0, sum_MD, sum_eq_single_of_mem s (mem_range.2 hs) fun t ht h => by simp only [d _ (mem_range.1 ht), h.symm, if_false, sum_const_zero]]
    --> ⊢ … = … + ((∑ i_1 ∈ range (mS s), if s = (2 * i_1 + s) % 2 then oMI g s i ((2 * i_1 + s) / 2) * K.γ (2 * i + s) (2 * i_1 + s) else 0) + …)
    simp only [d _ hs, if_true]; /-> ⊢ … = … + (∑ i_1 ∈ range (mS s), oMI g s i i_1 * K.γ (2 * i + s) (2 * i_1 + s) + …) -/ ring
  --> ⊢ ∑ x ∈ MD nS, (fKd g (x % 2) (x / 2) * K.γ x x + …) = ∑ x ∈ EA, fKd g (x % 2) (x / 2) * K.γ x x + ∑ x ∈ EA, ∑ p ∈ range mm, fMi g x p * K.γ x (mE p) + (K.comp mE mE_inj).ev2 mm (fh0 g)
  · rw [sum_split H, sum_add_distrib]; refine congrArg _ (sum_cg fun p hp => ?_)
    --> p : ℕ;  hp : p < mm
    --> ⊢ fKd g (mE p % 2) (mE p / 2) * K.γ (mE p) (mE p) + ∑ p_1 ∈ range mm, fMi g (mE p) p_1 * K.γ (mE p) (mE p_1) = ∑ q ∈ range mm, fh0 g p q * (K.comp mE mE_inj).γ p q
    simp only [fh0, add_mul, sum_add_distrib, ite_mul, zero_mul, sum_ite_eq, mem_range, hp, if_true]; /-> ⊢ … = ∑ x ∈ range mm, fMi g (mE p) x * (K.comp mE mE_inj).γ p x + fKd g (mE p % 2) (mE p / 2) * (K.comp mE mE_inj).γ p p -/ exact add_comm ..
theorem two_split (H : Ky.Facts) (R : Pr.Facts) (hg : g < 2) (X : ∀ B < nB, Ctx g B) (K : Car Fock) : (∑ a ∈ MD nS, ∑ b ∈ MD nS, 𝚺 r s ≺ mm, GG g a b r s * K.Γ a b (mE r) (mE s)) =
    (∑ a ∈ EA, ∑ b ∈ EA, 𝚺 r s ≺ oo, GG g a b r s * K.Γ a b (mE r) (mE s)) + 2 * (∑ a ∈ EA, 𝚺 q ≺ mm, 𝚺 r s ≺ oo, fG g a (mE q) r s * K.Γ a (mE q) (mE r) (mE s)) +
    (K.comp mE mE_inj).ev4 mm fun p q r s => fG g (mE p) (mE q) r s := by
  have o := R.2.2.1.1
  --> o : oo ≤ mm
  have c {a} (ha : a ∈ EA) (b) : (𝚺 r s ≺ mm, GG g a b r s * K.Γ a b (mE r) (mE s)) = 𝚺 r s ≺ oo, GG g a b r s * K.Γ a b (mE r) (mE s) :=
    (sum_ext o fun r h hr => sum_eq_zero fun s hs => by rw [GG_zero R hg X hr (mem_range.1 hs) ha _ (by omega), zero_mul]).trans
      (sum_cg fun r hr => sum_ext o fun s h hs => by rw [GG_zero R hg X (by omega) hs ha _ (by omega), zero_mul])
  have e1 : (𝚺 q ≺ mm, ∑ b ∈ EA, 𝚺 r s ≺ mm, GG g (mE q) b r s * K.Γ (mE q) b (mE r) (mE s)) = ∑ a ∈ EA, 𝚺 q r s ≺ mm, GG g a (mE q) r s * K.Γ a (mE q) (mE r) (mE s) := by
    sums 1 0; rw [sum_comm]; /-> x✝² : x✝³ ∈ EA;  x✝ : x✝¹ ∈ range mm  ⊢ ∑ y ∈ range mm, ∑ x ∈ range mm, GG g (mE x✝¹) x✝³ x y * K.Γ (mE x✝¹) x✝³ (mE x) (mE y) = ∑ r ∈ range mm, ∑ s ∈ range mm, GG g x✝³ (mE x✝¹) r s * K.Γ x✝³ (mE x✝¹) (mE r) (mE s) -/ exact sum_cg fun r hr => sum_cg fun s hs => by rw [GG_symm R hg X hr hs, K.Γ_swap]
  simp only [sum_split H, sum_add_distrib]
  rw [e1, add_assoc, ← add_assoc _ _ (𝚺 p ≺ mm, _), ← two_mul, ← add_assoc]
  --> ⊢ ∑ x ∈ EA, ∑ b ∈ EA, ∑ r ∈ range mm, ∑ s ∈ range mm, GG g x b r s * K.Γ x b (mE r) (mE s) + 2 * ∑ x ∈ EA, ∑ q ∈ range mm, ∑ r ∈ range mm, ∑ s ∈ range mm, GG g x (mE q) r s * K.Γ x (mE q) (mE r) (mE s) + ∑ p ∈ range mm, ∑ q ∈ range mm, ∑ r ∈ range mm, ∑ s ∈ range mm, GG g (mE p) (mE q) r s * K.Γ (mE p) (mE q) (mE r) (mE s) = …
  refine congrArg₂ _ (congrArg₂ _ (sum_congr rfl fun a ha => sum_congr rfl fun b _ => c ha b) (congrArg _ (sum_congr rfl fun a ha => sum_cg fun q hq => (c ha _).trans ?_))) ?_
  --> a : ℕ;  ha : a ∈ EA;  q : ℕ;  hq : q < mm
  --> ⊢ ∑ r ∈ range oo, ∑ s ∈ range oo, GG g a (mE q) r s * K.Γ a (mE q) (mE r) (mE s) = …
  · exact sum_cg fun r hr => sum_cg fun s hs => by rw [GG_eq R hg X (by omega) (by omega) (mem_EA ha).1 hq]
  --> ⊢ ∑ p ∈ range mm, ∑ q ∈ range mm, ∑ r ∈ range mm, ∑ s ∈ range mm, GG g (mE p) (mE q) r s * K.Γ (mE p) (mE q) (mE r) (mE s) = (K.comp mE mE_inj).ev4 mm fun p q r s => fG g (mE p) (mE q) r s
  · exact sum_cg fun p hp => sum_cg fun q hq => sum_cg fun r hr => sum_cg fun s hs => congrArg (· * _) (GG_eq R hg X hr hs (mE_mem H hp) hq)
theorem lower (P : Pw.Facts) (O : One.Facts) (H : Ky.Facts) (T : Tl.Facts) (R : Pr.Facts) (F : Fi.Facts) (hg : g < 2) : fLow g ≤ (molecule 19 10 (nucs g)).groundEnergy := by
  refine (regular_molecule ..).le_groundEnergy_iff_states.2 fun ψ S => ?_
  --> ψ : (Fin 19 → Space) → ℝ;  S : (molecule 19 10 (nucs g)).IsState ψ
  --> ⊢ fLow g ≤ (molecule 19 10 (nucs g)).energy ψ
  have X (B) (h : B < nB) : Ctx g B := ⟨H, T, hg, h⟩
  have o := R.2.2.1.1
  --> o : oo ≤ mm
  obtain ⟨K, VS, a, b⟩ := reduce P O H hg S
  --> K : Car Fock;  VS : ℝ
  replace b := b _ _ (pair_ineq R hg X)
  --> b : 2 * ∑ a ∈ MD nS, ∑ b ∈ MD nS, ∑ r ∈ range mm, ∑ s ∈ range mm, GG g a b r s * K.Γ a b (mE r) (mE s) ≤ 2 * VS + (K.comp mE mE_inj).ev4 mm (fH g)
  rw [two_split H R hg X] at b
  --> b : 2 * (∑ a ∈ EA, ∑ b ∈ EA, ∑ r ∈ range oo, ∑ s ∈ range oo, … + 2 * ∑ a ∈ EA, ∑ q ∈ range mm, ∑ r ∈ range oo, ∑ s ∈ range oo, fG g a (mE q) r s * K.Γ a (mE q) (mE r) (mE s) + (K.comp mE mE_inj).ev4 mm fun p q r s => fG g (mE p) (mE q) r s) ≤ …
  have z := data_ok (g := g) K
  --> z : ∑ s ∈ range 2, ∑ i ∈ range (nS s), ∑ p ∈ range mm, kMd g p s i * K.γ (2 * i + s) (mE p) + (K.comp mE mE_inj).ev2 mm (kLeak g) ≤ ∑ s ∈ range 2, ∑ i ∈ range (nS s), ∑ p ∈ range mm, kM g p s i * K.γ (2 * i + s) (mE p) + (K.comp mE mE_inj).ev2 mm (kLd g) + 2 * kEr g
  have c := one_split (g := g) H K
  --> c : ∑ s ∈ range 2, ∑ i ∈ range (nS s), ∑ k ∈ range (nS s), oMt g s i k * K.γ (2 * i + s) (2 * k + s) + ∑ s ∈ range 2, ∑ i ∈ range (nS s), ∑ p ∈ range mm, kMd g p s i * K.γ (2 * i + s) (mE p) + (∑ L ∈ range (2 * kN), kTau g L) * ∑ s ∈ range 2, ∑ i ∈ range (nS s), K.γ (2 * i + s) (2 * i + s) = ∑ x ∈ EA, fKd g (x % 2) (x / 2) * K.γ x x + ∑ x ∈ EA, ∑ p ∈ range mm, fMi g x p * K.γ x (mE p) + (K.comp mE mE_inj).ev2 mm (fh0 g)
  have kp (c x) : 0 < fKa g c x := exp_pos _
  have d := sum_nonneg (s := EA) fun x _ => K.semi mE mE_inj mm oo x (fKa g 0 x) (fKa g 1 x) (fDe g x) (kp ..) (ft g x) (fun q r s => fG g x (mE q) r s) (fL g x) le_rfl
  --> d : 0 ≤ ∑ i ∈ EA, ((fKa g 0 i ^ 2 + fKa g 1 i ^ 2) * K.γ i i + 2 * ∑ p ∈ range mm, fKa g 0 i * fL g i p * K.γ i (mE p) + 2 * ∑ q ∈ range mm, ∑ r ∈ range oo, ∑ s ∈ range oo, fG g i (mE q) r s * K.Γ i (mE q) (mE r) (mE s) + 2 * (fDe g i / fKa g 1 i * 2) ^ 2 + ∑ σ, ‖∑ p ∈ range mm, fL g i p • ((K.comp mE mE_inj).a p σ) (K.comp mE mE_inj).Ψ + Car.cub mm oo (ft g i) ((K.comp mE mE_inj).th σ)‖ ^ 2)
  have e := ((K.comp mE mE_inj).t2_norm mm oo EA (ft g) (fL g) (fLp g)).resolve_right (not_lt.2 o)
  have l (x) : 2 * (𝚺 p ≺ mm, fKa g 0 x * fL g x p * K.γ x (mE p)) = 𝚺 p ≺ mm, fMi g x p * K.γ x (mE p) := by
    have := kp 0 x
    --> this : 0 < fKa g 0 x
    rw [mul_sum]; sums 0; rw [fL]; /-> x✝ : x✝¹ ∈ range mm  ⊢ 2 * (fKa g 0 x * (fMi g x x✝¹ / (2 * fKa g 0 x)) * K.γ x (mE x✝¹)) = fMi g x x✝¹ * K.γ x (mE x✝¹) -/ field_simp
  simp only [l] at d
  --> d : 0 ≤ ∑ x ∈ EA, ((fKa g 0 x ^ 2 + fKa g 1 x ^ 2) * K.γ x x + ∑ p ∈ range mm, fMi g x p * K.γ x (mE p) + 2 * ∑ q ∈ range mm, ∑ r ∈ range oo, ∑ s ∈ range oo, fG g x (mE q) r s * K.Γ x (mE q) (mE r) (mE s) + 2 * (fDe g x / fKa g 1 x * 2) ^ 2 + ∑ σ, ‖∑ p ∈ range mm, fL g x p • … + Car.cub mm oo (ft g x) ((K.comp mE mE_inj).th σ)‖ ^ 2)
  rw [sum_add_distrib, sum_add_distrib, sum_add_distrib, sum_add_distrib, ← mul_sum, sum_EA H R fun x => 2 * (fDe g x / fKa g 1 x * 2) ^ 2] at d
  --> d : 0 ≤ ∑ x ∈ EA, … + ∑ x ∈ EA, … + 2 * ∑ i ∈ EA, ∑ q ∈ range mm, ∑ r ∈ range oo, ∑ s ∈ range oo, fG g i (mE q) r s * K.Γ i (mE q) (mE r) (mE s) + ∑ s ∈ range 2, ∑ a ∈ range (2 * eH s), 2 * (fDe g (eX s a) / fKa g 1 (eX s a) * 2) ^ 2 + ∑ x ∈ EA, …
  have EE (w) {p q r s} (hp : p < oo) (hq : q < oo) (hr : r < oo) (hs : s < oo) := GG_EE R hg X (hr.trans_le o) (hs.trans_le o) w (hp.trans_le o) (hq.trans_le o)
  --> EE : ∀ (w : ℕ) {p q r s : ℕ}, p < oo → q < oo → r < oo → s < oo → ∑ a ∈ EA, ∑ b ∈ EA, fWf g w a b * (GG g a b p q * GG g a b r s) = fE g w p q r s
  have f := K.ext_sym mE mE_inj oo EA (fKa g 2) (fKa g 3) (kp 2) (kp 3) (GG g) (fPar g 1) (fun a b r hr s hs => GG_symm R hg X (by omega) (by omega) a b) (fE g 1) (fun hp hq hr hs => EE 1 hp hq hr hs) (F.1 g hg)
  --> f : 0 ≤ ∑ a ∈ EA, fKa g 2 a * K.γ a a + fPar g 1 * ∑ a ∈ EA, fKa g 3 a * K.γ a a + ∑ a ∈ EA, ∑ b ∈ EA, ∑ r ∈ range oo, ∑ s ∈ range oo, GG g a b r s * K.Γ a b (mE r) (mE s) + ∑ p ∈ range oo, ∑ q ∈ range oo, ∑ r ∈ range oo, ∑ s ∈ range oo, (∑ a ∈ EA, ∑ b ∈ EA, (fKa g 2 a + fKa g 2 b) / (2 * (fKa g 2 a + fKa g 2 b) ^ 2) * (GG g a b p q * GG g a b r s)) * K.Γ (mE p) (mE q) (mE r) (mE s)
  replace f := f.trans_eq (congrArg _ (sum_cg fun p hp => sum_cg fun q hq => sum_cg fun r hr => sum_cg (g := fun s => fE g 0 p q r s * (K.comp mE mE_inj).Γ p q r s) fun s hs => congrArg (· * _) (EE 0 hp hq hr hs)))
  --> f : 0 ≤ … + ∑ i ∈ range oo, ∑ i_1 ∈ range oo, ∑ i_2 ∈ range oo, ∑ i_3 ∈ range oo, fE g 0 i i_1 i_2 i_3 * (K.comp mE mE_inj).Γ i i_1 i_2 i_3
  have k : ∑ x ∈ EA, (fKa g 0 x ^ 2 + fKa g 1 x ^ 2) * K.γ x x + ∑ x ∈ EA, fKa g 2 x * K.γ x x + fPar g 1 * ∑ x ∈ EA, fKa g 3 x * K.γ x x ≤ ∑ x ∈ EA, fKd g (x % 2) (x / 2) * K.γ x x := by
    rw [mul_sum, ← sum_add_distrib, ← sum_add_distrib, sum_EA H R, sum_EA H R]
    --> ⊢ ∑ s ∈ range 2, ∑ a ∈ range (2 * eH s), ((fKa g 0 (eX s a) ^ 2 + fKa g 1 (eX s a) ^ 2) * K.γ (eX s a) (eX s a) + fKa g 2 (eX s a) * K.γ (eX s a) (eX s a) + fPar g 1 * (fKa g 3 (eX s a) * K.γ (eX s a) (eX s a))) ≤ ∑ s ∈ range 2, ∑ a ∈ range (2 * eH s), fKd g (eX s a % 2) (eX s a / 2) * K.γ (eX s a) (eX s a)
    exact sum_le fun s hs => sum_le fun a ha => le_of_eq_of_le (by ring) (mul_le_mul_of_nonneg_right (F.2.1 g hg s hs a ha) (K.γ_nonneg _))
  generalize K.comp mE mE_inj = I at *
  --> I : Car Fock;  b : 2 * (… + I.ev4 mm …) ≤ 2 * VS + I.ev4 mm (fH g)
  --> z : … + I.ev2 mm (kLeak g) ≤ … + I.ev2 mm (kLd g) + 2 * kEr g;  c : … = … + I.ev2 mm (fh0 g)
  --> d : 0 ≤ … + ∑ x ∈ EA, ∑ σ, ‖∑ p ∈ range mm, fL g x p • (I.a p σ) I.Ψ + Car.cub mm oo (ft g x) (I.th σ)‖ ^ 2
  --> f : 0 ≤ … + ∑ i ∈ range oo, ∑ i_1 ∈ range oo, ∑ i_2 ∈ range oo, ∑ i_3 ∈ range oo, fE g 0 i i_1 i_2 i_3 * I.Γ i i_1 i_2 i_3
  have n (p q r s) : ∑ a ∈ EA, (fL g a p - fLp g a p) * ft g a q r s = fNL g p q r s := sum_ft H R ..
  replace d := d.trans (add_le_add le_rfl (e.trans_eq (?_ : _ = I.ev4 mm (fW1 g) - (𝚺 p q r s ≺ oo, fE g 0 p q r s * I.Γ p q r s) + I.ev2 mm (fh1 g) + I.ev4 mm (fW2 g) - I.ev4 mm (fW3 g) + 2 * I.ev4 mm (fW4 g) + 2 * I.ev2 mm (fh2 g) + I.ev2 mm (fh3 g) +
    2 * 𝚺 s ≺ 2, 𝚺 a ≺ (2 * eH s), 𝚺 p ≺ mm, fLp g (eX s a) p * fLp g (eX s a) p)))
  swap
  · simp only [fN_eq H R, n]
    simp only [Car.t2N, sum_EA H R, Car.ev4, Car.ev2, fW1, fW2, fW3, fW4, fh1, fh2, fh3, ite_mul, zero_mul, sum_ite_irrel, sum_const_zero, sum_cut o, add_mul, sum_add_distrib, add_sub_cancel_right]
  --> d : 0 ≤ … + (I.ev4 mm (fW1 g) - ∑ p ∈ range oo, ∑ q ∈ range oo, ∑ r ∈ range oo, ∑ s ∈ range oo, fE g 0 p q r s * I.Γ p q r s + I.ev2 mm (fh1 g) + I.ev4 mm (fW2 g) - I.ev4 mm (fW3 g) + 2 * I.ev4 mm (fW4 g) + 2 * I.ev2 mm (fh2 g) + I.ev2 mm (fh3 g) + 2 * ∑ s ∈ range 2, ∑ a ∈ range (2 * eH s), ∑ p ∈ range mm, fLp g (eX s a) p * fLp g (eX s a) p)
  have s0 := I.sosGs (gram_sZ g 0) mm
  --> s0 : 0 ≤ (sZ g 0 (mm * mm) (mm * mm) + 2 * I.ev2 mm fun p q => sZ g 0 (p * mm + q) (mm * mm)) + ((I.ev2 mm fun p r => ∑ q ∈ range mm, sZ g 0 (p * mm + q) (r * mm + q)) + I.ev4 mm fun p q r s => sZ g 0 (p * mm + r) (s * mm + q))
  have s1 := I.sosGt (gram_sZ g 1) mm
  --> s1 : 0 ≤ ((3 * I.ev2 mm fun p r => ∑ q ∈ range mm, sZ g 1 (p * mm + q) (r * mm + q)) - 2 * I.ev4 mm fun p q r s => sZ g 1 (p * mm + s) (r * mm + q)) - I.ev4 mm fun p q r s => sZ g 1 (p * mm + r) (s * mm + q)
  have s2 := I.sosQ (gram_sZ g 2) mm
  --> s2 : 0 ≤ ((I.ev4 mm fun p q r s => sZ g 2 (p * mm + q) (r * mm + s)) + I.ev2 mm fun p q => ∑ x ∈ range mm, (sZ g 2 (x * mm + p) (q * mm + x) + sZ g 2 (p * mm + x) (x * mm + q) - 2 * sZ g 2 (x * mm + p) (x * mm + q) - 2 * sZ g 2 (p * mm + x) (q * mm + x))) + ∑ p ∈ range mm, ∑ x ∈ range mm, (4 * sZ g 2 (x * mm + p) (x * mm + p) - 2 * sZ g 2 (x * mm + p) (p * mm + x))
  have s3 := I.ev2_ge mm mm (fun p q => fh g p q - 2 * sZ g 0 (p * mm + q) (mm * mm)) (fB g) (F.2.2.2.1 g hg)
  --> s3 : -(2 * ∑ i ∈ range mm, ∑ p ∈ range mm, fB g i p * fB g i p) ≤ I.ev2 mm fun p q => fh g p q - 2 * sZ g 0 (p * mm + q) (mm * mm)
  have s4 := I.ev4_nonneg mm (fW g) (F.2.2.2.2.1 g hg)
  --> s4 : 0 ≤ I.ev4 mm (fW g)
  unfold fW at s4; unfold fh at s3
  --> s4 : 0 ≤ I.ev4 mm fun p q r s => fG g (mE p) (mE q) r s - 0.5 * fH g p q r s - 0.5 * kYY g p r s q - fW1 g p q r s - fW2 g p q r s + fW3 g p q r s - 2 * fW4 g p q r s + fW5 g p q r s - sZ g 0 (p * mm + r) (s * mm + q) + 2 * sZ g 1 (p * mm + s) (r * mm + q) + sZ g 1 (p * mm + r) (s * mm + q) - sZ g 2 (p * mm + q) (r * mm + s)
  simp only [ev4_add, ev4_sub, ev4_mul] at s4
  simp only [ev2_sub, ev2_mul] at s3
  rw [fLow]
  linarith only [a, b, c, d, f, k, s0, s1, s2, s3, s4, diag_ok I g, z]
end LB
end
end

-- Module Cid
section
noncomputable section
set_option maxHeartbeats 200000
namespace LB.Cid
open Finset QM QM.CI
variable {v : ℕ}
def Φ : CI.Vec := CI.basis (range 19)
def A (a : Fin v) := ann (19 + a)
def Ad (a : Fin v) := cre (19 + a)
def H (i : Fin 19) := cre i
def Hd (i : Fin 19) := ann i
local notation "dt" => dot (19 + v)
theorem AAd (a b : Fin v) (u) : A a (Ad b u) = (if a = b then u else 0) - Ad b (A a u) := by simp [A, Ad, ann_cre, Fin.ext_iff]
theorem AHd (a : Fin v) (i u) : A a (Hd i u) = -Hd i (A a u) := ann_ann ..
theorem HdAd (a : Fin v) (i u) : Hd i (Ad a u) = -Ad a (Hd i u) := by simp [Hd, Ad, ann_cre, show i.1 ≠ 19 + a by omega]
theorem HHd (i j u) : H i (Hd j u) = (if i = j then u else 0) - Hd j (H i u) := by simp [H, Hd, ann_cre, Fin.ext_iff, eq_comm]
theorem AΦ (a : Fin v) : A a Φ = 0 := by simp [A, Φ, ann_basis]
theorem HΦ (i) : H i Φ = 0 := by simp [H, Φ, cre_basis]
theorem dAd (a : Fin v) (u w) : dt (Ad a u) w = dt u (A a w) := dot_cre (by omega) ..
theorem dHd (i u w) : dt (Hd i u) w = dt u (H i w) := by rw [dot_comm, Hd, ← dot_cre (by omega), dot_comm]; /-> ⊢ (dt u) ((cre ↑i) w) = (dt u) ((H i) w) -/ rfl
theorem dH (i u w) : dt u (Hd i w) = dt (H i u) w := by rw [dot_comm, dHd, dot_comm]
theorem dΦ : dt Φ Φ = 1 := by rw [Φ, dot_basis (range_mono (by omega))]; simp [CI.basis]
def Vac (v : ℕ) (u : CI.Vec) : Prop := ∀ a : Fin v, A a u = 0
theorem Vac.hd {u} (h : Vac v u) (i) : Vac v (Hd i u) := fun a => by simp [AHd, h a]
def P1 (w : Fin v → CI.Vec) : CI.Vec := ∑ a, Ad a (w a)
theorem AP1 {w : Fin v → CI.Vec} (h : ∀ b, Vac v (w b)) (a) : A a (P1 w) = w a := by simp [P1, AAd, h _ a]
theorem dP1 (w : Fin v → CI.Vec) (u) : dt (P1 w) u = ∑ a, dt (w a) (A a u) := by simp [P1, dAd]
theorem dP1v (w : Fin v → CI.Vec) {u} (h : Vac v u) : dt (P1 w) u = 0 := by simp [dP1, h _]
theorem HdP1 (w : Fin v → CI.Vec) (i) : Hd i (P1 w) = -P1 fun a => Hd i (w a) := by simp [P1, HdAd]
structure St (v : ℕ) where
  z : CI.Vec
  w : Fin v → Fin v → CI.Vec
  hz : Vac v z
  hw : ∀ a b, Vac v (w a b)
  an : ∀ a b, w b a = -w a b
def St.vec (S : St v) : CI.Vec := S.z + P1 fun a => P1 (S.w a)
def St.hd (S : St v) (i : Fin 19) : St v := ⟨Hd i S.z, fun a b => Hd i (S.w a b), S.hz.hd i, fun a b => (S.hw a b).hd i, fun a b => by simp [S.an a b]⟩
theorem St.Hd_vec (S : St v) (i) : Hd i S.vec = (S.hd i).vec := by simp [vec, hd, P1, HdAd]
theorem St.A_vec (S : St v) (a) : A a S.vec = (2 : ℝ) • P1 (S.w a) := by
  rw [vec, map_add, S.hz a, P1]; simp only [map_sum, AAd, AP1 (S.hw _), S.an a]; /-> ⊢ 0 + ∑ x, ((if a = x then P1 (S.w x) else 0) - (Ad x) (-S.w a x)) = 2 • P1 (S.w a) -/ simp [P1, sum_add_distrib, two_smul]
theorem St.d_vec (S T : St v) : dt S.vec T.vec = dt S.z T.z + 2 * ∑ a, ∑ b, dt (S.w a b) (T.w a b) := by
  rw [vec.eq_1 S, map_add, LinearMap.add_apply, dP1]; simp only [A_vec, map_smul, dP1, AP1 (T.hw _), smul_eq_mul, ← mul_sum]
  --> ⊢ (dt S.z) T.vec + 2 * ∑ i, ∑ x, (dt (S.w i x)) (T.w i x) = (dt S.z) T.z + 2 * ∑ i, ∑ x, (dt (S.w i x)) (T.w i x)
  rw [vec, map_add, dot_comm _ (P1 _), dP1v _ S.hz, add_zero]
theorem St.d_vac (S : St v) {u} (h : Vac v u) : dt S.vec u = dt S.z u := by simp [vec, dP1v _ h]
theorem St.d_one (S : St v) {w : Fin v → CI.Vec} (h : ∀ b, Vac v (w b)) : dt (P1 w) S.vec = 0 := by
  rw [dP1]; /-> ⊢ ∑ a, (dt (w a)) ((A a) S.vec) = 0 -/ simp [A_vec, dot_comm (w _), dP1v _ (h _)]
def hh (u : Fin 19 → Fin 19 → ℝ) : CI.Vec := ∑ i, ∑ j, u i j • Hd j (Hd i Φ)
theorem vac_hh (u) : Vac v (hh u) := fun a => by simp only [hh, map_sum, map_smul, AHd, AΦ, map_zero, neg_zero, smul_zero, sum_const_zero]
def Anti (u : Fin 19 → Fin 19 → ℝ) : Prop := ∀ i j, u j i = -u i j
theorem Hhh {u} (h : Anti u) (i) : H i (hh u) = ∑ j, (-2 * u i j) • Hd j Φ := by
  simp only [hh, map_sum, map_smul, HHd, HΦ, map_zero, sub_zero, smul_sub, sum_sub_distrib, apply_ite (Hd _), smul_ite, smul_zero, sum_ite_irrel, sum_const_zero, sum_ite_eq, mem_univ, if_true]
  --> ⊢ ∑ x, u x i • (Hd x) Φ - ∑ x, u i x • (Hd x) Φ = ∑ j, (-2 * u i j) • (Hd j) Φ
  rw [← sum_sub_distrib]; sums 0; rw [h i]; /-> x✝ : x✝¹ ∈ univ  ⊢ -u i x✝¹ • (Hd x✝¹) Φ - u i x✝¹ • (Hd x✝¹) Φ = (-2 * u i x✝¹) • (Hd x✝¹) Φ -/ module
theorem Hh1 (u : Fin 19 → ℝ) (i) : H i (∑ j, u j • Hd j Φ) = u i • Φ := by
  simp only [map_sum, map_smul, HHd, HΦ, map_zero, sub_zero, smul_ite, smul_zero, sum_ite_eq, mem_univ, if_true]
theorem dhh1 {u} (h : Anti u) (i j) : dt (Hd j (Hd i Φ)) (hh u) = 2 * u i j := by rw [dHd, dHd, Hhh h, Hh1, map_smul, dΦ, h i j]; /-> ⊢ (-2 * -u i j) • 1 = 2 * u i j -/ simp
theorem dhh (u) {u'} (h : Anti u') : dt (hh u) (hh u') = 2 * ∑ i, ∑ j, u i j * u' i j := by
  rw [hh.eq_1 u]; simp only [map_sum, map_smul, LinearMap.sum_apply, LinearMap.smul_apply, dhh1 h, smul_eq_mul]; /-> ⊢ ∑ x, ∑ x_1, u x x_1 * (2 * u' x x_1) = 2 * ∑ i, ∑ j, u i j * u' i j -/ sring 0 0
theorem dHhh {u u'} (h : Anti u) (h' : Anti u') (i j) : dt (H i (hh u)) (H j (hh u')) = 4 * ∑ k, u i k * u' j k := by
  rw [Hhh h]; simp only [map_sum, map_smul, LinearMap.sum_apply, LinearMap.smul_apply, dHd]; simp only [Hhh h', Hh1, map_smul, dΦ, smul_eq_mul]; /-> ⊢ ∑ x, -2 * u i x * (-2 * u' j x * 1) = 4 * ∑ k, u i k * u' j k -/ sring 0
def de (i j : Fin 19) : ℝ := if i = j then 1 else 0
theorem no1 (i j u w) : dt (Hd i u) (Hd j w) = de i j * dt u w - dt (H j u) (H i w) := by
  rw [dHd, HHd, map_sub, dH, de]; /-> ⊢ (dt u) (if i = j then w else 0) - (dt ((H j) u)) ((H i) w) = (if i = j then 1 else 0) * (dt u) w - (dt ((H j) u)) ((H i) w) -/ split_ifs <;> simp
theorem no2 (i j k l u) : dt (Hd j (Hd i u)) (Hd l (Hd k u)) = dt u u * (de i k * de j l - de i l * de j k) - de i k * dt (H l u) (H j u) - de j l * dt (H k u) (H i u) +
    de i l * dt (H k u) (H j u) + de j k * dt (H l u) (H i u) + dt (H k (H l u)) (H i (H j u)) := by
  have e (i j u) : H i (Hd j u) = de i j • u - Hd j (H i u) := by simp [HHd, de]
  rw [no1, e l, e j]; simp only [map_sub, map_smul, LinearMap.sub_apply, LinearMap.smul_apply, smul_eq_mul, no1]
  rw [dHd, dH, show de l i = de i l by simp [de, eq_comm]]; ring
structure Amp (v : ℕ) where
  t : Fin v → Fin v → Fin 19 → Fin 19 → ℝ
  h1 : ∀ a b i j, t b a i j = -t a b i j
  h2 : ∀ a b, Anti (t a b)
namespace Amp
variable (T : Amp v)
def st : St v := ⟨Φ, fun a b => hh (T.t a b), AΦ, fun _ _ => vac_hh _, fun a b => by simp only [hh, T.h1 a b, neg_smul, sum_neg_distrib]⟩
def X (a b c d : Fin v) : ℝ := ∑ i, ∑ j, T.t a b i j * T.t c d i j
def Y (a : Fin v) (i : Fin 19) (b : Fin v) (j : Fin 19) : ℝ := ∑ c, ∑ k, T.t a c i k * T.t b c j k
def Gv (a b : Fin v) : ℝ := 8 * ∑ c, T.X a c b c
def Gh (i j : Fin 19) : ℝ := 8 * ∑ a, T.Y a i a j
def N : ℝ := 1 + (∑ a, T.Gv a a) / 2
theorem st_z : T.st.z = Φ := rfl
theorem st_w (a b) : T.st.w a b = hh (T.t a b) := rfl
theorem r0 : dt T.st.vec T.st.vec = T.N := by
  simp only [St.d_vec, st_z, st_w, dΦ, dhh _ (T.h2 _ _), N, Gv, X, ← mul_sum]; /-> ⊢ 1 + 2 * (2 * ∑ i, ∑ i_1, ∑ i_2, ∑ j, T.t i i_1 i_2 j * T.t i i_1 i_2 j) = 1 + (8 * ∑ i, ∑ c, ∑ i_1, ∑ j, T.t i c i_1 j * T.t i c i_1 j) / 2 -/ ring
theorem roo (i j) : dt (Hd i T.st.vec) (Hd j T.st.vec) = de i j * T.N - T.Gh j i := by
  simp only [St.Hd_vec, St.d_vec]; simp only [St.hd, no1, st_z, st_w, dΦ, HΦ, map_zero, dHhh (T.h2 _ _) (T.h2 _ _), dhh _ (T.h2 _ _), N, Gv, X, Gh, Y, ← mul_sum, sum_sub_distrib]; /-> ⊢ de i j * 1 - 0 + 2 * (de i j * (2 * ∑ i, ∑ i_1, ∑ i_2, ∑ j, T.t i i_1 i_2 j * T.t i i_1 i_2 j) - 4 * ∑ i_1, ∑ i_2, ∑ k, T.t i_1 i_2 j k * T.t i_1 i_2 i k) = de i j * (1 + (8 * ∑ i, ∑ c, ∑ i_1, ∑ j, T.t i c i_1 j * T.t i c i_1 j) / 2) - 8 * ∑ a, ∑ c, ∑ k, T.t a c j k * T.t a c i k -/ ring
theorem rvo (a : Fin v) (j) : dt (A a T.st.vec) (Hd j T.st.vec) = 0 := by
  simp only [St.Hd_vec, St.A_vec, map_smul, LinearMap.smul_apply, St.d_one _ (T.st.hw _), smul_zero]
theorem rvv (a b) : dt (A a T.st.vec) (A b T.st.vec) = T.Gv a b := by
  simp only [St.A_vec, map_smul, LinearMap.smul_apply, dP1, AP1 (T.st.hw _)]; simp only [st_w, dhh _ (T.h2 _ _), Gv, X, smul_eq_mul, ← mul_sum]; /-> ⊢ 2 * (2 * (2 * ∑ i, ∑ i_1, ∑ j, T.t a i i_1 j * T.t b i i_1 j)) = 8 * ∑ i, ∑ i_1, ∑ j, T.t a i i_1 j * T.t b i i_1 j -/ ring
theorem AA (a b) : A b (A a T.st.vec) = (2 : ℝ) • hh (T.t a b) := by rw [St.A_vec, map_smul, AP1 (T.st.hw _), st_w]
theorem HA (a i) : Hd i (A a T.st.vec) = (-2 : ℝ) • P1 fun b => Hd i (hh (T.t a b)) := by rw [St.A_vec, map_smul, HdP1]; /-> ⊢ (2 • -P1 fun a_1 => (Hd i) (T.st.w a a_1)) = -2 • P1 fun b => (Hd i) (hh (T.t a b)) -/ simp only [st_w, smul_neg, neg_smul]
theorem rvvvv (a b c d) : dt (A b (A a T.st.vec)) (A d (A c T.st.vec)) = 8 * T.X a b c d := by
  simp only [AA, map_smul, LinearMap.smul_apply, dhh _ (T.h2 _ _), X, smul_eq_mul]; /-> ⊢ 2 * (2 * (2 * ∑ i, ∑ j, T.t a b i j * T.t c d i j)) = 8 * ∑ i, ∑ j, T.t a b i j * T.t c d i j -/ ring
theorem roovv (i j a b) : dt (Hd j (Hd i T.st.vec)) (A b (A a T.st.vec)) = 4 * T.t a b i j := by
  simp only [AA, St.Hd_vec, map_smul, St.d_vac _ (vac_hh _)]; simp only [St.hd, st_z, dhh1 (T.h2 _ _), smul_eq_mul]; /-> ⊢ 2 * (2 * T.t a b i j) = 4 * T.t a b i j -/ ring
theorem rvovv (i) (a b c : Fin v) : dt (Hd i (A c T.st.vec)) (A b (A a T.st.vec)) = 0 := by
  simp only [AA, HA, map_smul, LinearMap.smul_apply, dP1v _ (vac_hh _), smul_zero]
theorem rvooo (i j k) (c : Fin v) : dt (Hd i (A c T.st.vec)) (Hd j (Hd k T.st.vec)) = 0 := by
  simp only [St.Hd_vec, HA, map_smul, LinearMap.smul_apply, St.d_one _ fun b => (vac_hh (T.t c b)).hd i, smul_zero]
theorem rvovo (a i b j) : dt (Hd i (A a T.st.vec)) (Hd j (A b T.st.vec)) = de i j * T.Gv a b - 16 * T.Y a j b i := by
  simp only [HA, map_smul, LinearMap.smul_apply, dP1, AP1 fun c => (vac_hh (T.t b c)).hd j]
  --> ⊢ -2 • -2 • ∑ x, (dt ((Hd i) (hh (T.t a x)))) ((Hd j) (hh (T.t b x))) = de i j * T.Gv a b - 16 * T.Y a j b i
  simp only [no1, dHhh (T.h2 _ _) (T.h2 _ _), dhh _ (T.h2 _ _), Gv, X, Y, smul_eq_mul, sum_sub_distrib, ← mul_sum]; /-> ⊢ -2 * (-2 * (de i j * (2 * ∑ i, ∑ i_1, ∑ j, T.t a i i_1 j * T.t b i i_1 j) - 4 * ∑ i_1, ∑ k, T.t a i_1 j k * T.t b i_1 i k)) = de i j * (8 * ∑ i, ∑ i_1, ∑ j, T.t a i i_1 j * T.t b i i_1 j) - 16 * ∑ i_1, ∑ k, T.t a i_1 j k * T.t b i_1 i k -/ ring
theorem roooo (i j k l) : dt (Hd j (Hd i T.st.vec)) (Hd l (Hd k T.st.vec)) = T.N * (de i k * de j l - de i l * de j k) - de i k * T.Gh l j - de j l * T.Gh k i +
    de i l * T.Gh k j + de j k * T.Gh l i + 8 * ∑ a, ∑ b, T.t a b k l * T.t a b i j := by
  have e (a b) : dt (H k (H l (hh (T.t a b)))) (H i (H j (hh (T.t a b)))) = 4 * (T.t a b k l * T.t a b i j) := by
    simp only [Hhh (T.h2 _ _), Hh1]; simp only [map_smul, LinearMap.smul_apply, dΦ, smul_eq_mul]; rw [T.h2 a b k l, T.h2 a b i j]; /-> ⊢ -2 * -T.t a b i j * (-2 * -T.t a b k l * 1) = 4 * (T.t a b k l * T.t a b i j) -/ ring
  simp only [St.Hd_vec, St.d_vec]; simp only [St.hd, no2, st_z, st_w, e]
  simp only [dΦ, HΦ, map_zero, dHhh (T.h2 _ _) (T.h2 _ _), dhh _ (T.h2 _ _), N, Gv, X, Gh, Y, sum_add_distrib, sum_sub_distrib, ← sum_mul, ← mul_sum]; ring
end Amp
end LB.Cid
end
end

-- Module Ub
def Ub.Facts : Prop :=
  (∀ «g» : ℕ, «g» < (2 : ℕ) → (∀ «s» : ℕ, «s» < (2 : ℕ) → (∀ «i» : ℕ, «i» < (Numerics.«uMs» «s») → ((0 : ℝ) < (Numerics.«uW» «g» «s» «i» «i»))))) ∧
  (((Numerics.«uNp» (1 : ℕ)) ≤ (Numerics.«uNp» (0 : ℕ))) ∧ ((((19 : ℕ) + (Numerics.«uNv»)) = ((2 : ℕ) * (Numerics.«uNm»))) ∧ (∀ … (the rest restates the numerics in Lean)
section
noncomputable section
set_option maxHeartbeats 400000
namespace LB
open Finset QM QM.CI Real Numerics
variable {g : ℕ}
def uo (g p : ℕ) : Fn := lc (uNp (uPS p)) (uU g (uPS p) (uPI p)) (chi (g + 2) (uPS p))
@[fun_prop] theorem trial_uo (g p) : Trial (uo g p) := trial_lc (trial_chi _ _)
def ur (g J : ℕ) : Fn := fun x => gm (g + 2) (uJ J 0) (uJ J 1) x * gm (g + 2) (uJ J 2) (uJ J 3) x
@[fun_prop] theorem trial_ur (g J) : Trial (ur g J) := by unfold ur; /-> ⊢ Trial fun x => gm (g + 2) (uJ J 0) (uJ J 1) x * gm (g + 2) (uJ J 2) (uJ J 3) x -/ fun_prop
def utr (g : ℕ) (R : ℕ → ℝ) (K : ℕ) : ℝ := 𝚺 j ≺ (uNp (uPS (uK K 0))), uU g (uPS (uK K 0)) (uPI (uK K 0)) j * 𝚺 l ≺ (uNp (uPS (uK K 1))), uU g (uPS (uK K 1)) (uPI (uK K 1)) l *
  (fun x y => pm (x / uNp 0) (pm (y / uNp 0) (R (uJI (x % uNp 0) 0 (y % uNp 0) 0)) (R (uJI (x % uNp 0) 0 (y % uNp 0) 1))) (pm (y / uNp 0) (R (uJI (x % uNp 0) 1 (y % uNp 0) 0)) (R (uJI (x % uNp 0) 1 (y % uNp 0) 1)))) (j + uNp 0 * uPS (uK K 0)) (l + uNp 0 * uPS (uK K 1))
theorem utr_eq (U : Ub.Facts) (hg : g < 2) {Q : Fn → Fn → ℝ} (hQ : IsForm Trial Q) {R : ℕ → ℝ} (hR : ∀ J, Q (gm (g + 2) (uJ J 0) (uJ J 1)) (gm (g + 2) (uJ J 2) (uJ J 3)) = R J)
    {p q} (hp : p < uNm) (hq : q < uNm) : Q (uo g p) (uo g q) = utr g R (uKI p q) := by
  have eq {j u l v} (h : uEq g j u l v = 1) : gm (g + 2) j u = gm (g + 2) l v := by
    obtain ⟨rfl, h⟩ : j = l ∧ gP (g + 2) j u 2 = gP (g + 2) l v 2 := by by_contra c; rw [uEq, if_neg c] at h; /-> h : 0 = 1;  c : ¬(j = l ∧ gP (g + 2) j u 2 = gP (g + 2) l v 2)  ⊢ False -/ omega
    --> ⊢ gm (g + 2) j u = gm (g + 2) j v
    unfold gm pt; rw [h]; /-> ⊢ sg (gA (g + 2) j) !₂[gP (g + 2) j u 0, gP (g + 2) j u 1, gP (g + 2) j v 2] = sg (gA (g + 2) j) !₂[gP (g + 2) j v 0, gP (g + 2) j v 1, gP (g + 2) j v 2] -/ simp [gP]
  have r {j u l v} (hj : j < uNp 0) (hl : l < uNp 0) (hu : u < 2) (hv : v < 2) : Q (gm (g + 2) j u) (gm (g + 2) l v) = R (uJI j u l v) := by
    rw [← hR]; rcases U.2.2.1 g hg j hj u hu l hl v hv with h | h <;> rw [← eq h.1, ← eq h.2]
    --> h : uEq g l v (uJ (uJI j u l v) 0) (uJ (uJI j u l v) 1) = 1 ∧ uEq g j u (uJ (uJI j u l v) 2) (uJ (uJI j u l v) 3) = 1
    --> ⊢ Q (gm (g + 2) j u) (gm (g + 2) l v) = Q (gm (g + 2) l v) (gm (g + 2) j u)
    exact hQ.symm _ _ (trial_gm ..) (trial_gm ..)
  have k {K} (a : uK K 0 < uNm) (b : uK K 1 < uNm) : Q (uo g (uK K 0)) (uo g (uK K 1)) = utr g R K := by
    have d {s j} (hs : s < 2) (hj : j < uNp s) : j < uNp 0 ∧ (j + uNp 0 * s) / uNp 0 = s ∧ (j + uNp 0 * s) % uNp 0 = j :=
      have : j < uNp 0 := by have := U.2.1.1; /-> this : uNp 1 ≤ uNp 0 -/ interval_cases s <;> omega
      ⟨this, (Nat.div_mod_unique (by omega)).2 ⟨rfl, this⟩⟩
    rw [uo.eq_1 g (uK K 0), f_lcl hQ (trial_chi _ _) (trial_uo ..)]; refine sum_cg fun j hj => congrArg _ ?_
    --> j : ℕ;  hj : j < uNp (uPS (uK K 0))
    --> ⊢ Q (chi (g + 2) (uPS (uK K 0)) j) (uo g (uK K 1)) = ∑ l ∈ range (uNp (uPS (uK K 1))), uU g (uPS (uK K 1)) (uPI (uK K 1)) l * (fun x y => pm (x / uNp 0) (pm (y / uNp 0) (R (uJI (x % uNp 0) 0 (y % uNp 0) 0)) (R (uJI (x % uNp 0) 0 (y % uNp 0) 1))) (pm (y / uNp 0) (R (uJI (x % uNp 0) 1 (y % uNp 0) 0)) (R (uJI (x % uNp 0) 1 (y % uNp 0) 1)))) (j + uNp 0 * uPS (uK K 0)) (l + uNp 0 * uPS (uK K 1))
    rw [uo, f_lcr hQ (trial_chi _ _) (trial_chi ..)]; refine sum_cg fun l hl => congrArg _ ?_
    --> l : ℕ;  hl : l < uNp (uPS (uK K 1))
    --> ⊢ Q (chi (g + 2) (uPS (uK K 0)) j) (chi (g + 2) (uPS (uK K 1)) l) = …
    have d1 := d (U.2.1.2.2 _ a _ a).1 hj; have d2 := d (U.2.1.2.2 _ b _ b).1 hl
    --> d1 : j < uNp 0 ∧ (j + uNp 0 * uPS (uK K 0)) / uNp 0 = uPS (uK K 0) ∧ (j + uNp 0 * uPS (uK K 0)) % uNp 0 = j
    --> d2 : l < uNp 0 ∧ (l + uNp 0 * uPS (uK K 1)) / uNp 0 = uPS (uK K 1) ∧ (l + uNp 0 * uPS (uK K 1)) % uNp 0 = l
    have e (s a b) : pm s a b = a + sgn s * b := by unfold pm sgn; /-> ⊢ (if s % 2 = 0 then a + b else a - b) = a + (if s % 2 = 0 then 1 else -1) * b -/ split_ifs <;> ring
    simp only [d1.2, d2.2, f_chi hQ, e, r d1.1 d2.1, Nat.ofNat_pos, Nat.one_lt_ofNat]
  rcases (U.2.1.2.2 p hp q hq).2.2.2 with h | h <;> rw [← k (by omega) (by omega), h.1, h.2]
  --> h : uK (uKI p q) 0 = q ∧ uK (uKI p q) 1 = p  ⊢ Q (uo g p) (uo g q) = Q (uo g q) (uo g p)
  exact hQ.symm _ _ (trial_uo ..) (trial_uo ..)
theorem uo_orb (U : Ub.Facts) (hg : g < 2) : Orbitals uNm (uo g) := ⟨fun _ _ => trial_uo .., fun p hp q hq => by
  --> ⊢ ∫ (y : Space), uo g p y * uo g q y = if p = q then 1 else 0
  obtain ⟨a, b, c, -⟩ := U.2.1.2.2 p hp q hq
  --> a : uPS p < 2;  b : uPI p < uMs (uPS p);  c : p = q ∨ uPS p ≠ uPS q ∨ uPI p ≠ uPI q
  obtain ⟨a', b', -⟩ := U.2.1.2.2 q hq q hq
  --> a' : uPS q < 2;  b' : uPI q < uMs (uPS q)
  by_cases e : uPS p = uPS q
  --> e : uPS p = uPS q
  · have O := orbitals_of_gramSchmidt (n := uMs (uPS p)) (M := uNp (uPS p)) (b := chi (g + 2) (uPS p)) (U := uU g (uPS p)) (fun _ _ => trial_chi ..) (uS g (uPS p)) (uC g (uPS p)) (uW g (uPS p))
      (fun j _ l _ => (FF_chi (g + 2) 6 j l a a).trans (if_pos rfl)) (fun j _ i _ => by rw [uW]; rfl) (fun i p => by rw [uU]) (U.1 g hg _ a)
    --> O : Orbitals (uMs (uPS p)) (combine (uNp (uPS p)) (chi (g + 2) (uPS p)) (uU g (uPS p)))
    unfold uo; rw [← e] at b' ⊢
    --> b' : uPI q < uMs (uPS p)
    --> ⊢ ∫ (y : Space), lc (uNp (uPS p)) (uU g (uPS p) (uPI p)) (chi (g + 2) (uPS p)) y * lc (uNp (uPS p)) (uU g (uPS p) (uPI q)) (chi (g + 2) (uPS p)) y = if p = q then 1 else 0
    refine (O.overlap _ b _ b').trans (if_congr ⟨fun h => by tauto, fun h => by rw [h]⟩ rfl rfl)
  --> e : ¬uPS p = uPS q
  · rw [if_neg fun h => e (by rw [h])]; change FF (g + 2) 6 (uo g p) (uo g q) = 0
    rw [uo.eq_1 g p, f_lcl (isFF ..) (trial_chi _ _) (trial_uo ..)]
    --> ⊢ ∑ j ∈ range (uNp (uPS p)), uU g (uPS p) (uPI p) j * FF (g + 2) 6 (chi (g + 2) (uPS p) j) (uo g q) = 0
    simp only [uo, f_lcr (isFF ..) (trial_chi _ _) (trial_chi ..), FF_chi _ _ _ _ a a', e, if_false, mul_zero, sum_const_zero]⟩
theorem ur_eq (J) : ur g J = fun x => uD g J 4 * sg (uD g J 3) (pc (g + 2) (uJ J 0) (uJ J 1) (uJ J 2) (uJ J 3)) x := funext fun _ => gm_mul ..
theorem u_two (U : Ub.Facts) (hg : g < 2) {p q r s} (hp : p < uNm) (hq : q < uNm) (hr : r < uNm) (hs : s < uNm) :
    FC (uo g p * uo g q) (uo g r * uo g s) = uM2 g (uKI r s) (uKI p q) := by
  have tm {f h : Fn} (hf : Trial f) (hh : Trial h) : Trial (f * h) := by change Trial fun x => f x * h x; fun_prop
  have F {w} (hw : Trial w) : IsForm Trial fun f h => FC w (f * h) := ⟨isSubspace_trial, fun f h _ _ => by rw [mul_comm], fun f hf t a b ha hb => by
    --> w : Space → ℝ;  hw : Trial w;  f : Space → ℝ;  hf : Trial f;  t : ℝ;  a b : Space → ℝ;  ha : Trial a
    --> hb : Trial b  ⊢ FC w (f * (t • a + b)) = t * FC w (f * a) + FC w (f * b)
    rw [← isFC.linear w hw t _ _ (tm hf ha) (tm hf hb), ← mul_smul_comm, ← mul_add]⟩
  have R (J L) : uR g J L = FC (ur g J) (ur g L) := symm_tab (T := uR0 g) (f := fun J L => FC (ur g J) (ur g L)) (fun J L h => by
    --> J L : ℕ;  h : ¬J < L  ⊢ uR0 g J L = FC (ur g J) (ur g L)
    rw [uR0, if_pos (not_lt.1 h), ur_eq, ur_eq, FC]
    --> ⊢ uRf g J L = ∫ (x : Space) (y : Space), uD g J 4 * sg (uD g J 3) (pc (g + 2) (uJ J 0) (uJ J 1) (uJ J 2) (uJ J 3)) x * (uD g L 4 * sg (uD g L 3) (pc (g + 2) (uJ L 0) (uJ L 1) (uJ L 2) (uJ L 3)) y) / ‖x - y‖
    simp only [show ∀ a b c d e : ℝ, a * b * (c * d) / e = a * c * (b * d / e) by intros; ring, integral_const_mul]
    --> ⊢ uRf g J L = uD g J 4 * uD g L 4 * ∫ (a : Space) (a_1 : Space), sg (uD g J 3) … a * sg (uD g L 3) … a_1 / ‖a - a_1‖
    rw [sg_rep (show 0 < uD g J 3 from gAA ..) (show 0 < uD g L 3 from gAA ..), dsq]; rfl) (fun _ _ => isFC.symm _ _ (trial_ur ..) (trial_ur ..)) J L
  have T := tm (trial_uo g r) (trial_uo g s)
  --> T : Trial (uo g r * uo g s)
  rw [isFC.symm _ _ (tm (trial_uo ..) (trial_uo ..)) T]
  --> ⊢ FC (uo g r * uo g s) (uo g p * uo g q) = uM2 g (uKI r s) (uKI p q)
  exact utr_eq U hg (F T) (R := fun J => uM1 g J (uKI r s)) (fun J => (isFC.symm _ _ T (trial_ur g J)).trans (utr_eq U hg (F (trial_ur g J)) (fun L => (R J L).symm) hr hs)) hp hq
theorem u_one (U : Ub.Facts) (hg : g < 2) {p q} (hp : p < uNm) (hq : q < uNm) : form₁ (fun y => -((nucs g).map fun n => n.1 / ‖y - n.2‖).sum) (uo g p) (uo g q) = uM0 g 0 (uKI p q) := by
  simp only [nucs_sum]
  --> ⊢ form₁ (fun y => -∑ a ∈ range 5, nZ g a / ‖y - nuc g a‖) (uo g p) (uo g q) = uM0 g 0 (uKI p q)
  have w : Weight fun y : Space => -𝚺 a ≺ 5, nZ g a / ‖y - nuc g a‖ := by fun_prop
  refine utr_eq U hg (isL2Form_form₁ w).toIsForm (R := uh g 0) (fun J => ?_) hp hq
  --> J : ℕ  ⊢ form₁ … (gm (g + 2) (uJ J 0) (uJ J 1)) (gm (g + 2) (uJ J 2) (uJ J 3)) = uh g 0 J
  have e {V f h : Fn} (hV : Weight V) (hf : Trial f) (hh : Trial h) : form₁ V f h = FT f h + ∫ x, V x * (f x * h x) := by
    simp only [FT, form₁, zero_mul, add_zero]; /-> ⊢ ∫ (x : Space), ∑ k, pd (unit k) f x * pd (unit k) h x / 2 + V x * (f x * h x) = (∫ (x : Space), ∑ k, pd (unit k) f x * pd (unit k) h x / 2) + ∫ (x : Space), V x * (f x * h x) -/ exact integral_add (by fun_prop) (by fun_prop)
  have t : Trial (sg (gA (g + 2) (uJ J 0) + gA (g + 2) (uJ J 2)) (pc (g + 2) (uJ J 0) (uJ J 1) (uJ J 2) (uJ J 3))) := trial_sg (gAA ..)
  rw [e w (trial_gm ..) (trial_gm ..), FT_gm, gm_pot]
  --> ⊢ oCore 0 7 (gA (g + 2) (uJ J 0)) (gA (g + 2) (uJ J 2)) (gD (g + 2) (uJ J 0) (uJ J 1) (uJ J 2) (uJ J 3)) 0 0 0 + gK (gA (g + 2) (uJ J 0)) (gA (g + 2) (uJ J 2)) (gD (g + 2) (uJ J 0) (uJ J 1) (uJ J 2) (uJ J 3)) * ∫ (x : Space), (-∑ a ∈ range 5, nZ g a / ‖x - nuc g a‖) * sg (gA (g + 2) (uJ J 0) + gA (g + 2) (uJ J 2)) (pc (g + 2) (uJ J 0) (uJ J 1) (uJ J 2) (uJ J 3)) x = uh g 0 J
  simp only [neg_mul, integral_neg, sum_mul, div_eq_mul_one_div (nZ g _), mul_assoc (nZ g _)]
  --> ⊢ … + … * -∫ (a : Space), ∑ x ∈ range 5, nZ g x * (1 / ‖a - nuc g x‖ * sg … … a) = uh g 0 J
  rw [integral_finsetSum _ fun a _ => by fun_prop, mul_neg, ← sub_eq_add_neg]
  --> ⊢ … - … * ∑ i ∈ range 5, ∫ (a : Space), nZ g i * (1 / ‖a - nuc g i‖ * …) = uh g 0 J
  simp only [integral_const_mul, sg_coul (gAA ..), pc_d]; /-> ⊢ … - … * ∑ x ∈ range 5, nZ g x * (2 * π / … * gF ((gA (g + 2) (uJ J 0) + gA (g + 2) (uJ J 2)) * nD g x (gC (g + 2) (uJ J 0) (uJ J 1) (uJ J 2) (uJ J 3) 0) (gC (g + 2) (uJ J 0) (uJ J 1) (uJ J 2) (uJ J 3) 1) (gC (g + 2) (uJ J 0) (uJ J 1) (uJ J 2) (uJ J 3) 2 ^ 2))) = uh g 0 J -/ rfl
theorem uEw_eq : uEw g = uEn g := rfl
theorem upper (U : Ub.Facts) (hg : g < 2) : (molecule 19 10 (nucs g)).groundEnergy < uTop g := by
  have F := U.2.2.2.1 g hg
  --> F : ∀ a < uNv, ∀ b < uNv, ∀ i < 19, uT g a b i 19 = 0 ∧ ∀ j < 19, uT g b a i j = -uT g a b i j ∧ uT g a b j i = -uT g a b i j
  obtain ⟨T, hT⟩ : ∃ T : Cid.Amp uNv, ∀ a b i j, T.t a b i j = uT g a b i j :=
    ⟨⟨fun a b i j => uT g a b i j, fun a b i j => ((F a a.2 b b.2 i i.2).2 j j.2).1, fun a b i j => ((F a a.2 b b.2 i i.2).2 j j.2).2⟩, fun _ _ _ _ => rfl⟩
  have D (a b i c d j) : ∑ k, T.t a b i k * T.t c d j k = uTs2 * ((uDn g a b i c d j : ℕ) - 180143985094819840) := by
    have : (𝚺 k ≺ (19 + 1), uT g a b i k * uT g c d j k) = ∑ k, T.t a b i k * T.t c d j k := by
      rw [sum_range_succ, (F a a.2 b b.2 i i.2).1, zero_mul, add_zero, sum_range]; /-> ⊢ ∑ i_1, uT g ↑a ↑b ↑i ↑i_1 * uT g ↑c ↑d ↑j ↑i_1 = ∑ k, T.t a b i k * T.t c d j k -/ simp only [hT]
    rw [← this, uDn, macC_sum, show ((10 : ℕ) : ℝ) * 18014398509481984 = 180143985094819840 by norm_num, add_sub_cancel_right]
    --> ⊢ ∑ k ∈ range (19 + 1), uT g (↑a) (↑b) (↑i) k * uT g (↑c) (↑d) (↑j) k = uTs2 * (2 * ∑ k ∈ range (2 * 10), sv 134217728 (uP g ↑a ↑b ↑i) k * sv 134217728 (uP g ↑c ↑d ↑j) k)
    simp only [uT, sv, uTs2, Nat.cast_ofNat]; /-> ⊢ ∑ k ∈ range (19 + 1), uTs * (↑(un (uP g (↑a) (↑b) (↑i) (k / 2)) k % 134217728) - 67108864) * (uTs * (↑(un (uP g (↑c) (↑d) (↑j) (k / 2)) k % 134217728) - 67108864)) = uTs ^ 2 * 0.5 * (2 * ∑ k ∈ range (2 * 10), (↑(un (uP g (↑a) (↑b) (↑i) (k / 2)) k % 134217728) - 134217728 / 2) * (↑(un (uP g (↑c) (↑d) (↑j) (k / 2)) k % 134217728) - 134217728 / 2)) -/ sring 0
  have hX (a b c d) : T.X a b c d = uX g a b c d := by
    simp only [Cid.Amp.X, D, uX, ← mul_sum, sum_sub_distrib, Nat.cast_sum, sum_range]; /-> ⊢ uTs2 * (∑ x, ↑(uDn g ↑a ↑b ↑x ↑c ↑d ↑x) - ∑ x, 180143985094819840) = uTs2 * (∑ x, ↑(uDn g ↑a ↑b ↑x ↑c ↑d ↑x) - ↑(19 * 180143985094819840)) -/ norm_num
  have hY (a i b j) : T.Y a i b j = uY g a i b j := by
    simp only [Cid.Amp.Y, D, uY, ← mul_sum, sum_sub_distrib, Nat.cast_sum, sum_range]
    --> ⊢ uTs2 * (∑ x, ↑(uDn g ↑a ↑x ↑i ↑b ↑x ↑j) - ∑ x, 180143985094819840) = uTs2 * (∑ x, ↑(uDn g ↑a ↑x ↑i ↑b ↑x ↑j) - ↑(uNv * 180143985094819840))
    rw [sum_const, card_univ, Fintype.card_fin, nsmul_eq_mul, Nat.cast_mul, Nat.cast_ofNat]
  have hV (a b) : T.Gv a b = uGv g a b := by simp only [Cid.Amp.Gv, hX, uGv, sum_range]
  have hH (a b) : T.Gh a b = uGh g a b := by simp only [Cid.Amp.Gh, hY, uGh, sum_range]
  have hN : T.N = uNrm g := by simp only [Cid.Amp.N, hV, uNrm, sum_range]
  have hd (i j) : Cid.de i j = oI i j := by simp only [Cid.de, oI, Fin.ext_iff]
  have sp {p} (h : p < 19 + uNv) : (∃ i : Fin 19, p = i) ∨ ∃ a : Fin uNv, p = 19 + a := if c : p < 19 then .inl ⟨⟨p, c⟩, rfl⟩ else .inr ⟨⟨p - 19, by omega⟩, by simp; /-> p : ℕ;  h : p < 19 + uNv;  c : ¬p < 19  ⊢ p = 19 + (p - 19) -/ omega⟩
  have n1 (a : Fin uNv) : ann (19 + a) = Cid.A a := rfl
  have n2 (i : Fin 19) : ann i = Cid.Hd i := rfl
  have n3 (a : ℕ) : ¬19 + a < 19 := by omega
  have G1 {p q} (hp : p < 19 + uNv) (hq : q < 19 + uNv) : dot (19 + uNv) (ann p T.st.vec) (ann q T.st.vec) = uG1 g p q := by
    rcases sp hp with ⟨p, rfl⟩ | ⟨p, rfl⟩ <;> rcases sp hq with ⟨q, rfl⟩ | ⟨q, rfl⟩ <;>
      simp only [uG1, n1, n2, n3, Fin.is_lt, if_true, if_false, Nat.add_sub_cancel_left, T.roo, T.rvo, T.rvv, hV, hH, hN, hd, fun a j => (dot_comm ..).trans (T.rvo a j)]
  have G2 {p q r s} (hp : p < 19 + uNv) (hq : q < 19 + uNv) (hr : r < 19 + uNv) (hs : s < 19 + uNv) : dot (19 + uNv) (ann q (ann p T.st.vec)) (ann s (ann r T.st.vec)) = uG2 g p q r s := by
    rcases sp hp with ⟨p, rfl⟩ | ⟨p, rfl⟩ <;> rcases sp hq with ⟨q, rfl⟩ | ⟨q, rfl⟩ <;> rcases sp hr with ⟨r, rfl⟩ | ⟨r, rfl⟩ <;> rcases sp hs with ⟨s, rfl⟩ | ⟨s, rfl⟩ <;>
      simp only [uG2, uGm, uGo, sum_range, n1, n2, n3, Fin.is_lt, if_true, if_false, Nat.add_sub_cancel_left, Cid.AHd, map_neg, LinearMap.neg_apply, neg_neg, neg_zero, T.roooo, T.rvovo, T.rvvvv, T.roovv, T.rvovv, T.rvooo, hV, hH, hN, hd, hX, hY, hT,
        fun a b c d => (dot_comm ..).trans (T.roovv a b c d), fun a b c d => (dot_comm ..).trans (T.rvovv a b c d), fun a b c d => (dot_comm ..).trans (T.rvooo a b c d)]
  have M := U.2.1.2.1
  --> M : 19 + uNv = 2 * uNm
  have O := CI.SpinOrbitals.interleave (φ := fun _ => uo g) fun _ _ => uo_orb U hg
  --> O : CI.SpinOrbitals (2 * uNm) (fun x => x % 2) fun p => uo g (p / 2)
  rw [← M] at O
  --> O : CI.SpinOrbitals (19 + uNv) (fun x => x % 2) fun p => uo g (p / 2)
  have P0 : Cid.Φ ∈ sector (19 + uNv) (· % 2) 10 9 := basis_mem ⟨range_mono (by omega), by decide⟩
  have S : T.st.vec ∈ sector (19 + uNv) (· % 2) 10 9 := by
    simp only [Cid.St.vec, Cid.P1, T.st_w, T.st_z, Cid.hh, map_sum, map_smul]
    --> ⊢ Cid.Φ + ∑ x, ∑ x_1, ∑ x_2, ∑ x_3, T.t x x_1 x_2 x_3 • (Cid.Ad x) ((Cid.Ad x_1) ((Cid.Hd x_3) ((Cid.Hd x_2) Cid.Φ))) ∈ …
    refine add_mem P0 (sum_mem fun a _ => sum_mem fun b _ => sum_mem fun i _ => sum_mem fun j _ => ?_)
    --> a : Fin uNv;  x✝³ : a ∈ univ;  b : Fin uNv;  x✝² : b ∈ univ;  i : Fin 19;  x✝¹ : i ∈ univ;  j : Fin 19
    --> x✝ : j ∈ univ  ⊢ T.t a b i j • (Cid.Ad a) ((Cid.Ad b) ((Cid.Hd j) ((Cid.Hd i) Cid.Φ))) ∈ …
    have k (i j : Fin 19) (h : (19 + a.1) % 2 = i.1 % 2) (h' : (19 + b.1) % 2 = j.1 % 2) : Cid.Ad a (Cid.Ad b (Cid.Hd j (Cid.Hd i Cid.Φ))) ∈ sector (19 + uNv) (· % 2) 10 9 := by
      have : Cid.Ad a (Cid.Hd i (Cid.Ad b (Cid.Hd j Cid.Φ))) ∈ sector (19 + uNv) (· % 2) 10 9 := excite_mem (excite_mem P0 (by omega) h') (by omega) h
      rwa [Cid.HdAd, show Cid.Hd i (Cid.Hd j Cid.Φ) = -Cid.Hd j (Cid.Hd i Cid.Φ) from ann_ann .., map_neg (Cid.Ad b), neg_neg] at this
    rcases U.2.2.2.2.2.1 g hg a a.2 b b.2 i i.2 j j.2 with h | h | h
    --> h : (19 + ↑a) % 2 = ↑i % 2 ∧ (19 + ↑b) % 2 = ↑j % 2
    · exact Submodule.smul_mem _ _ (k i j h.1 h.2)
    --> h : (19 + ↑a) % 2 = ↑j % 2 ∧ (19 + ↑b) % 2 = ↑i % 2
    · rw [show Cid.Hd j (Cid.Hd i Cid.Φ) = -Cid.Hd i (Cid.Hd j Cid.Φ) from ann_ann .., map_neg, map_neg]; /-> ⊢ T.t a b i j • -(Cid.Ad a) ((Cid.Ad b) ((Cid.Hd i) ((Cid.Hd j) Cid.Φ))) ∈ … -/ exact Submodule.smul_mem _ _ (neg_mem (k j i h.1 h.2))
    --> h : uT g ↑a ↑b ↑i ↑j = 0
    · rw [hT, h, zero_smul]; /-> ⊢ 0 ∈ sector (19 + uNv) (fun x => x % 2) 10 9 -/ exact zero_mem _
  refine (regular_molecule ..).groundEnergy_lt ((smoothable_pauli 10).admits (trial_wave (v := T.st.vec) O) pauli_wave) ?_
  --> ⊢ (molecule 19 10 (nucs g)).energy (wave 19 10 (19 + uNv) (fun x => x % 2) (fun p => uo g (p / 2)) T.st.vec) < uTop g * ∫ (x : Config 19), wave 19 10 (19 + uNv) (fun x => x % 2) (fun p => uo g (p / 2)) T.st.vec x ^ 2
  rw [← form_self, element_wave (elements_molecule 19 10 _) O rfl S S]; simp only [sq]
  rw [overlap_wave O (rfl : 10 + 9 = 19) S S, T.r0, hN]
  --> ⊢ element (19 + uNv) (fun x => x % 2) (nuclearRepulsion (nucs g)) (fun p q => form₁ (fun y => -(List.map (fun n => n.1 / ‖y - n.2‖) (nucs g)).sum) (uo g (p / 2)) (uo g (q / 2))) (fun p q r s => ∫ (y : Space) (z : Space), (uo g (p / 2) * uo g (q / 2)) y * (uo g (r / 2) * uo g (s / 2)) z / ‖y - z‖) T.st.vec T.st.vec < uTop g * uNrm g
  refine lt_of_eq_of_lt ?_ (U.2.2.2.2.1 g hg)
  --> ⊢ element (19 + uNv) (fun x => x % 2) (nuclearRepulsion (nucs g)) (fun p q => form₁ (fun y => -(List.map (fun n => n.1 / ‖y - n.2‖) (nucs g)).sum) (uo g (p / 2)) (uo g (q / 2))) (fun p q r s => ∫ (y : Space) (z : Space), (uo g (p / 2) * uo g (q / 2)) y * (uo g (r / 2) * uo g (s / 2)) z / ‖y - z‖) T.st.vec T.st.vec = uEw g
  rw [uEw_eq, element, T.r0, hN, nucs_rep]; simp only [uEn]
  refine congrArg₂ _ (congrArg _ (sum_cg fun p hp => sum_cg fun q hq => ?_)) (congrArg (· / _) (sum_cg fun p hp => sum_cg fun q hq => sum_cg fun r hr => sum_cg fun s hs => ?_))
  --> p : ℕ;  hp : p < 19 + uNv;  q : ℕ;  hq : q < 19 + uNv
  --> ⊢ (if p % 2 = q % 2 then … else 0) * ((dot (19 + uNv)) ((ann p) T.st.vec)) ((ann q) T.st.vec) = if p % 2 = q % 2 then uM0 g 0 (uKI (p / 2) (q / 2)) * uG1 g p q else 0
  · rw [G1 hp hq, u_one U hg (by omega) (by omega), ite_mul, zero_mul]
  --> p : ℕ;  hp : p < 19 + uNv;  q : ℕ;  hq : q < 19 + uNv;  r : ℕ;  hr : r < 19 + uNv;  s : ℕ
  --> hs : s < 19 + uNv
  --> ⊢ (if p % 2 = q % 2 ∧ r % 2 = s % 2 then … else 0) * ((dot (19 + uNv)) ((ann r) ((ann p) T.st.vec))) ((ann s) ((ann q) T.st.vec)) = if p % 2 = q % 2 ∧ r % 2 = s % 2 then uM2 g (uKI (r / 2) (s / 2)) (uKI (p / 2) (q / 2)) * uG2 g p r q s else 0
  · rw [G2 hp hr hq hs, ← u_two U hg (by omega) (by omega) (by omega) (by omega), ite_mul, zero_mul]; /-> ⊢ (if p % 2 = q % 2 ∧ r % 2 = s % 2 then (∫ (y : Space) (z : Space), …) * uG2 g p r q s else 0) = if p % 2 = q % 2 ∧ r % 2 = s % 2 then FC (uo g (p / 2) * uo g (q / 2)) (uo g (r / 2) * uo g (s / 2)) * uG2 g p r q s else 0 -/ rfl
end LB
end
end

-- Module Main
def Main.Facts : Prop :=
  ((-(2.72498 : ℝ)) < ((Numerics.«fLow» (0 : ℕ)) - (Numerics.«uTop» (1 : ℕ)))) ∧
  (((Numerics.«uTop» (0 : ℕ)) - (Numerics.«fLow» (1 : ℕ))) < (2.73951 : ℝ)) ∧
  True
theorem Facts.Pw (h : _root_.Facts) : Pw.Facts :=
  ⟨h.1, h.2.1, h.2.2.1, h.2.2.2.1, trivial⟩
theorem Facts.One (h : _root_.Facts) : One.Facts :=
  ⟨h.2.2.2.2.1, h.2.2.2.2.2.1, h.2.2.2.2.2.2.1, h.2.2.2.2.2.2.2.1, trivial⟩
theorem Facts.Ky (h : _root_.Facts) : Ky.Facts :=
  ⟨h.2.2.2.2.2.2.2.2.1, trivial⟩
theorem Facts.Tl (h : _root_.Facts) : Tl.Facts := …  -- left out, as it's much like another proof
theorem Facts.Pr (h : _root_.Facts) : Pr.Facts := …  -- left out, as it's much like another proof
theorem Facts.Fi (h : _root_.Facts) : Fi.Facts := …  -- left out, as it's much like another proof
theorem Facts.Ub (h : _root_.Facts) : Ub.Facts := …  -- left out, as it's much like another proof
theorem Facts.Main (h : _root_.Facts) : Main.Facts := …  -- left out, as it's much like another proof
section
theorem main : Facts → Claim (-2.72498) ∧ ¬Claim (2.73951) := fun h => by
  --> ⊢ Claim (-2.72498) ∧ ¬Claim 2.73951
  have l {g} (hg : g < 2) := LB.lower h.Pw h.One h.Ky h.Tl h.Pr h.Fi hg
  --> l : ∀ {g : ℕ}, g < 2 → Numerics.fLow g ≤ (molecule 19 10 (LB.nucs g)).groundEnergy
  have u {g} (hg : g < 2) := LB.upper h.Ub hg
  --> u : ∀ {g : ℕ}, g < 2 → (molecule 19 10 (LB.nucs g)).groundEnergy < Numerics.uTop g
  have a := h.Main.1; have b := h.Main.2.1
  --> a : -2.72498 < Numerics.fLow 0 - Numerics.uTop 1;  b : Numerics.uTop 0 - Numerics.fLow 1 < 2.73951
  unfold Claim quantity; rw [LB.nucsA, LB.nucsB, not_le]
  --> ⊢ -2.72498 ≤ (molecule 19 10 (LB.nucs 0)).groundEnergy - (molecule 19 10 (LB.nucs 1)).groundEnergy ∧ (molecule 19 10 (LB.nucs 0)).groundEnergy - (molecule 19 10 (LB.nucs 1)).groundEnergy < 2.73951
  constructor <;> linarith only [a, b, l two_pos, l one_lt_two, u two_pos, u one_lt_two]
end
```
